# Energy of H₁₂²⁺ as a ring of 12 nuclei with neighbours about 2.8 bohr apart: bounds proved in Lean

## Problem

I want rigorous lower and upper bounds on the ground-state energy of H₁₂²⁺ as a ring of 12 nuclei with neighbours about 2.8 bohr apart, in hartree. It has 10 electrons, whose total spin is free. The Hamiltonian is the nonrelativistic Coulomb one, with fixed point nuclei, and the energy includes their repulsion. The Lean file below gives their positions in bohr.

## Result

The exact value is between -5.68299 and -5.5727. The bounds differ by 1.9% of the size of the lower one.

## The claim in Lean 4

```lean
import Mathlib

open MeasureTheory

abbrev Space := EuclideanSpace ℝ (Fin 3)

/-- `N` quantum particles: their masses, their potential energy, and a condition on their wave function. -/
structure Particles (N : ℕ) where
  mass : Fin N → ℝ
  potential : (Fin N → Space) → ℝ
  Allowed : ((Fin N → Space) → ℝ) → Prop

def Particles.IsState {N : ℕ} (S : Particles N) (ψ : (Fin N → Space) → ℝ) : Prop :=
  ContDiff ℝ (⊤ : ℕ∞) ψ ∧ HasCompactSupport ψ ∧ S.Allowed ψ ∧ ∫ x, ψ x ^ 2 = 1

noncomputable def kinetic {N : ℕ} (mass : Fin N → ℝ) (ψ : (Fin N → Space) → ℝ)
    (x : Fin N → Space) : ℝ :=
  ∑ i, ∑ k, fderiv ℝ ψ x (Pi.single i (EuclideanSpace.single k 1)) ^ 2 / (2 * mass i)

noncomputable def Particles.energy {N : ℕ} (S : Particles N) (ψ : (Fin N → Space) → ℝ) : ℝ :=
  ∫ x, (kinetic S.mass ψ x + S.potential x * ψ x ^ 2)

noncomputable def Particles.groundEnergy {N : ℕ} (S : Particles N) : ℝ :=
  sInf (S.energy '' {ψ | S.IsState ψ})

/-- The Pauli principle for electrons, of which the first `up` have spin up and the rest spin down. -/
def Pauli {N : ℕ} (up : ℕ) (ψ : (Fin N → Space) → ℝ) : Prop :=
  ∀ i j : Fin N, i ≠ j → (i.val < up ↔ j.val < up) → ∀ x, ψ (x ∘ Equiv.swap i j) = -ψ x

/-- The Coulomb energy of electrons at `x`, among nuclei given as (charge, position). -/
noncomputable def coulomb {N : ℕ} (nuclei : List (ℝ × Space)) (x : Fin N → Space) : ℝ :=
  ∑ i, ((∑ j ∈ Finset.Iio i, 1 / ‖x i - x j‖) - (nuclei.map fun n => n.1 / ‖x i - n.2‖).sum)

/-- The Coulomb repulsion of the nuclei, with each pair counted once. -/
noncomputable def nuclearRepulsion : List (ℝ × Space) → ℝ
  | [] => 0
  | n :: rest => (rest.map fun m => n.1 * m.1 / ‖n.2 - m.2‖).sum + nuclearRepulsion rest

/-- `N` electrons, `up` of them with spin up, among fixed nuclei. -/
noncomputable def molecule (N up : ℕ) (nuclei : List (ℝ × Space)) : Particles N where
  mass _ := 1
  potential x := coulomb nuclei x + nuclearRepulsion nuclei
  Allowed := Pauli up

/-- The same particles, with a further condition on their wave function. -/
def Particles.restrict {N : ℕ} (S : Particles N) (P : ((Fin N → Space) → ℝ) → Prop) : Particles N :=
  { S with Allowed := fun ψ => S.Allowed ψ ∧ P ψ }

/-- The same particles, with `V` added to their potential energy. -/
def Particles.perturb {N : ℕ} (S : Particles N) (V : (Fin N → Space) → ℝ) : Particles N :=
  { S with potential := fun x => S.potential x + V x }

/-- The energy levels, by the min-max principle. They are counted from 0, with multiplicity. -/
noncomputable def Particles.level {N : ℕ} (S : Particles N) (k : ℕ) : ℝ :=
  sInf {E | ∃ ψ : Fin (k + 1) → (Fin N → Space) → ℝ, ∀ c : Fin (k + 1) → ℝ, ∑ a, c a ^ 2 = 1 →
    S.IsState (∑ a, c a • ψ a) ∧ S.energy (∑ a, c a • ψ a) ≤ E}

noncomputable def mean {N : ℕ} (f ψ : (Fin N → Space) → ℝ) : ℝ :=
  ∫ x, f x * ψ x ^ 2

/-- The value of `A` in the ground state, or its least value if there are several: the lower limit of
`A ψ` as the energy of `ψ` tends to the lowest. -/
noncomputable def Particles.groundValue {N : ℕ} (S : Particles N) (A : ((Fin N → Space) → ℝ) → ℝ) : ℝ :=
  sSup {a | ∃ ε > 0, ∀ ψ, S.IsState ψ → S.energy ψ ≤ S.groundEnergy + ε → a ≤ A ψ}

noncomputable def nuclei : List (ℝ × Space) :=
  [(1, !₂[0, 0, -5.409]), (1, !₂[0, 2.705, -4.684]), (1, !₂[0, 4.684, -2.705]),
   (1, !₂[0, 5.409, 0]), (1, !₂[0, 4.684, 2.705]), (1, !₂[0, 2.705, 4.684]),
   (1, !₂[0, 0, 5.409]), (1, !₂[0, -2.705, 4.684]), (1, !₂[0, -4.684, 2.705]),
   (1, !₂[0, -5.409, 0]), (1, !₂[0, -4.684, -2.705]), (1, !₂[0, -2.705, -4.684])]

noncomputable def quantity : ℝ :=
  (molecule 10 5 nuclei).groundEnergy

def Claim (bound : ℝ) : Prop :=
  bound ≤ quantity
```

## Numerical facts

These assertions were checked in ball arithmetic. The proof assumes them, as the proposition `Facts` about exact real numbers, with their definitions in the namespace `Numerics`. A body of `...` stands for an array in the certificate.

```python
# Radial kernels, as sums of Gaussians, and the inequalities between them.
def kn(i: Nat) -> Nat: ...
def kt(i: Nat, j: Nat) -> Real: ...
def kc(i: Nat, j: Nat) -> Real: ...
def kap() -> Real: ...
def dlt() -> Real: ...
def chg() -> Real: ...
eps = 0.000001
alp = 1/2 - 48*eps
assert 0 < kap() and all(0 <= kt(k,j) for k in range(8) for j in range(kn(k))) and all(0 < kt(4,j) and 0 <= kc(4,j) for j in range(kn(4)))
NG = 254000
@table(NG+1)
def grid(i: Nat) -> Real:
    return 0.0000000000001*(exp(0.0002*i)-1)
@table(NG+1,8)
def K0(i: Nat, k: Nat) -> Real:
    return sum(kc(k,j)*exp(-kt(k,j)*grid(i)) for j in range(kn(k))) if i < NG else sum((kc(k,j) if kt(k,j) == 0 else 0) for j in range(kn(k)))
@table(NG+1,8)
def K1(i: Nat, k: Nat) -> Real:
    return (grid(i+1)-grid(i))/40*sum(kc(k,j)*kt(k,j)*exp(-kt(k,j)*grid(i)) for j in range(kn(k))) if i < NG else 0
@table(NG+1,8)
def K2(i: Nat, k: Nat) -> Real:
    return abs(K1(i,k))/2+(grid(i+1)-grid(i))**2*sum(abs(kc(k,j))*kt(k,j)**2*exp(-kt(k,j)*grid(i)) for j in range(kn(k))) if i < NG else sum((0 if kt(k,j) == 0 else abs(kc(k,j))*exp(-kt(k,j)*grid(i))) for j in range(kn(k)))
def klo(i: Nat, k: Nat, u: Real) -> Real:
    return K0(i,k)-u*K1(i,k)-K2(i,k)
def khi(i: Nat, k: Nat, u: Real) -> Real:
    return K0(i,k)-u*K1(i,k)+K2(i,k)
def okc(g: Real, s: Real, y: Real) -> Nat:
    return 1 if 1 <= (g+eps*y**2)*sqrt(s) or 1 <= 4*eps*g else 0
def ok1(i: Nat, u: Real, s: Real, y: Real) -> Nat:
    return 1 if okc(klo(i,0,u)+chg()*klo(i,4,u),s,y) == 1 and okc(klo(i,6,u),s,y) == 1 and 0 < klo(i,0,u) and 1 <= klo(i,0,u)*klo(i,1,u) and 1 <= (alp*s+kap())*klo(i,2,u) and khi(i,0,u) <= klo(i,3,u) and 0 < klo(i,5,u) and 1 <= (y+dlt()-khi(i,4,u))*klo(i,5,u) and khi(i,7,u) <= y else 0
def gsub(i: Nat, j: Nat) -> Real:
    return grid(i)+j*((grid(i+1)-grid(i))/40)
assert 0 <= chg() and ok1(NG,0,grid(NG),0) == 1 and all(ok1(i,j+0.5,gsub(i,j),1/sqrt(gsub(i,j+1))) == 1 for i in range(NG) for j in range(40))
def pw(x: Real) -> Real:
    return x*sqrt(x)
def d2(x: Real, y: Real, z: Real) -> Real:
    return x*x+y*y+z*z
@table(12)
def nh(k: Nat) -> Real:
    return 0 if k%6 == 0 else 5.409 if k%6 == 3 else 2.705 if k%2 == 1 else 4.684
@table(12)
def ny(k: Nat) -> Real:
    return nh(k) if k < 6 else -nh(k)
@table(12)
def nz(k: Nat) -> Real:
    return ny((k+9)%12)
def nd(a: Nat, b: Nat) -> Real:
    return d2(0,ny(a)-ny(b),nz(a)-nz(b))
Enn = sum(1/sqrt(nd(b,a)) for a in range(12) for b in range(a))
Wnn = sum(kc(4,j)*exp(-kt(4,j)*nd(a,b)) for a in range(12) for b in range(12) for j in range(kn(4)))
def ovl(a: Real, b: Real, d: Real) -> Real:
    return pw(pi/(a+b))*exp(-(a*b/(a+b))*d)
def kin(a: Real, b: Real, d: Real) -> Real:
    return a*b/(a+b)*(6-4*(a*b/(a+b))*d)*ovl(a,b,d)
def pot(k: Nat, A: Nat, a: Real, x: Real, y: Real, z: Real, b: Real, u: Real, v: Real, w: Real) -> Real:
    p = a+b
    d = -p*d2((a*x+b*u)/p,(a*y+b*v)/p-ny(A),(a*z+b*w)/p-nz(A))
    def term(j: Nat) -> Real:
        q = 1/(p+kt(k,j))
        return kc(k,j)*pw(q)*exp(kt(k,j)*q*d)
    return pw(pi)*exp(-(a*b/p)*d2(x-u,y-v,z-w))*sum(term(j) for j in range(kn(k)))
@table(1300)
def CO(k: Nat) -> Real:
    return cos(k*(pi/12))
@table(1300)
def SI(k: Nat) -> Real:
    return sin(k*(pi/12))
@table(12,12)
def CA(m: Nat, s: Nat) -> Real:
    return CO(2*m*s)+SI(2*m*s)
def sn(k: Nat) -> Real:
    return 1 if k%2 == 0 else -1
def ng(m: Nat) -> Nat:
    return (12-m)%12
# Orbitals made of rings of Gaussians, and their two-electron integrals.
def nrL() -> Nat: ...
def noL() -> Nat: ...
def nqL() -> Nat: ...
def raL(i: Nat) -> Real: ...
def rrL(i: Nat) -> Real: ...
def rxL(i: Nat) -> Real: ...
def roL(i: Nat) -> Nat: ...
def rpL(i: Nat) -> Nat: ...
def rsL(i: Nat) -> Nat: ...
def rnL(i: Nat) -> Nat: ...
def omL(i: Nat) -> Nat: ...
def opL(i: Nat) -> Nat: ...
def czL(i: Nat, j: Nat) -> Real: ...
def qrL(i: Nat, j: Nat) -> Nat: ...
def qiL(i: Nat, j: Nat, k: Nat, l: Nat) -> Nat: ...
def prL(i: Nat, j: Nat, k: Nat) -> Nat: ...
def pnL(i: Nat) -> Nat: ...
def pdL(i: Nat, j: Nat) -> Nat: ...
assert all(0 < raL(u) and roL(u) < 2 for u in range(nrL())) and all(rsL(p)+i < nrL() and rpL(rsL(p)+i) == p for p in range(2) for i in range(rnL(p))) and all(omL(a) < 12 and opL(a) < 2 for a in range(noL()))
def anL(u: Nat, s: Nat) -> Nat:
    return 2*s+roL(u)
@table(nrL(),2)
def gxL(u: Nat, e: Nat) -> Real:
    return sn(e)*rxL(u)
@table(nrL(),12)
def gyL(u: Nat, s: Nat) -> Real:
    return rrL(u)*CO(anL(u,s))
@table(nrL(),12)
def gzL(u: Nat, s: Nat) -> Real:
    return rrL(u)*SI(anL(u,s))
def ddL(u: Nat, s: Nat, e: Nat, v: Nat, t: Nat, f: Nat) -> Real:
    return d2(gxL(u,e)-gxL(v,f),gyL(u,s)-gyL(v,t),gzL(u,s)-gzL(v,t))
def phL(u: Nat, m: Nat, s: Nat, e: Nat, v: Nat, n: Nat, t: Nat, f: Nat) -> Real:
    return sn(rpL(u)*e)*sn(rpL(v)*f)*(CO(m*anL(u,s))*CO(n*anL(v,t))+SI(m*anL(u,s))*SI(n*anL(v,t)))
@table(12,nrL(),nrL())
def SBL(m: Nat, u: Nat, v: Nat) -> Real:
    return sum(phL(u,m,s,e,v,m,t,f)*ovl(raL(u),raL(v),ddL(u,s,e,v,t,f)) for s in range(12) for e in range(2) for t in range(12) for f in range(2))
@table(noL())
def nnL(a: Nat) -> Nat:
    return rnL(opL(a))
def rgL(a: Nat, i: Nat) -> Nat:
    return rsL(opL(a))+i
@table(noL(),rnL(0))
def SZL(a: Nat, i: Nat) -> Real:
    return sum(SBL(omL(a),rgL(a,i),rgL(a,j))*czL(a,j) for j in range(nnL(a))) if i < nnL(a) else 0
@table(noL(),rnL(0))
def GSL(a: Nat, i: Nat) -> Real:
    return czL(a,i)-sum((sum(GSL(b,j)*SZL(a,j) for j in range(nnL(b)))/sum(GSL(b,j)*SBL(omL(b),rgL(b,j),rgL(b,l))*GSL(b,l) for j in range(nnL(b)) for l in range(nnL(b)))*GSL(b,i) if omL(b) == omL(a) and opL(b) == opL(a) else 0) for b in range(a))
@table(noL())
def GNL(b: Nat) -> Real:
    return sum(GSL(b,j)*SBL(omL(b),rgL(b,j),rgL(b,l))*GSL(b,l) for j in range(nnL(b)) for l in range(nnL(b)))
assert all(0 < GNL(a) for a in range(noL()))
@table(noL(),rnL(0))
def ccL(a: Nat, i: Nat) -> Real:
    return GSL(a,i)/sqrt(GNL(a))
@table(noL(),rnL(0))
def cbL(a: Nat, i: Nat) -> Real:
    return ccL(a,i)*sn((omL(a)+ng(omL(a)))//12*roL(rgL(a,i))) if i < nnL(a) else 0
def qaL(n: Nat, k: Nat) -> Real:
    return raL(qrL(n,k))
@table(nqL(),2)
def qeL(n: Nat, k: Nat) -> Real:
    return qaL(n,2*k)*qaL(n,2*k+1)/(qaL(n,2*k)+qaL(n,2*k+1))
@table(nqL(),2)
def qwL(n: Nat, k: Nat) -> Real:
    return qaL(n,2*k)/(qaL(n,2*k)+qaL(n,2*k+1))
def ekL(n: Nat, a: Real, b: Real, c: Real, d: Real) -> Real:
    return qeL(n,0)*(a-b)**2+qeL(n,1)*(c-d)**2
def edL(n: Nat, a: Real, b: Real, c: Real, d: Real) -> Real:
    return (qwL(n,0)*(a-b)+b-(qwL(n,1)*(c-d)+d))**2
def qdL(n: Nat, j: Nat) -> Real:
    return (qaL(n,0)+qaL(n,1))*(qaL(n,2)+qaL(n,3))+kt(5,j)*((qaL(n,0)+qaL(n,1))+(qaL(n,2)+qaL(n,3)))
@table(nqL(),kn(5))
def qbL(n: Nat, j: Nat) -> Real:
    return -((qaL(n,0)+qaL(n,1))*(qaL(n,2)+qaL(n,3))*kt(5,j)/qdL(n,j))
def qxL(n: Nat, j: Nat, a: Real, b: Real, c: Real, d: Real) -> Real:
    return exp(qbL(n,j)*edL(n,a,b,c,d)-ekL(n,a,b,c,d))
@table(nqL(),kn(5))
def qfL(n: Nat, j: Nat) -> Real:
    return kc(5,j)*pw(pi**2/qdL(n,j))*sum(sn(rpL(qrL(n,0))*a)*(sn(rpL(qrL(n,1))*b)*(sn(rpL(qrL(n,2))*c)*(sn(rpL(qrL(n,3))*d)*qxL(n,j,gxL(qrL(n,0),a),gxL(qrL(n,1),b),gxL(qrL(n,2),c),gxL(qrL(n,3),d))))) for a in range(2) for b in range(2) for c in range(2) for d in range(2))
def plL(n: Nat, a: Real, b: Real, c: Real, d: Real, e: Real, f: Real, g: Real, h: Real) -> Real:
    dist = edL(n,a,b,c,d)+edL(n,e,f,g,h)
    return exp(-(ekL(n,a,b,c,d)+ekL(n,e,f,g,h)))*sum(qfL(n,j)*exp(qbL(n,j)*dist) for j in range(kn(5)))
@table(nqL(),12,12,12)
def A0L(n: Nat, s: Nat, t: Nat, u: Nat) -> Real:
    return plL(n,gyL(qrL(n,0),0),gyL(qrL(n,1),s),gyL(qrL(n,2),t),gyL(qrL(n,3),u),gzL(qrL(n,0),0),gzL(qrL(n,1),s),gzL(qrL(n,2),t),gzL(qrL(n,3),u))
@table(12,nqL(),12,12)
def A1L(m: Nat, n: Nat, s: Nat, t: Nat) -> Real:
    return sum(CA(m,u)*A0L(n,s,t,u) for u in range(12))
@table(12,12,nqL(),12)
def A2L(m: Nat, l: Nat, n: Nat, s: Nat) -> Real:
    return sum(CA(l,t)*A1L(m,n,s,t) for t in range(12))
def psL(n: Nat, k: Nat, l: Nat, m: Nat, s: Nat) -> Nat:
    return (36-k-l-m)%12*roL(qrL(n,0))+k*anL(qrL(n,1),s)+l*roL(qrL(n,2))+m*roL(qrL(n,3))
@table(12,12,12,nqL())
def A3L(k: Nat, l: Nat, m: Nat, n: Nat) -> Real:
    return 6*sum(CO(psL(n,k,l,m,s))*(A2L(ng(m),l,n,s)+A2L(m,ng(l),n,s))-SI(psL(n,k,l,m,s))*(A2L(m,l,n,s)-A2L(ng(m),ng(l),n,s)) for s in range(12))
assert all(v < u or z < w or w*nrL()+z < u*nrL()+v or (rpL(u)+rpL(v)+rpL(w)+rpL(z))%2 == 1 or (qrL(qiL(u,v,w,z),0) == u and qrL(qiL(u,v,w,z),1) == v and qrL(qiL(u,v,w,z),2) == w and qrL(qiL(u,v,w,z),3) == z) for u in range(nrL()) for v in range(nrL()) for w in range(nrL()) for z in range(nrL()))
def J1L(u: Nat, v: Nat, w: Nat, z: Nat, j: Nat, k: Nat, l: Nat, m: Nat) -> Real:
    return A3L(m,j,k,qiL(w,z,u,v)) if w*nrL()+z < u*nrL()+v else A3L(k,l,m,qiL(u,v,w,z))
def J2L(u: Nat, v: Nat, w: Nat, z: Nat, j: Nat, k: Nat, l: Nat, m: Nat) -> Real:
    return J1L(u,v,z,w,j,k,m,l) if z < w else J1L(u,v,w,z,j,k,l,m)
def H0L(u: Nat, v: Nat, m: Nat, n: Nat, w: Nat, l: Nat, d: Nat) -> Real:
    return sum(ccL(d,j)*J2L(u,v,w,rgL(d,j),m,n,l,omL(d)) for j in range(nnL(d)))
@table(12,12,noL(),pnL(0),nrL())
def QTL(l: Nat, m: Nat, d: Nat, n: Nat, w: Nat) -> Real:
    return H0L(prL((rpL(w)+opL(d))%2,n,0),prL((rpL(w)+opL(d))%2,n,1),m,(36-m-l-omL(d))%12,w,l,d) if n < pnL((rpL(w)+opL(d))%2) else 0
@table(noL(),noL(),12,pnL(0))
def HFL(c: Nat, d: Nat, m: Nat, n: Nat) -> Real:
    return sum(cbL(c,i)*QTL(ng(omL(c)),m,d,n,rgL(c,i)) for i in range(nnL(c)))
assert all(v < u or (pdL(u,v) < pnL((rpL(u)+rpL(v))%2) and prL((rpL(u)+rpL(v))%2,pdL(u,v),0) == u and prL((rpL(u)+rpL(v))%2,pdL(u,v),1) == v) for u in range(nrL()) for v in range(nrL()))
def HLL(u: Nat, v: Nat, m: Nat, n: Nat, c: Nat, d: Nat) -> Real:
    return HFL(c,d,n,pdL(v,u)) if v < u else HFL(c,d,m,pdL(u,v))
@table(noL(),noL())
def scL(a: Nat, b: Nat) -> Nat:
    return (omL(a)+omL(b))%12*2+(opL(a)+opL(b))%2
def EEL(a: Nat, b: Nat, c: Nat, d: Nat) -> Real:
    return sum(cbL(a,i)*sum(ccL(c,j)*HLL(rgL(a,i),rgL(c,j),ng(omL(a)),omL(c),b,d) for j in range(nnL(c))) for i in range(nnL(a))) if scL(a,b) == scL(c,d) else 0
# The sum-of-squares certificate.
def Mv() -> Nat: ...
def cp(i: Nat, j: Nat, k: Nat) -> Nat: ...
def ct(i: Nat, j: Nat, k: Nat) -> Nat: ...
def cs(i: Nat, j: Nat) -> Nat: ...
def lab(i: Nat) -> Nat: ...
def rank(i: Nat) -> Nat: ...
def rptr(i: Nat) -> Nat: ...
def rsg(i: Nat) -> Nat: ...
def LF(i: Nat) -> Real: ...
def mN(i: Nat) -> Real: ...
M = noL()
def c3(a: Nat, b: Nat, c: Nat) -> Nat:
    return ct(a,b,c) if a < Mv() and b < Mv() and c < Mv() else 0
def XG(i: Nat, j: Nat) -> Real:
    return sn(rsg(i))*sn(rsg(j))*sum(LF(rptr(i)+k)*LF(rptr(j)+k) for k in range(rank(lab(i)))) if lab(i) == lab(j) and 0 < lab(i) else 0
assert lab(0) == 0 and 0 <= mN(0) and 0 <= mN(1)
S0 = -2*sum(XG(cp(2,x,y),cp(2,y,x)) for x in range(M) for y in range(M))+4*sum(XG(cp(2,x,y),cp(2,x,y)) for x in range(M) for y in range(M))+2*sum(XG(cs(1,x),cs(1,x)) for x in range(M))+XG(cs(3,0),cs(3,0))+10*mN(0)+90*mN(1)
@table(M,M)
def S1(p: Nat, q: Nat) -> Real:
    return sum(XG(cp(0,x,p),cp(0,x,q)) for x in range(M))+3*sum(XG(cp(1,x,p),cp(1,x,q)) for x in range(M))-2*sum(XG(cp(2,q,x),cp(2,p,x)) for x in range(M))+sum(XG(cp(2,x,q),cp(2,p,x)) for x in range(M))+sum(XG(cp(2,q,x),cp(2,x,p)) for x in range(M))-2*sum(XG(cp(2,x,q),cp(2,x,p)) for x in range(M))-sum(XG(c3(q,x,y),c3(p,y,x)) for x in range(M) for y in range(M))+2*sum(XG(c3(q,x,y),c3(p,x,y)) for x in range(M) for y in range(M))-2*sum(XG(c3(q,x,p),cs(1,x)) for x in range(M))+4*sum(XG(c3(q,p,x),cs(1,x)) for x in range(M))+XG(cs(0,p),cs(0,q))-XG(cs(1,q),cs(1,p))+2*XG(cp(0,q,p),cs(3,0))+9*XG(cs(2,p),cs(2,q))-(mN(0)+18*mN(1) if p == q else 0)
def S2(p: Nat, q: Nat, r: Nat, s: Nat) -> Real:
    return XG(cp(0,r,p),cp(0,q,s))-2*XG(cp(1,s,p),cp(1,q,r))-XG(cp(1,r,p),cp(1,q,s))+XG(cp(2,r,s),cp(2,p,q))+(sum(XG(c3(x,p,q),c3(x,r,s)) for x in range(M)) if p < Mv() and q < Mv() and r < Mv() and s < Mv() else 0)-(sum(XG(c3(s,x,p),c3(q,x,r)) for x in range(M)) if p < Mv() and q < Mv() and r < Mv() and s < Mv() else 0)-(sum(XG(c3(r,x,p),c3(q,s,x)) for x in range(M)) if p < Mv() and q < Mv() and r < Mv() and s < Mv() else 0)-(sum(XG(c3(r,p,x),c3(q,x,s)) for x in range(M)) if p < Mv() and q < Mv() and r < Mv() and s < Mv() else 0)+2*(sum(XG(c3(r,p,x),c3(q,s,x)) for x in range(M)) if p < Mv() and q < Mv() and r < Mv() and s < Mv() else 0)+2*XG(c3(r,p,q),cs(0,s))-2*XG(c3(r,p,q),cs(1,s))-(XG(cs(2,p),cs(2,r)) if q == s else 0)+((mN(1) if q == s else 0) if p == r else 0)
Elow = Enn-5*sum(kc(4,j) for j in range(kn(4)))-chg()**2/2*Wnn-45*dlt()-10*kap()-S0
assert -5.68299 <= show(Elow)
# The two-electron inequality.
def nb(i: Nat) -> Nat: ...
def ba(i: Nat, j: Nat) -> Nat: ...
def bb(i: Nat, j: Nat) -> Nat: ...
def nbm() -> Nat: ...
assert all(scL(p,q) == scL(r,s) or S2(p,q,r,s) == 0 for p in range(M) for q in range(M) for r in range(M) for s in range(M))
def bw(q: Nat, k: Nat) -> Nat:
    return 1 if ba(q,k) == bb(q,k) else 2
assert all(ba(q,k) < M and bb(q,k) < M and scL(ba(q,k),bb(q,k)) == q for q in range(24) for k in range(nb(q))) and all(sum(((bw(q,k) if ba(q,k) == a and bb(q,k) == b else 0)+(bw(q,k) if bb(q,k) == a and ba(q,k) == b else 0)) for q in range(24) for k in range(nb(q))) == 2 for a in range(M) for b in range(M))
def WP(a: Nat, b: Nat, c: Nat, d: Nat) -> Real:
    return S2(a,b,c,d)+S2(b,a,d,c)
@table(24,2,nbm(),nbm())
def FE(q: Nat, e: Nat, k: Nat, l: Nat) -> Real:
    return (EEL(ba(q,k),bb(q,k),ba(q,l),bb(q,l)) if e == 0 else EEL(ba(q,k),bb(q,k),bb(q,l),ba(q,l))) if k < nb(q) and l < nb(q) else 0
@table(24,2,nbm(),nbm())
def FP(q: Nat, e: Nat, k: Nat, l: Nat) -> Real:
    return FE(q,0,l,k)+sn(e)*FE(q,1,l,k)+((1 if e == 1 and ba(q,k) == bb(q,k) else 0) if k == l and k < nb(q) else 0)
@table(24,2,nbm(),nbm())
def WS(q: Nat, e: Nat, k: Nat, l: Nat) -> Real:
    return real(bw(q,k))*bw(q,l)/4*(WP(ba(q,k),bb(q,k),ba(q,l),bb(q,l))+sn(e)*WP(ba(q,k),bb(q,k),bb(q,l),ba(q,l))) if k < nb(q) and l < nb(q) else 0
@table(24,2,nbm(),nbm())
def WF(q: Nat, e: Nat, l: Nat, k: Nat) -> Real:
    return sum(WS(q,e,k,j)*FP(q,e,l,j) for j in range(nb(q))) if k < nb(q) and l < nb(q) else 0
assert all(psd(nb(q), lambda k,l: FP(q,e,k,l)-(0.00001 if k == l else 0)) and psd(nb(q), lambda k,l: FP(q,e,k,l)-sum(FP(q,e,k,j)*WF(q,e,l,j) for j in range(nb(q)))) for q in range(24) for e in range(2))
# A crude bound on the attraction, checked on an octree.
def nc() -> Nat: ...
def pa(i: Nat) -> Real: ...
def px(i: Nat, j: Nat) -> Real: ...
def pm(i: Nat) -> Real: ...
def pq(i: Nat, j: Nat) -> Nat: ...
def orad(i: Nat, j: Nat) -> Real: ...
def fe() -> Real: ...
def ft() -> Real: ...
assert 0 < fe() and 0 < ft() and all(0 < pa(i) and 0 <= pm(i) for i in range(nc())) and all(pq(k,i) < nc() and pq(k,pq(k,i)) == i and pa(pq(k,i)) == pa(i) and pm(pq(k,i)) == pm(i) and all(px(pq(k,i),l) == (-px(i,l) if l == k else px(i,l)) for l in range(3)) for k in range(3) for i in range(nc()))
def nt(w: Nat) -> Nat:
    return nc()+w*(12*kn(3))
@table(nt(1))
def oa(i: Nat) -> Real:
    return pa(i) if i < nc() else kt(3,(i-nc())%kn(3))
@table(nt(1),3)
def ox(i: Nat, k: Nat) -> Real:
    return px(i,k) if i < nc() else 0 if k == 0 else ny((i-nc())//kn(3)) if k == 1 else nz((i-nc())//kn(3))
@table(2,nt(1))
def oc(w: Nat, i: Nat) -> Real:
    return (-(pm(i)/(2*pa(i))) if w == 0 else pm(i)) if i < nc() else -((1+ft())*kc(3,(i-nc())%kn(3)))
def oz(w: Nat) -> Real:
    return (1-fe())*(alp if w == 0 else kap())
@table(2,nt(1))
def osk(w: Nat, i: Nat) -> Real:
    return min(oc(w,i),0)*exp(-oa(i)*orad(w,i)**2)
@table(2,nt(1),3)
def olo(w: Nat, i: Nat, k: Nat) -> Real:
    return ox(i,k)-orad(w,i)
@table(2,nt(1),3)
def ohi(w: Nat, i: Nat, k: Nat) -> Real:
    return ox(i,k)+orad(w,i)
def far(w: Nat, i: Nat, a: Real, b: Real, c: Real, d: Real, e: Real, f: Real) -> Nat:
    return 1 if b < olo(w,i,0) or ohi(w,i,0) < a or d < olo(w,i,1) or ohi(w,i,1) < c or f < olo(w,i,2) or ohi(w,i,2) < e else 0
def fac(w: Nat, i: Nat, x: Real, y: Real, z: Real, h: Real) -> Real:
    m = 2*oa(i)*h*(abs(x)+abs(y)+abs(z))
    return 1-3*oa(i)*h**2 if 0 <= oc(w,i) else exp(m)-m
def cell(w: Nat, x: Real, y: Real, z: Real, h: Real) -> Real:
    a = x-h
    b = x+h
    c = y-h
    d = y+h
    e = z-h
    f = z+h
    @table(nt(w))
    def fl(i: Nat) -> Nat:
        return far(w,i,a,b,c,d,e,f)
    @table(nt(w))
    def g(i: Nat) -> Real:
        return 0 if fl(i) == 1 else oc(w,i)*exp(-oa(i)*d2(x-ox(i,0),y-ox(i,1),z-ox(i,2)))
    def gr(k: Nat, u: Real) -> Real:
        return sum((0 if fl(i) == 1 else g(i)*oa(i)*(u-ox(i,k))) for i in range(nt(w)))
    return oz(w)+sum((osk(w,i) if fl(i) == 1 else g(i)*fac(w,i,x-ox(i,0),y-ox(i,1),z-ox(i,2),h)) for i in range(nt(w)))-2*h*(abs(gr(0,x))+abs(gr(1,y))+abs(gr(2,z)))
def tree(d: Nat, w: Nat, x: Real, y: Real, z: Real, h: Real) -> Nat:
    return 0 if d == 0 else 1 if 0 < cell(w,x,y,z,h) else prod(tree(d-1,w,x+sn(i)*(h/2),y+sn(j)*(h/2),z+sn(k)*(h/2),h/2) for i in range(2) for j in range(2) for k in range(2))
hr = 0.6171875
assert all(0 <= oz(w)+sum(osk(w,i) for i in range(nt(w))) and all(0 <= orad(w,i) and 0 <= oa(i) and ohi(w,i,k) <= 20*(2*hr) for i in range(nt(w)) for k in range(3)) for w in range(2)) and all(0 < tree(28,w,(2*(n//400)+1)*hr,(2*(n//20%20)+1)*hr,(2*(n%20)+1)*hr,hr) for n in range(8000) for w in range(2))
# The one-electron inequality.
def nD() -> Nat: ...
def nX() -> Nat: ...
def Da(i: Nat) -> Real: ...
def Dx(i: Nat, j: Nat) -> Real: ...
def XD(i: Nat, j: Nat) -> Real: ...
def FD(i: Nat, j: Nat) -> Real: ...
def xm(i: Nat) -> Nat: ...
def xp(i: Nat) -> Nat: ...
n0 = nD()+24*nrL()
NA = n0+nc()
k1 = nX()+2*M
KA = k1+nc()
@table(NA)
def da(i: Nat) -> Real:
    return Da(i) if i < nD() else raL((i-nD())//24) if i < n0 else pa(i-n0)
@table(NA,3)
def dx(i: Nat, k: Nat) -> Real:
    return Dx(i,k) if i < nD() else (gxL((i-nD())//24,(i-nD())%2) if k == 0 else gyL((i-nD())//24,(i-nD())//2%12) if k == 1 else gzL((i-nD())//24,(i-nD())//2%12)) if i < n0 else px(i-n0,k)
assert all(0 < da(i) for i in range(NA))
def ds(i: Nat, j: Nat) -> Real:
    return d2(dx(i,0)-dx(j,0),dx(i,1)-dx(j,1),dx(i,2)-dx(j,2))
def dpot(k: Nat, A: Nat, i: Nat, j: Nat) -> Real:
    return pot(k,A,da(i),dx(i,0),dx(i,1),dx(i,2),da(j),dx(j,0),dx(j,1),dx(j,2))
def rho(i: Nat) -> Nat:
    return i//12*12+(i+9)%12
assert nD()%12 == 0 and all(da(rho(i)) == da(i) and dx(rho(i),0) == dx(i,0) and dx(rho(i),1) == dx(i,2) and dx(rho(i),2) == -dx(i,1) for i in range(nD()))
@table(nD(),nD())
def V3(i: Nat, j: Nat) -> Real:
    return 0 if i < j else sum(dpot(0,A,i,j) for A in range(3))
def V3s(i: Nat, j: Nat) -> Real:
    return V3(j,i) if i < j else V3(i,j)
@table(5,nD(),nD())
def MT(k: Nat, i: Nat, j: Nat) -> Real:
    return 0 if i < j else dpot(1,k,i,j) if k < 3 else V3s(i,j)+V3s(rho(i),rho(j))+V3s(rho(rho(i)),rho(rho(j)))+V3s(rho(rho(rho(i))),rho(rho(rho(j)))) if k == 3 else alp*kin(da(i),da(j),ds(i,j))+kap()*ovl(da(i),da(j),ds(i,j))
@table(nX(),nD())
def XC(a: Nat, i: Nat) -> Real:
    return CO(2*xm(a)*(i%12))*XD(a,i//12)+SI(2*xm(a)*(i%12))*XD(xp(a),i//12)
@table(5,nX(),nD())
def L0(k: Nat, a: Nat, i: Nat) -> Real:
    return CO(2*xm(a)*((k+9)%12))*FD(a,i//12*12+(i+15-k)%12)+SI(2*xm(a)*((k+9)%12))*FD(xp(a),i//12*12+(i+15-k)%12) if k < 3 else XC(a,i)
@table(5,nX(),nD())
def ML(k: Nat, a: Nat, i: Nat) -> Real:
    return sum(L0(k,a,j)*MT(k,i,j) for j in range(i))+L0(k,a,i)*MT(k,i,i)/2
@table(5,nX(),nX())
def BH(k: Nat, a: Nat, b: Nat) -> Real:
    return sum(L0(k,b,i)*ML(k,a,i) for i in range(nD()))
def xq(a: Nat) -> Nat:
    return a if xm(a)%2 == 0 else xp(a)
def LC(k: Nat, a: Nat, i: Nat) -> Real:
    return L0(k,a,i) if k < 3 else sn(xm(a)//2)*LC(k-3,xq(a),rho(i))
def BR(k: Nat, a: Nat, b: Nat) -> Real:
    return BH(k,a,b)+BH(k,b,a) if k < 3 else sn(xm(a)//2)*sn(xm(b)//2)*BR(k-3,xq(a),xq(b))
@table(14,nX(),nX())
def BL(k: Nat, a: Nat, b: Nat) -> Real:
    return BR(k,a,b) if k < 12 else BH(k-9,a,b)+BH(k-9,b,a)
@table(NA,nD())
def SM(i: Nat, j: Nat) -> Real:
    return ovl(da(j),da(i),ds(j,i))
@table(NA,nX())
def SX(i: Nat, a: Nat) -> Real:
    return sum(XC(a,j)*SM(i,j) for j in range(nD()))
@table(nX(),nD())
def FTOT(a: Nat, i: Nat) -> Real:
    return sum(LC(k,a,i) for k in range(12))
@table(nX(),nX())
def Q0(a: Nat, b: Nat) -> Real:
    return BL(13,a,b)-BL(12,a,b)-(BL(12,a,b)-2*sum(FTOT(b,i)*SX(i,a) for i in range(nD()))+sum(BL(k,a,b) for k in range(12)))/ft()
@table(2*M,n0)
def PC(l: Nat, i: Nat) -> Real:
    return sum((ccL(l%M,j)*((CO(omL(l%M)*anL(rgL(l%M,j),s)) if l < M else SI(omL(l%M)*anL(rgL(l%M,j),s)))*sn(rpL(rgL(l%M,j))*e)) if i == nD()+(24*rgL(l%M,j)+2*s+e) else 0) for j in range(nnL(l%M)) for s in range(12) for e in range(2))
def ZZ(l: Nat, j: Nat) -> Real:
    return 1 if j == nX()+l else 0
@table(2*M,k1)
def YY(l: Nat, j: Nat) -> Real:
    return (sum(PC(l,i)*SX(i,j) for i in range(n0)) if j < nX() else 0)+ZZ(l,j)
def HH(l: Nat, k: Nat) -> Real:
    return (S1(l,k) if k < M else 0) if l < M else (0 if k < M else S1(l-M,k-M))
@table(2*M,k1)
def HY(l: Nat, j: Nat) -> Real:
    return sum(HH(l,k)*YY(k,j) for k in range(2*M))
@table(2*M,k1)
def LA(l: Nat, j: Nat) -> Real:
    return sum((HH(l,k)+HH(k,l))/2*YY(k,j) for k in range(2*M))+0.7*ZZ(l,j)
@table(k1,n0)
def FC(j: Nat, i: Nat) -> Real:
    return (FTOT(j,i) if j < nX() and i < nD() else 0)+sum(LA(l,j)*PC(l,i) for l in range(2*M))
@table(nc())
def pb(t: Nat) -> Real:
    return pm(t)/pw(pi/pa(t))
def grn(a: Real, b: Real, d: Real) -> Real:
    p = a+b
    c = 4*(a*b)
    e = -(a*b)*d
    def term(j: Nat) -> Real:
        q = 1/(p+c*kt(2,j))
        return kc(2,j)*pw(q)*exp(q*e)
    return pw(pi)*sum(term(j) for j in range(kn(2)))
@table(NA,NA)
def GT(i: Nat, j: Nat) -> Real:
    return 0 if i < j else grn(da(i),da(j),ds(i,j))
@table(NA,k1)
def GF(i: Nat, a: Nat) -> Real:
    return sum(FC(a,j)*GT(max(i,j),min(i,j)) for j in range(n0))
@table(KA,KA)
def GG(i: Nat, j: Nat) -> Real:
    return 0 if i < j else sum(FC(i,l)*GF(l,j) for l in range(n0)) if i < k1 else pb(i-k1)*(GF(n0+(i-k1),j) if j < k1 else pb(j-k1)*GT(n0+(i-k1),n0+(j-k1)))
@table(KA,nX())
def B1(j: Nat, a: Nat) -> Real:
    return sum(FC(j,i)*SX(i,a) for i in range(n0)) if j < k1 else pb(j-k1)*SX(n0+(j-k1),a)
@table(KA,nX())
def B2(j: Nat, a: Nat) -> Real:
    return 2*B1(j,a)-sum(BL(13,a,b)*B1(j,b) for b in range(nX()))
assert psd(nX(), lambda a,b: BL(13,a,b)-(0.00001 if a == b else 0))
assert psd(KA, lambda i,j: (Q0(i,j) if i < nX() and j < nX() else 0)+(2*sum(ZZ(l,i)*LA(l,j) for l in range(2*M))-sum(YY(l,i)*HY(l,j) for l in range(2*M)) if i < k1 and j < k1 else 0)+((0 if i < k1 else pb(i-k1)) if i == j else 0)-(GG(max(i,j),min(i,j))-sum(B1(i,a)*B2(j,a) for a in range(nX())))/fe())
# Orbitals made of rings of Gaussians, and their two-electron integrals.
def nrU() -> Nat: ...
def noU() -> Nat: ...
def nqU() -> Nat: ...
def raU(i: Nat) -> Real: ...
def rrU(i: Nat) -> Real: ...
def rxU(i: Nat) -> Real: ...
def roU(i: Nat) -> Nat: ...
def rpU(i: Nat) -> Nat: ...
def rsU(i: Nat) -> Nat: ...
def rnU(i: Nat) -> Nat: ...
def omU(i: Nat) -> Nat: ...
def opU(i: Nat) -> Nat: ...
def czU(i: Nat, j: Nat) -> Real: ...
def qrU(i: Nat, j: Nat) -> Nat: ...
def qiU(i: Nat, j: Nat, k: Nat, l: Nat) -> Nat: ...
def prU(i: Nat, j: Nat, k: Nat) -> Nat: ...
def pnU(i: Nat) -> Nat: ...
def pdU(i: Nat, j: Nat) -> Nat: ...
assert all(0 < raU(u) and roU(u) < 2 for u in range(nrU())) and all(rsU(p)+i < nrU() and rpU(rsU(p)+i) == p for p in range(2) for i in range(rnU(p))) and all(omU(a) < 12 and opU(a) < 2 for a in range(noU()))
def anU(u: Nat, s: Nat) -> Nat:
    return 2*s+roU(u)
@table(nrU(),2)
def gxU(u: Nat, e: Nat) -> Real:
    return sn(e)*rxU(u)
@table(nrU(),12)
def gyU(u: Nat, s: Nat) -> Real:
    return rrU(u)*CO(anU(u,s))
@table(nrU(),12)
def gzU(u: Nat, s: Nat) -> Real:
    return rrU(u)*SI(anU(u,s))
def ddU(u: Nat, s: Nat, e: Nat, v: Nat, t: Nat, f: Nat) -> Real:
    return d2(gxU(u,e)-gxU(v,f),gyU(u,s)-gyU(v,t),gzU(u,s)-gzU(v,t))
def phU(u: Nat, m: Nat, s: Nat, e: Nat, v: Nat, n: Nat, t: Nat, f: Nat) -> Real:
    return sn(rpU(u)*e)*sn(rpU(v)*f)*(CO(m*anU(u,s))*CO(n*anU(v,t))+SI(m*anU(u,s))*SI(n*anU(v,t)))
@table(12,nrU(),nrU())
def SBU(m: Nat, u: Nat, v: Nat) -> Real:
    return sum(phU(u,m,s,e,v,m,t,f)*ovl(raU(u),raU(v),ddU(u,s,e,v,t,f)) for s in range(12) for e in range(2) for t in range(12) for f in range(2))
@table(noU())
def nnU(a: Nat) -> Nat:
    return rnU(opU(a))
def rgU(a: Nat, i: Nat) -> Nat:
    return rsU(opU(a))+i
@table(noU(),rnU(0))
def SZU(a: Nat, i: Nat) -> Real:
    return sum(SBU(omU(a),rgU(a,i),rgU(a,j))*czU(a,j) for j in range(nnU(a))) if i < nnU(a) else 0
@table(noU(),rnU(0))
def GSU(a: Nat, i: Nat) -> Real:
    return czU(a,i)-sum((sum(GSU(b,j)*SZU(a,j) for j in range(nnU(b)))/sum(GSU(b,j)*SBU(omU(b),rgU(b,j),rgU(b,l))*GSU(b,l) for j in range(nnU(b)) for l in range(nnU(b)))*GSU(b,i) if omU(b) == omU(a) and opU(b) == opU(a) else 0) for b in range(a))
@table(noU())
def GNU(b: Nat) -> Real:
    return sum(GSU(b,j)*SBU(omU(b),rgU(b,j),rgU(b,l))*GSU(b,l) for j in range(nnU(b)) for l in range(nnU(b)))
assert all(0 < GNU(a) for a in range(noU()))
@table(noU(),rnU(0))
def ccU(a: Nat, i: Nat) -> Real:
    return GSU(a,i)/sqrt(GNU(a))
@table(noU(),rnU(0))
def cbU(a: Nat, i: Nat) -> Real:
    return ccU(a,i)*sn((omU(a)+ng(omU(a)))//12*roU(rgU(a,i))) if i < nnU(a) else 0
def qaU(n: Nat, k: Nat) -> Real:
    return raU(qrU(n,k))
@table(nqU(),2)
def qeU(n: Nat, k: Nat) -> Real:
    return qaU(n,2*k)*qaU(n,2*k+1)/(qaU(n,2*k)+qaU(n,2*k+1))
@table(nqU(),2)
def qwU(n: Nat, k: Nat) -> Real:
    return qaU(n,2*k)/(qaU(n,2*k)+qaU(n,2*k+1))
def ekU(n: Nat, a: Real, b: Real, c: Real, d: Real) -> Real:
    return qeU(n,0)*(a-b)**2+qeU(n,1)*(c-d)**2
def edU(n: Nat, a: Real, b: Real, c: Real, d: Real) -> Real:
    return (qwU(n,0)*(a-b)+b-(qwU(n,1)*(c-d)+d))**2
def qdU(n: Nat, j: Nat) -> Real:
    return (qaU(n,0)+qaU(n,1))*(qaU(n,2)+qaU(n,3))+kt(6,j)*((qaU(n,0)+qaU(n,1))+(qaU(n,2)+qaU(n,3)))
@table(nqU(),kn(6))
def qbU(n: Nat, j: Nat) -> Real:
    return -((qaU(n,0)+qaU(n,1))*(qaU(n,2)+qaU(n,3))*kt(6,j)/qdU(n,j))
def qxU(n: Nat, j: Nat, a: Real, b: Real, c: Real, d: Real) -> Real:
    return exp(qbU(n,j)*edU(n,a,b,c,d)-ekU(n,a,b,c,d))
@table(nqU(),kn(6))
def qfU(n: Nat, j: Nat) -> Real:
    return kc(6,j)*pw(pi**2/qdU(n,j))*sum(sn(rpU(qrU(n,0))*a)*(sn(rpU(qrU(n,1))*b)*(sn(rpU(qrU(n,2))*c)*(sn(rpU(qrU(n,3))*d)*qxU(n,j,gxU(qrU(n,0),a),gxU(qrU(n,1),b),gxU(qrU(n,2),c),gxU(qrU(n,3),d))))) for a in range(2) for b in range(2) for c in range(2) for d in range(2))
def plU(n: Nat, a: Real, b: Real, c: Real, d: Real, e: Real, f: Real, g: Real, h: Real) -> Real:
    dist = edU(n,a,b,c,d)+edU(n,e,f,g,h)
    return exp(-(ekU(n,a,b,c,d)+ekU(n,e,f,g,h)))*sum(qfU(n,j)*exp(qbU(n,j)*dist) for j in range(kn(6)))
@table(nqU(),12,12,12)
def A0U(n: Nat, s: Nat, t: Nat, u: Nat) -> Real:
    return plU(n,gyU(qrU(n,0),0),gyU(qrU(n,1),s),gyU(qrU(n,2),t),gyU(qrU(n,3),u),gzU(qrU(n,0),0),gzU(qrU(n,1),s),gzU(qrU(n,2),t),gzU(qrU(n,3),u))
@table(12,nqU(),12,12)
def A1U(m: Nat, n: Nat, s: Nat, t: Nat) -> Real:
    return sum(CA(m,u)*A0U(n,s,t,u) for u in range(12))
@table(12,12,nqU(),12)
def A2U(m: Nat, l: Nat, n: Nat, s: Nat) -> Real:
    return sum(CA(l,t)*A1U(m,n,s,t) for t in range(12))
def psU(n: Nat, k: Nat, l: Nat, m: Nat, s: Nat) -> Nat:
    return (36-k-l-m)%12*roU(qrU(n,0))+k*anU(qrU(n,1),s)+l*roU(qrU(n,2))+m*roU(qrU(n,3))
@table(12,12,12,nqU())
def A3U(k: Nat, l: Nat, m: Nat, n: Nat) -> Real:
    return 6*sum(CO(psU(n,k,l,m,s))*(A2U(ng(m),l,n,s)+A2U(m,ng(l),n,s))-SI(psU(n,k,l,m,s))*(A2U(m,l,n,s)-A2U(ng(m),ng(l),n,s)) for s in range(12))
assert all(v < u or z < w or w*nrU()+z < u*nrU()+v or (rpU(u)+rpU(v)+rpU(w)+rpU(z))%2 == 1 or (qrU(qiU(u,v,w,z),0) == u and qrU(qiU(u,v,w,z),1) == v and qrU(qiU(u,v,w,z),2) == w and qrU(qiU(u,v,w,z),3) == z) for u in range(nrU()) for v in range(nrU()) for w in range(nrU()) for z in range(nrU()))
def J1U(u: Nat, v: Nat, w: Nat, z: Nat, j: Nat, k: Nat, l: Nat, m: Nat) -> Real:
    return A3U(m,j,k,qiU(w,z,u,v)) if w*nrU()+z < u*nrU()+v else A3U(k,l,m,qiU(u,v,w,z))
def J2U(u: Nat, v: Nat, w: Nat, z: Nat, j: Nat, k: Nat, l: Nat, m: Nat) -> Real:
    return J1U(u,v,z,w,j,k,m,l) if z < w else J1U(u,v,w,z,j,k,l,m)
def H0U(u: Nat, v: Nat, m: Nat, n: Nat, w: Nat, l: Nat, d: Nat) -> Real:
    return sum(ccU(d,j)*J2U(u,v,w,rgU(d,j),m,n,l,omU(d)) for j in range(nnU(d)))
@table(12,12,noU(),pnU(0),nrU())
def QTU(l: Nat, m: Nat, d: Nat, n: Nat, w: Nat) -> Real:
    return H0U(prU((rpU(w)+opU(d))%2,n,0),prU((rpU(w)+opU(d))%2,n,1),m,(36-m-l-omU(d))%12,w,l,d) if n < pnU((rpU(w)+opU(d))%2) else 0
@table(noU(),noU(),12,pnU(0))
def HFU(c: Nat, d: Nat, m: Nat, n: Nat) -> Real:
    return sum(cbU(c,i)*QTU(ng(omU(c)),m,d,n,rgU(c,i)) for i in range(nnU(c)))
assert all(v < u or (pdU(u,v) < pnU((rpU(u)+rpU(v))%2) and prU((rpU(u)+rpU(v))%2,pdU(u,v),0) == u and prU((rpU(u)+rpU(v))%2,pdU(u,v),1) == v) for u in range(nrU()) for v in range(nrU()))
def HLU(u: Nat, v: Nat, m: Nat, n: Nat, c: Nat, d: Nat) -> Real:
    return HFU(c,d,n,pdU(v,u)) if v < u else HFU(c,d,m,pdU(u,v))
@table(noU(),noU())
def scU(a: Nat, b: Nat) -> Nat:
    return (omU(a)+omU(b))%12*2+(opU(a)+opU(b))%2
def EEU(a: Nat, b: Nat, c: Nat, d: Nat) -> Real:
    return sum(cbU(a,i)*sum(ccU(c,j)*HLU(rgU(a,i),rgU(c,j),ng(omU(a)),omU(c),b,d) for j in range(nnU(c))) for i in range(nnU(a))) if scU(a,b) == scU(c,d) else 0
# The trial function, a sum of determinants.
def ns() -> Nat: ...
def st(i: Nat, j: Nat) -> Nat: ...
def lim(i: Nat) -> Nat: ...
def jb(i: Nat) -> Nat: ...
def clo(i: Nat) -> Nat: ...
def chi(i: Nat) -> Nat: ...
def rkt(i: Nat) -> Nat: ...
def bino(i: Nat, j: Nat) -> Nat: ...
def os(i: Nat, j: Nat, k: Nat) -> Nat: ...
def on(i: Nat, j: Nat, k: Nat) -> Nat: ...
def onm() -> Nat: ...
MU = noU()
Eup = -5.5727
@table(nrU(),12,2,nrU(),12,2)
def HP(u: Nat, s: Nat, e: Nat, v: Nat, t: Nat, f: Nat) -> Real:
    return (1/2+36*eps)*kin(raU(u),raU(v),ddU(u,s,e,v,t,f))+((Enn-Eup)/10*ovl(raU(u),raU(v),ddU(u,s,e,v,t,f))-sum(pot(7,A,raU(u),gxU(u,e),gyU(u,s),gzU(u,s),raU(v),gxU(v,f),gyU(v,t),gzU(v,t)) for A in range(12)))
@table(nrU(),12,nrU(),12)
def HB(u: Nat, m: Nat, v: Nat, n: Nat) -> Real:
    return sum(phU(u,m,s,e,v,n,t,f)*HP(u,s,e,v,t,f) for s in range(12) for e in range(2) for t in range(12) for f in range(2))
@table(MU,MU)
def hU(a: Nat, b: Nat) -> Real:
    return sum(ccU(a,i)*HB(rgU(a,i),omU(a),rgU(b,j),omU(b))*ccU(b,j) for i in range(nnU(a)) for j in range(nnU(b)))
assert all(os(b,q,a)+on(b,q,a) <= MU and all(scU(a,b) != scU(p,q) or (os(b,q,a) <= p and p < os(b,q,a)+on(b,q,a)) for p in range(MU)) for b in range(MU) for q in range(MU) for a in range(MU))
@table(MU,MU,MU,onm())
def VU(b: Nat, q: Nat, a: Nat, t: Nat) -> Real:
    return EEU(a,b,os(b,q,a)+t,q) if t < on(b,q,a) else 0
def ceil(k: Nat, n: Nat, x: Real) -> Nat:
    return n+1 if k == 0 else ceil(k-1,n+2**(k-1) if n+2**(k-1) < x else n,x)
SCL = 1073741824
@table(MU,MU,MU,onm(),2)
def VI(b: Nat, q: Nat, a: Nat, t: Nat, s: Nat) -> Nat:
    return ceil(32,0,(sn(s)*VU(b,q,a,t)+1)*SCL+0.01) if t < on(b,q,a) else 0
assert all((sn(s)*VU(b,q,a,t)+1)*SCL <= VI(b,q,a,t,s) for b in range(MU) for q in range(MU) for a in range(MU) for t in range(on(b,q,a)) for s in range(2))
@table(ns()+1)
def ptr(I: Nat) -> Nat:
    return 0 if I == 0 else ptr(I-1)+lim(I-1)
@table(ns()+1)
def ptrh(I: Nat) -> Nat:
    return 0 if I == 0 else ptrh(I-1)+min(lim(I-1),I-jb(I-1))
def row(k: Nat, I: Nat, n: Nat) -> Nat:
    return I if k == 0 else row(k-1,I+2**(k-1) if ptr(min(ns(),I+2**(k-1))) <= n else I,n)
@table(ptr(ns()))
def CV(n: Nat) -> Nat:
    I = row(20,0,n)
    J = jb(I)+(n-ptr(I))
    k = ptrh(max(I,J))+(min(I,J)-jb(max(I,J)))
    return clo(k)+256*chi(k)
def cd(I: Nat, J: Nat) -> Nat:
    return CV(ptr(I)+(J-jb(I))) if jb(I) <= J and J < jb(I)+lim(I) else 0
def pos(x: Nat, a: Nat, b: Nat, c: Nat, d: Nat, e: Nat) -> Nat:
    return (1 if a < x else 0)+(1 if b < x else 0)+(1 if c < x else 0)+(1 if d < x else 0)+(1 if e < x else 0)
def idx(a: Nat, b: Nat, c: Nat, d: Nat, e: Nat) -> Nat:
    I = rkt(bino(a,pos(a,a,b,c,d,e))+bino(b,pos(b,a,b,c,d,e))+bino(c,pos(c,a,b,c,d,e))+bino(d,pos(d,a,b,c,d,e))+bino(e,pos(e,a,b,c,d,e)))
    return I if I < ns() and st(I,pos(a,a,b,c,d,e)) == a and st(I,pos(b,a,b,c,d,e)) == b and st(I,pos(c,a,b,c,d,e)) == c and st(I,pos(d,a,b,c,d,e)) == d and st(I,pos(e,a,b,c,d,e)) == e else ns()
def lk(a: Nat, b: Nat, c: Nat, d: Nat, e: Nat) -> Nat:
    return 2*idx(a,b,c,d,e)+((1 if b < a else 0)+(1 if c < a else 0)+(1 if d < a else 0)+(1 if e < a else 0)+(1 if c < b else 0)+(1 if d < b else 0)+(1 if e < b else 0)+(1 if d < c else 0)+(1 if e < c else 0)+(1 if e < d else 0))%2 if a != b and a != c and a != d and a != e and b != c and b != d and b != e and c != d and c != e and d != e else 2*ns()
assert 0 < MU and lim(ns()) == 0 and all(lk(st(I,0),st(I,1),st(I,2),st(I,3),st(I,4)) == 2*I and jb(I)+lim(I) <= ns() and all(st(I,k) < MU for k in range(5)) and all(cd(jb(I)+j,I) == cd(I,jb(I)+j) for j in range(lim(I))) for I in range(ns()))
@table(ns(),5,MU)
def NB(I: Nat, i: Nat, p: Nat) -> Nat:
    return lk(p if i == 0 else st(I,0),p if i == 1 else st(I,1),p if i == 2 else st(I,2),p if i == 3 else st(I,3),p if i == 4 else st(I,4))
def N2(I: Nat, j: Nat, q: Nat, i: Nat, p: Nat) -> Nat:
    return lk(p if i == 0 else q if j == 0 else st(I,0),p if i == 1 else q if j == 1 else st(I,1),p if i == 2 else q if j == 2 else st(I,2),p if i == 3 else q if j == 3 else st(I,3),p if i == 4 else q if j == 4 else st(I,4))
def mu(s: Nat, a: Nat, b: Nat) -> Nat:
    return (a//2)*(b//2) if (s+a+b)%2 == 0 else 0
def dlen(I: Nat, K: Nat) -> Nat:
    return 0 if jb(I)+lim(I) <= jb(K) else min(lim(I),jb(K)+lim(K)-jb(I))
def dot(I: Nat, n: Nat) -> Real:
    return 0 if n//2 == ns() else (real(sum(mu(n,cd(I,jb(I)+j),cd(n//2,jb(I)+j)) for j in range(dlen(I,n//2))))-sum(mu(n+1,cd(I,jb(I)+j),cd(n//2,jb(I)+j)) for j in range(dlen(I,n//2))))
BIG = 4503599627370496
def t1(b: Nat, q: Nat, a: Nat, t: Nat, s: Nat, I: Nat, n: Nat) -> Nat:
    c = cd(I,n//2)
    return BIG if c == 0 else BIG+VI(b,q,a,t,(s+n+c)%2)*(c//2)-SCL*(c//2)
def t2(b: Nat, q: Nat, a: Nat, s: Nat, I: Nat, J: Nat, i: Nat) -> Nat:
    o = os(b,q,a)
    return BIG+sum(t1(b,q,a,t,s,I,NB(J,i,o+t)) for t in range(on(b,q,a)))-on(b,q,a)*BIG
def t3(b: Nat, q: Nat, s: Nat, n: Nat, J: Nat) -> Nat:
    return BIG if n//2 == ns() else BIG+sum(t2(b,q,st(J,i),s+n,n//2,J,i) for i in range(5))-5*BIG
def t4(I: Nat, J: Nat, c: Nat) -> Real:
    return 0 if c == 0 else (c//2)*(real(BIG+sum(BIG+sum(t3(st(I,j),q,c,NB(I,j,q),J) for q in range(MU))-MU*BIG for j in range(5))-5*BIG)-BIG)
def Ess(I: Nat) -> Real:
    return sum(hU(st(I,i),p)*dot(I,NB(I,i,p)) for i in range(5) for p in range(MU))+sum(VU(st(I,j),q,st(I,i),t)*dot(I,N2(I,j,q,i,os(st(I,j),q,st(I,i))+t)) for i in range(5) for j in range(i) for q in range(MU) for t in range(on(st(I,j),q,st(I,i))))
@table(ns())
def EA(I: Nat) -> Real:
    return Ess(I)
@table(ns())
def EB(I: Nat) -> Real:
    return sum((0 if I < jb(I)+j else (1 if I == jb(I)+j else real(2))*t4(I,jb(I)+j,cd(I,jb(I)+j))) for j in range(lim(I)))
assert show(2*sum(EA(I) for I in range(ns()))+sum(EB(I) for I in range(ns()))/SCL) < 0
```

The certificate's arrays, by value or by size: kn = [39, 31, 18, 22, 3, 10, 15, 40]; kt: 8 × 50; kc: 8 × 50; kap = 0.59; dlt = 0.0003; chg = 0.834; fe = 0.2; ft = 0.2; nrL = 22; noL = 140; nqL = 16591; raL: 22; rrL: 22; rxL = [0.0, 0.0, 0.0, 0.0, 0.0, 0.0, 0.0, 0.0, 0.0, 0.0, 0.0, 0.9, 2.0, 3.5, 0.0, 0.5, 0.9, 0.7, 1.1, 1.1, 2.0, 2.5]; roL = [0, 0, 0, 1, 1, 0, 0, 0, 0, 0, 0, 0, 0, 0, 1, 0, 0, 1, 0, 0, 0, 0]; rpL = [0, 0, 0, 0, 0, 0, 0, 0, 0, 0, 0, 0, 0, 0, 0, 1, 1, 1, 1, 1, 1, 1]; rsL = [0, 15]; rnL = [15, 7]; omL: 140; opL: 140; czL: 140 × 15; qrL: 16591 × 4; qiL: 22 × 22 × 22 × 22; prL: 2 × 148 × 2; pnL = [148, 105]; pdL: 22 × 22; nb: 24; nbm = 455; ba: 24 × 455; bb: 24 × 455; nc = 1402; pa: 1402; px: 1402 × 3; pm: 1402; pq: 3 × 1402; orad: 2 × 1666; nD = 1356; nX = 337; Da: 1356; Dx: 1356 × 3; XD: 337 × 113; FD: 337 × 1356; xm: 337; xp: 337; Mv = 36; cp: 3 × 140 × 140; ct: 36 × 36 × 36; cs: 4 × 140; lab: 25612; rank: 101; rptr: 25612; rsg: 25612; LF: 201334; mN = [0.002402858019303399, 0.055046141147613525]; nrU = 17; noU = 84; nqU = 6529; raU = [34.0, 5.1, 1.16, 0.35, 0.12, 1.0, 0.33, 0.9, 0.9, 0.3, 0.3, 0.5, 0.6, 1.0, 0.28, 0.55, 0.45]; rrU: 17; rxU = [0.0, 0.0, 0.0, 0.0, 0.0, 0.0, 0.0, 0.0, 0.0, 0.0, 0.0, 0.9, 0.0, 0.25, 0.4, 0.4, 0.6]; roU = [0, 0, 0, 0, 0, 1, 1, 0, 0, 0, 0, 0, 1, 0, 0, 1, 0]; rpU = [0, 0, 0, 0, 0, 0, 0, 0, 0, 0, 0, 0, 0, 1, 1, 1, 1]; rsU = [0, 13]; rnU = [13, 4]; omU: 84; opU: 84; czU: 84 × 13; qrU: 6529 × 4; qiU: 17 × 17 × 17 × 17; prU: 2 × 101 × 2; pnU = [101, 52]; pdU: 17 × 17; ns = 68938; st: 68938 × 5; lim: 68939; jb: 68939; clo: 2250413; chi: 2250413; rkt: 30872016; bino: 84 × 5; ….

The calls to `show` printed:

```text
[-5.682987192786824735445855 +/- 1.50e-25]
[-554414.6406311220590937526 +/- 2.34e-20]
```

## Proof

Comments that start with `-->` or `/->` are Lean's own output: what is new in the first goal and its hypotheses before the next tactic, apart from very long entries. In them, … is a subterm that hasn't changed since that goal or hypothesis was last shown.

```lean
theorem Facts.base0 (h : Facts) : type_of% (h.1) := h.1
theorem Facts.base1 (h : Facts) : type_of% (h.2.1) := h.2.1
theorem Facts.eL0 (h : Facts) : type_of% (h.2.2.1) := h.2.2.1
theorem Facts.eL1 (h : Facts) : type_of% (h.2.2.2.1) := h.2.2.2.1
theorem Facts.eL2 (h : Facts) : type_of% (h.2.2.2.2.1) := h.2.2.2.2.1
theorem Facts.eL3 (h : Facts) : type_of% (h.2.2.2.2.2.1) := h.2.2.2.2.2.1
theorem Facts.sos0 (h : Facts) : type_of% (h.2.2.2.2.2.2.1) := h.2.2.2.2.2.2.1
theorem Facts.sos1 (h : Facts) : type_of% (h.2.2.2.2.2.2.2.1) := h.2.2.2.2.2.2.2.1

-- Left out here: 20 repetitive declarations (baz0, baz1, baz2, …, ga_le).
open MeasureTheory Finset Real
open scoped SchwartzMap BoundedContinuousFunction ComplexConjugate
noncomputable section
section PartG
lemma ga_norm {a} (h : 0 ≤ a) (A x) : ‖ga a A x‖ ≤ 1 := by rw [norm_of_nonneg (ga_pos ..).le]; exact ga_le h ..
@[fun_prop] lemma ga_cont (a A) : Continuous (ga a A) := by unfold ga; fun_prop
lemma nsq (x : Space) : ‖x‖ ^ 2 = x 0 ^ 2 + x 1 ^ 2 + x 2 ^ 2 := by
  simp [EuclideanSpace.norm_sq_eq, Fin.sum_univ_three]
def p32 (x : ℝ) := x * √x
lemma p32_mul {x y : ℝ} (h : 0 ≤ x) : p32 x * p32 y = p32 (x * y) := by unfold p32; rw [sqrt_mul h]; ring
lemma p32_rpow {x : ℝ} (h : 0 < x) : x ^ (3 / 2 : ℝ) = p32 x := by
  rw [show (3 / 2 : ℝ) = 1 + 1 / 2 by norm_num, rpow_add h, p32, sqrt_eq_rpow, rpow_one]
lemma ga_int {a} (h : 0 < a) (A) : ∫ x, ga a A x = p32 (π / a) := by
  unfold ga
  rw [integral_sub_right_eq_self (fun x : Space => exp (-a * ‖x‖ ^ 2)), GaussianFourier.integral_rexp_neg_mul_sq_norm h,
    ← p32_rpow (by positivity)]
  simp
lemma ga_I {a} (h : 0 < a) (A) : Integrable (ga a A) :=
  .of_integral_ne_zero (by rw [ga_int h, p32]; positivity)
def mid (a b : ℝ) (A B : Space) : Space := (a / (a + b)) • A + (b / (a + b)) • B
lemma mid_ap (a b A B i) : mid a b A B i = (a * A i + b * B i) / (a + b) := by simp [mid]; ring
lemma ga_mul {a b} (h : 0 < a + b) (A B x) : ga a A x * ga b B x = ga (a * b / (a + b)) B A * ga (a + b) (mid a b A B) x := by
  simp only [ga, ← exp_add, nsq, PiLp.sub_apply, mid_ap]; congr 1; field_simp; ring
def ov (a b : ℝ) (A B : Space) := p32 (π / (a + b)) * ga (a * b / (a + b)) B A
lemma ga_int2 {a b} (h : 0 < a + b) (A B) : ∫ x, ga a A x * ga b B x = ov a b A B := by
  simp only [ga_mul h, integral_const_mul, ga_int h, ov]; ring
lemma ga_symm (a A B) : ga a A B = ga a B A := by simp [ga, norm_sub_rev]
def gaS0 (a : ℝ) (h : 0 < a) : 𝓢(Space, ℝ) where
  toFun x := exp (-a * ‖x‖ ^ 2)
  smooth' := (contDiff_const.mul (contDiff_norm_sq ℝ)).exp
  decay' k n := by
    --> ⊢ ∃ C, ∀ (x : Space), ‖x‖ ^ k * ‖iteratedFDeriv ℝ n (fun x => rexp (-a * ‖x‖ ^ 2)) x‖ ≤ C
    have T : Function.HasTemperateGrowth (fun x : Space => -a * ‖x‖ ^ 2) := by fun_prop
    obtain ⟨l, C, hC, H⟩ := T.norm_iteratedFDeriv_le_uniform n
    --> l : ℕ;  C : ℝ;  hC : 0 ≤ C
    --> H : ∀ N ≤ n, ∀ (x : Space), ‖iteratedFDeriv ℝ N (fun x => -a * ‖x‖ ^ 2) x‖ ≤ C * (1 + ‖x‖) ^ l
    refine ⟨n.factorial * exp (((k + l * n : ℝ)) ^ 2 / (4 * a) + n * C), fun x => ?_⟩
    --> x : Space  ⊢ … ≤ ↑n.factorial * rexp ((↑k + ↑l * ↑n) ^ 2 / (4 * a) + ↑n * C)
    have h1 : 1 + ‖x‖ ≤ exp ‖x‖ := by linarith [add_one_le_exp ‖x‖]
    have h2 : C ≤ exp C := by linarith [add_one_le_exp C]
    have := norm_iteratedFDeriv_comp_le (g := exp) (n := n) contDiff_exp T.1 (mod_cast le_top) x (C := exp (-a * ‖x‖ ^ 2))
      (D := exp C * exp ‖x‖ ^ l) (fun i _ => by
        --> i : ℕ;  x✝ : i ≤ n  ⊢ ‖iteratedFDeriv ℝ i rexp (-a * ‖x‖ ^ 2)‖ ≤ rexp (-a * ‖x‖ ^ 2)
        rw [norm_iteratedFDeriv_eq_norm_iteratedDeriv, iteratedDeriv_eq_iterate, iter_deriv_exp]; /-> ⊢ ‖rexp (-a * ‖x‖ ^ 2)‖ ≤ rexp (-a * ‖x‖ ^ 2) -/ simp)
      (fun i h hi => (H i hi x).trans (le_trans (by gcongr) (le_self_pow₀
        (one_le_mul_of_one_le_of_one_le (one_le_exp hC) (one_le_pow₀ (one_le_exp (norm_nonneg _)))) (by omega))))
    --> this : ‖iteratedFDeriv ℝ n (rexp ∘ fun x => -a * ‖x‖ ^ 2) x‖ ≤ ↑n.factorial * rexp (-a * ‖x‖ ^ 2) * (rexp C * rexp ‖x‖ ^ l) ^ n
    refine (mul_le_mul (pow_le_pow_left₀ (norm_nonneg x) (by linarith : ‖x‖ ≤ exp ‖x‖) k) this (norm_nonneg _) (by positivity)).trans ?_
    --> ⊢ rexp ‖x‖ ^ k * (↑n.factorial * rexp (-a * ‖x‖ ^ 2) * (rexp C * rexp ‖x‖ ^ l) ^ n) ≤ …
    rw [mul_assoc, mul_left_comm]
    --> ⊢ ↑n.factorial * (rexp ‖x‖ ^ k * (rexp (-a * ‖x‖ ^ 2) * (rexp C * rexp ‖x‖ ^ l) ^ n)) ≤ …
    simp only [← exp_nat_mul, ← exp_add]
    --> ⊢ ↑n.factorial * rexp (↑k * ‖x‖ + (-a * ‖x‖ ^ 2 + ↑n * (C + ↑l * ‖x‖))) ≤ …
    gcongr _ * exp ?_
    --> ⊢ ↑k * ‖x‖ + (-a * ‖x‖ ^ 2 + ↑n * (C + ↑l * ‖x‖)) ≤ (↑k + ↑l * ↑n) ^ 2 / (4 * a) + ↑n * C
    have : (k + l * n : ℝ) * ‖x‖ - a * ‖x‖ ^ 2 ≤ (k + l * n : ℝ) ^ 2 / (4 * a) := by
      rw [le_div_iff₀ (by positivity)]; /-> ⊢ ((↑k + ↑l * ↑n) * ‖x‖ - a * ‖x‖ ^ 2) * (4 * a) ≤ (↑k + ↑l * ↑n) ^ 2 -/ nlinarith [sq_nonneg ((k + l * n : ℝ) - 2 * a * ‖x‖)]
    linarith
abbrev SS := 𝓢(Space, ℝ)
def gaS (a : ℝ) (A : Space) : SS := if h : 0 < a then SchwartzMap.compSubConstCLM ℝ A (gaS0 a h) else 0
lemma gaS_eq {a} (h : 0 < a) (A) : ⇑(gaS a A) = ga a A := by rw [gaS, dif_pos h]; /-> ⊢ ⇑((SchwartzMap.compSubConstCLM ℝ A) (gaS0 a h)) = ga a A -/ rfl
def ee (k : Fin 3) : Space := EuclideanSpace.single k 1
open LineDeriv in
def DD (k : Fin 3) : SS →L[ℝ] SS := lineDerivOpCLM ℝ SS (ee k)
lemma DD_ap (k f x) : DD k f x = fderiv ℝ f x (ee k) := rfl
open scoped BoundedContinuousFunction
abbrev BB := Space →ᵇ ℝ
lemma Imul (w : BB) (f g : SS) : Integrable fun x => w x * (f x * g x) :=
  (g.integrable.bdd_mul f.continuous.aestronglyMeasurable (.of_forall (f.norm_le_seminorm ℝ))).bdd_mul
    w.continuous.aestronglyMeasurable (.of_forall w.norm_coe_le_norm)
lemma Imul1 (f g : SS) : Integrable fun x => f x * g x := by simpa using Imul 1 f g
abbrev BF := SS →ₗ[ℝ] SS →ₗ[ℝ] ℝ
def PV0 (w : BB) : BF := LinearMap.mk₂ ℝ (fun f g => ∫ x, w x * (f x * g x))
  (fun f g h => by simp [add_mul, mul_add, integral_add, Imul])
  (fun c f g => by simp [← integral_const_mul]; congr 1; ext; /-> x✝ : Space  ⊢ w x✝ * (c * f x✝ * g x✝) = c * (w x✝ * (f x✝ * g x✝)) -/ ring)
  (fun f g h => by simp [add_mul, mul_add, integral_add, Imul])
  (fun c f g => by simp [← integral_const_mul]; congr 1; ext; /-> x✝ : Space  ⊢ w x✝ * (f x✝ * (c * g x✝)) = c * (w x✝ * (f x✝ * g x✝)) -/ ring)
def PV : BB →ₗ[ℝ] BF where
  toFun := PV0
  map_add' v w := by ext f g; /-> f g : SS  ⊢ ((PV0 (v + w)) f) g = ((PV0 v + PV0 w) f) g -/ simp [PV0, add_mul, integral_add, Imul]
  map_smul' v w := by ext f g; /-> f g : SS  ⊢ ((PV0 (v • w)) f) g = (((RingHom.id ℝ) v • PV0 w) f) g -/ simp [PV0, mul_assoc, integral_const_mul]
lemma PV_ap (w f g) : PV w f g = ∫ x, w x * (f x * g x) := rfl
lemma PV_symm (w f g) : PV w f g = PV w g f := by simp only [PV_ap, mul_comm]
lemma PV_mono {v w : BB} (h : ∀ x, v x ≤ w x) (f) : PV v f f ≤ PV w f f :=
  integral_mono (Imul ..) (Imul ..) fun x => mul_le_mul_of_nonneg_right (h x) (mul_self_nonneg _)
lemma PV_pos {w : BB} (h : ∀ x, 0 ≤ w x) (f) : 0 ≤ PV w f f := by simpa using PV_mono (v := 0) h f
def OV : BF := PV 1
lemma OV_ap (f g) : OV f g = ∫ x, f x * g x := by simp [OV, PV_ap]
lemma OV_symm (f g) : OV f g = OV g f := PV_symm ..
def KI : BF := ∑ k, OV.compl₁₂ (DD k).toLinearMap (DD k).toLinearMap
lemma KI_ap (f g) : KI f g = ∑ k, OV (DD k f) (DD k g) := by simp [KI]
lemma KI_symm (f g) : KI f g = KI g f := by simp only [KI_ap, OV_symm]
def gaB (a : ℝ) (A : Space) : BB := .ofNormedAddCommGroup (ga |a| A) (ga_cont ..) 1 (ga_norm (abs_nonneg _) A)
lemma gaB_ap {a} (h : 0 ≤ a) (A x) : gaB a A x = ga a A x := by simp [gaB, abs_of_nonneg h]
lemma OV_ga {a b} (ha : 0 < a) (hb : 0 < b) (A B) : OV (gaS a A) (gaS b B) = ov a b A B := by
  rw [OV_ap, gaS_eq ha, gaS_eq hb, ga_int2 (by positivity)]
lemma PV_ga {a b t} (ha : 0 < a) (hb : 0 < b) (ht : 0 ≤ t) (A B C) :
    PV (gaB t C) (gaS a A) (gaS b B) = ga (a * b / (a + b)) B A * ov (a + b) t (mid a b A B) C := by
  rw [PV_ap, ← ga_int2 (by positivity), ← integral_const_mul]
  --> ⊢ ∫ (x : Space), (gaB t C) x * ((gaS a A) x * (gaS b B) x) = ∫ (a_1 : Space), ga (a * b / (a + b)) B A * (ga (a + b) (mid a b A B) a_1 * ga t C a_1)
  congr 1; ext x; rw [gaS_eq ha, gaS_eq hb, gaB_ap ht, ga_mul (add_pos ha hb)]; /-> x : Space  ⊢ ga t C x * (ga (a * b / (a + b)) B A * ga (a + b) (mid a b A B) x) = ga (a * b / (a + b)) B A * (ga (a + b) (mid a b A B) x * ga t C x) -/ ring
lemma DD_ga {a} (h : 0 < a) (A k x) : DD k (gaS a A) x = -2 * a * (x k - A k) * ga a A x := by
  have : HasFDerivAt (ga a A) _ x := ((((hasFDerivAt_id x).sub_const A).norm_sq).const_mul (-a)).exp
  --> this : HasFDerivAt (ga a A) (rexp (-a * ‖id x - A‖ ^ 2) • -a • 2 • (innerSL ℝ) (id x - A) ∘SL ContinuousLinearMap.id ℝ Space) x
  rw [DD_ap, gaS_eq h, this.fderiv]; simp [ee, ga, EuclideanSpace.inner_single_right]; /-> ⊢ rexp (-(a * ‖x - A‖ ^ 2)) * (a * (2 * (x.ofLp k - A.ofLp k))) = 2 * a * (x.ofLp k - A.ofLp k) * rexp (-(a * ‖x - A‖ ^ 2)) -/ ring
lemma ibp (k f g) : OV f (DD k g) = -OV (DD k f) g := by
  simp only [OV_ap]
  --> ⊢ ∫ (x : Space), f x * ((DD k) g) x = -∫ (x : Space), ((DD k) f) x * g x
  exact integral_mul_fderiv_eq_neg_fderiv_mul_of_integrable (Imul1 (DD k f) g) (Imul1 f (DD k g)) (Imul1 f g)
    (fun _ _ => f.differentiableAt) (fun _ _ => g.differentiableAt)
lemma DD2_ga {a} (h : 0 < a) (A k x) : DD k (DD k (gaS a A)) x = (4 * a ^ 2 * (x k - A k) ^ 2 - 2 * a) * ga a A x := by
  have e : ⇑(DD k (gaS a A)) = fun x => -2 * a * (x k - A k) * gaS a A x := by ext x; /-> ⊢ ((DD k) (gaS a A)) x = -2 * a * (x.ofLp k - A.ofLp k) * (gaS a A) x -/ rw [DD_ga h, gaS_eq h]
  have : HasFDerivAt (fun x : Space => -2 * a * (x k - A k) * gaS a A x) _ x :=
    ((((EuclideanSpace.proj k : Space →L[ℝ] ℝ).hasFDerivAt).sub_const (A k)).const_mul (-2 * a)).mul (gaS a A).differentiableAt.hasFDerivAt
  --> this : HasFDerivAt (fun x => -2 * a * (x.ofLp k - A.ofLp k) * (gaS a A) x) ((-2 * a * ((EuclideanSpace.proj k) x - A.ofLp k)) • fderiv ℝ (⇑(gaS a A)) x + (gaS a A) x • (-2 * a) • EuclideanSpace.proj k) x
  rw [DD_ap, e, this.fderiv]; simp [← DD_ap, DD_ga h]; simp [ee, gaS_eq h]; /-> ⊢ 2 * a * (x.ofLp k - A.ofLp k) * (2 * a * (x.ofLp k - A.ofLp k) * ga a A x) + -(ga a A x * (2 * a)) = … -/ ring
lemma KI_ga {a b} (ha : 0 < a) (hb : 0 < b) (A B) : KI (gaS a A) (gaS b B) =
    a * b / (a + b) * (6 - 4 * (a * b / (a + b)) * ‖A - B‖ ^ 2) * ov a b A B := by
  have this (k) : OV (DD k (gaS a A)) (DD k (gaS b B)) = a * b / (a + b) * (2 - 4 * (a * b / (a + b)) * (A k - B k) ^ 2) * ov a b A B := by
    have : b ^ 2 * OV (DD k (DD k (gaS a A))) (gaS b B) + a ^ 2 * OV (gaS a A) (DD k (DD k (gaS b B))) =
        2 * a * b * OV (DD k (gaS a A)) (DD k (gaS b B)) + (4 * a ^ 2 * b ^ 2 * (A k - B k) ^ 2 - 2 * a * b * (a + b)) * OV (gaS a A) (gaS b B) := by
      simp only [OV_ap, ← integral_const_mul]
      --> ⊢ (∫ (a_1 : Space), b ^ 2 * (((DD k) ((DD k) (gaS a A))) a_1 * (gaS b B) a_1)) + ∫ (a_1 : Space), a ^ 2 * ((gaS a A) a_1 * ((DD k) ((DD k) (gaS b B))) a_1) = (∫ (a_1 : Space), 2 * a * b * (((DD k) (gaS a A)) a_1 * ((DD k) (gaS b B)) a_1)) + ∫ (a_1 : Space), … * ((gaS a A) a_1 * (gaS b B) a_1)
      rw [← integral_add ((Imul1 ..).const_mul _) ((Imul1 ..).const_mul _), ← integral_add ((Imul1 ..).const_mul _) ((Imul1 ..).const_mul _)]
      --> ⊢ ∫ (a_1 : Space), … + … = ∫ (a_1 : Space), … + …
      congr 1; ext x; rw [DD2_ga ha, DD2_ga hb, DD_ga ha, DD_ga hb, gaS_eq ha, gaS_eq hb]; /-> x : Space  ⊢ b ^ 2 * ((4 * a ^ 2 * (x.ofLp k - A.ofLp k) ^ 2 - 2 * a) * ga a A x * ga b B x) + a ^ 2 * (ga a A x * ((4 * b ^ 2 * (x.ofLp k - B.ofLp k) ^ 2 - 2 * b) * ga b B x)) = 2 * a * b * (-2 * a * (x.ofLp k - A.ofLp k) * ga a A x * (-2 * b * (x.ofLp k - B.ofLp k) * ga b B x)) + … * (ga a A x * ga b B x) -/ ring
    rw [ibp k (gaS a A), OV_ga ha hb] at this
    --> this : … + a ^ 2 * -… = 2 * a * b * (OV ((DD k) (gaS a A))) ((DD k) (gaS b B)) + … * ov a b A B
    have h2 := ibp k (DD k (gaS a A)) (gaS b B)
    --> h2 : (OV ((DD k) (gaS a A))) ((DD k) (gaS b B)) = -(OV ((DD k) ((DD k) (gaS a A)))) (gaS b B)
    field_simp; /-> ⊢ … * (a + b) ^ 2 = a * b * ((a + b) * 2 - a * b * 4 * (A.ofLp k - B.ofLp k) ^ 2) * ov a b A B -/ linear_combination -this + b ^ 2 * h2
  simp only [KI_ap, this, Fin.sum_univ_three, nsq, PiLp.sub_apply]; /-> ⊢ a * b / (a + b) * (2 - 4 * (a * b / (a + b)) * (A.ofLp 0 - B.ofLp 0) ^ 2) * ov a b A B + a * b / (a + b) * (2 - 4 * (a * b / (a + b)) * (A.ofLp 1 - B.ofLp 1) ^ 2) * ov a b A B + a * b / (a + b) * (2 - 4 * (a * b / (a + b)) * (A.ofLp 2 - B.ofLp 2) ^ 2) * ov a b A B = a * b / (a + b) * (6 - 4 * (a * b / (a + b)) * ((A.ofLp 0 - B.ofLp 0) ^ 2 + (A.ofLp 1 - B.ofLp 1) ^ 2 + (A.ofLp 2 - B.ofLp 2) ^ 2)) * ov a b A B -/ ring

/-- Regularised Hardy inequality. -/
lemma hardy (f : SS) (hf : HasCompactSupport f) (A : Space) {d : ℝ} (hd : 0 < d) :
    ∫ x, f x ^ 2 / (‖x - A‖ ^ 2 + d) ≤ 4 * KI f f := by
  have p (x : Space) : 0 < ‖x - A‖ ^ 2 + d := by positivity
  have cd : ContDiff ℝ (⊤ : ℕ∞) fun x : Space => (‖x - A‖ ^ 2 + d)⁻¹ :=
    (((contDiff_id.sub contDiff_const).norm_sq ℝ).add contDiff_const).inv fun x => (p x).ne'
  let g (k : Fin 3) : SS := HasCompactSupport.toSchwartzMap (f := fun x => (x k - A k) * (‖x - A‖ ^ 2 + d)⁻¹ * f x) hf.mul_left
    ((ContDiff.mul (by fun_prop) cd).mul (f.smooth _))
  have g1 (k x) : g k x = (x k - A k) * (‖x - A‖ ^ 2 + d)⁻¹ * f x := rfl
  have g2 (k x) : DD k (g k) x = (x k - A k) * (‖x - A‖ ^ 2 + d)⁻¹ * DD k f x + f x * ((‖x - A‖ ^ 2 + d)⁻¹ - 2 * (x k - A k) ^ 2 * (‖x - A‖ ^ 2 + d)⁻¹ ^ 2) := by
    have h1 := (hasDerivAt_inv (p x).ne').comp_hasFDerivAt x ((((hasFDerivAt_id x).sub_const A).norm_sq).add_const d)
    --> h1 : HasFDerivAt ((fun y => y⁻¹) ∘ fun x => ‖id x - A‖ ^ 2 + d) (-((‖x - A‖ ^ 2 + d) ^ 2)⁻¹ • 2 • (innerSL ℝ) (id x - A) ∘SL ContinuousLinearMap.id ℝ Space) x
    have : HasFDerivAt (g k) _ x := ((((EuclideanSpace.proj k : Space →L[ℝ] ℝ).hasFDerivAt).sub_const (A k)).mul h1).mul f.differentiableAt.hasFDerivAt
    --> this : HasFDerivAt (⇑(g k)) (((fun x => (EuclideanSpace.proj k) x - A.ofLp k) * (fun y => y⁻¹) ∘ fun x => ‖id x - A‖ ^ 2 + d) x • fderiv ℝ (⇑f) x + f x • (((EuclideanSpace.proj k) x - A.ofLp k) • -((‖x - A‖ ^ 2 + d) ^ 2)⁻¹ • 2 • (innerSL ℝ) (id x - A) ∘SL ContinuousLinearMap.id ℝ Space + ((fun y => y⁻¹) ∘ fun x => ‖id x - A‖ ^ 2 + d) x • EuclideanSpace.proj k)) x
    rw [DD_ap, DD_ap, this.fderiv]; simp [ee, EuclideanSpace.inner_single_right, -mul_eq_mul_left_iff]; /-> ⊢ -(f x * ((x.ofLp k - A.ofLp k) * (((‖x - A‖ ^ 2 + d) ^ 2)⁻¹ * (2 * (x.ofLp k - A.ofLp k))))) + f x * (‖x - A‖ ^ 2 + d)⁻¹ = f x * ((‖x - A‖ ^ 2 + d)⁻¹ - 2 * (x.ofLp k - A.ofLp k) ^ 2 * ((‖x - A‖ ^ 2 + d) ^ 2)⁻¹) -/ ring
  have I (k) := ((Imul1 (DD k f) (DD k f)).const_mul 4).fun_add (((Imul1 f (DD k (g k))).fun_add (Imul1 (DD k f) (g k))).const_mul 2)
  --> I : ∀ (k : Fin 3), Integrable (fun i => 4 * (((DD k) f) i * ((DD k) f) i) + 2 * (f i * ((DD k) (g k)) i + ((DD k) f) i * (g k) i)) volume
  refine (integral_mono_of_nonneg (.of_forall fun x => by positivity) (integrable_finsetSum univ fun k _ => I k) (.of_forall fun x => ?_)).trans (le_of_eq ?_)
  --> x : Space
  --> ⊢ f x ^ 2 / (‖x - A‖ ^ 2 + d) ≤ (fun a => ∑ i, (4 * (((DD i) f) a * ((DD i) f) a) + 2 * (f a * ((DD i) (g i)) a + ((DD i) f) a * (g i) a))) x
  · simp only [g1, g2, Fin.sum_univ_three, div_eq_mul_inv]
    have e := inv_mul_cancel₀ (p x).ne'
    --> e : (‖x - A‖ ^ 2 + d)⁻¹ * (‖x - A‖ ^ 2 + d) = 1  ⊢ (long)
    generalize (‖x - A‖ ^ 2 + d)⁻¹ = u at *
    --> u : ℝ;  e : u * (‖x - A‖ ^ 2 + d) = 1  ⊢ (long)
    simp only [nsq, PiLp.sub_apply] at e
    --> e : u * ((x.ofLp 0 - A.ofLp 0) ^ 2 + (x.ofLp 1 - A.ofLp 1) ^ 2 + (x.ofLp 2 - A.ofLp 2) ^ 2 + d) = 1
    --> ⊢ (long)
    have s (k) := sq_nonneg (2 * DD k f x + (x k - A k) * u * f x)
    --> s : ∀ (k : Fin 3), 0 ≤ (2 * ((DD k) f) x + (x.ofLp k - A.ofLp k) * u * f x) ^ 2  ⊢ (long)
    have : 0 ≤ d * (u * f x) ^ 2 := by positivity
    linear_combination s 0 + s 1 + s 2 + 5 * this + 5 * u * f x ^ 2 * e
  --> ⊢ ∫ (a : Space), ∑ i, (4 * (((DD i) f) a * ((DD i) f) a) + 2 * (f a * ((DD i) (g i)) a + ((DD i) f) a * (g i) a)) = 4 * (KI f) f
  · rw [integral_finsetSum _ fun k _ => I k, KI_ap, mul_sum]
    --> ⊢ ∑ i, ∫ (a : Space), 4 * (((DD i) f) a * ((DD i) f) a) + … = ∑ i, 4 * (OV ((DD i) f)) ((DD i) f)
    refine sum_congr rfl fun k _ => ?_
    --> k : Fin 3;  x✝ : k ∈ univ
    --> ⊢ ∫ (a : Space), 4 * (((DD k) f) a * ((DD k) f) a) + 2 * (f a * ((DD k) (g k)) a + ((DD k) f) a * (g k) a) = 4 * (OV ((DD k) f)) ((DD k) f)
    rw [integral_add ((Imul1 ..).const_mul _) (((Imul1 ..).fun_add (Imul1 ..)).const_mul _), integral_const_mul, integral_const_mul, integral_add (Imul1 ..) (Imul1 ..)]
    --> ⊢ (4 * ∫ (a : Space), ((DD k) f) a * ((DD k) f) a) + 2 * ((∫ (a : Space), f a * ((DD k) (g k)) a) + ∫ (a : Space), ((DD k) f) a * (g k) a) = 4 * (OV ((DD k) f)) ((DD k) f)
    simp only [← OV_ap, ibp k f (g k)]; /-> ⊢ 4 * (OV ((DD k) f)) ((DD k) f) + 2 * (-(OV ((DD k) f)) (g k) + (OV ((DD k) f)) (g k)) = 4 * (OV ((DD k) f)) ((DD k) f) -/ ring
end PartG

section PartFo
section
open FourierTransform LineDeriv
def cx : SS →L[ℝ] 𝓢(Space, ℂ) := SchwartzMap.postcompCLM Complex.ofRealCLM
lemma cx_ap (f x) : cx f x = f x := rfl
def FT (f : SS) : 𝓢(Space, ℂ) := 𝓕 (cx f)
def FL (l : ℂ →L[ℝ] ℝ) : SS →L[ℝ] SS := SchwartzMap.postcompCLM l ∘L SchwartzMap.fourierTransformCLM ℝ ∘L cx
def FV (w : BB) : BF := (PV w).compl₁₂ (FL Complex.reCLM).toLinearMap (FL Complex.reCLM).toLinearMap + (PV w).compl₁₂ (FL Complex.imCLM).toLinearMap (FL Complex.imCLM).toLinearMap
def dotF (f g : SS) (x : Space) := (FT f x).re * (FT g x).re + (FT f x).im * (FT g x).im
lemma dotI (w : BB) (f g) : Integrable fun x => w x * dotF f g x := by
  simp only [dotF, mul_add]
  --> ⊢ Integrable (fun x => w x * (((FT f) x).re * ((FT g) x).re) + w x * (((FT f) x).im * ((FT g) x).im)) volume
  exact (Imul w (FL Complex.reCLM f) (FL Complex.reCLM g)).add (Imul w (FL Complex.imCLM f) (FL Complex.imCLM g))
lemma dotI1 (f g) : Integrable fun x => dotF f g x := by simpa using dotI 1 f g
lemma FV_ap (w f g) : FV w f g = ∫ x, w x * dotF f g x := by
  simp only [dotF, mul_add]
  --> ⊢ ((FV w) f) g = ∫ (x : Space), w x * (((FT f) x).re * ((FT g) x).re) + w x * (((FT f) x).im * ((FT g) x).im)
  exact (integral_add (Imul w (FL Complex.reCLM f) (FL Complex.reCLM g)) (Imul w (FL Complex.imCLM f) (FL Complex.imCLM g))).symm
lemma FV_symm (w f g) : FV w f g = FV w g f := by simp only [FV_ap, dotF, mul_comm]
lemma planch (f g) : OV f g = ∫ x, dotF f g x := by
  have h (f) : OV f f = FV 1 f f := by
    have := SchwartzMap.integral_norm_sq_fourier (cx f)
    --> this : ∫ (ξ : Space), ‖(𝓕 (cx f)) ξ‖ ^ 2 = ∫ (x : Space), ‖(cx f) x‖ ^ 2
    simp only [Complex.sq_norm, Complex.normSq_apply] at this
    --> this : ∫ (ξ : Space), ((𝓕 (cx f)) ξ).re * ((𝓕 (cx f)) ξ).re + ((𝓕 (cx f)) ξ).im * ((𝓕 (cx f)) ξ).im = ∫ (x : Space), ((cx f) x).re * ((cx f) x).re + ((cx f) x).im * ((cx f) x).im
    simpa [FV_ap, OV_ap, dotF, cx_ap, FT] using this.symm
  have := h (f + g)
  --> this : (OV (f + g)) (f + g) = ((FV 1) (f + g)) (f + g)
  simp only [map_add, LinearMap.add_apply, h, OV_symm g f, FV_symm 1 g f] at this
  --> this : ((FV 1) f) f + (OV f) g + ((OV f) g + ((FV 1) g) g) = ((FV 1) f) f + ((FV 1) f) g + (((FV 1) f) g + ((FV 1) g) g)
  simpa [FV_ap] using (by linarith : OV f g = FV 1 f g)
lemma FT_DD (k f x) : FT (DD k f) x = 2 * π * Complex.I * (x k * FT f x) := …  -- left out, as it's much like another proof
lemma green (w : BB) (α κ : ℝ) (hα : 0 ≤ α) (hκ : 0 < κ) (h : ∀ x, 1 ≤ (α * (4 * π ^ 2 * ‖x‖ ^ 2) + κ) * w x) (f g : SS) :
    2 * OV f g ≤ α * KI g g + κ * OV g g + FV w f f := by
  have I := (integrable_finsetSum univ fun k _ => dotI1 (DD k g) (DD k g)).const_mul α
  --> I : Integrable (fun x => α * ∑ i, dotF ((DD i) g) ((DD i) g) x) volume
  have J := (dotI1 g g).const_mul κ
  --> J : Integrable (fun x => κ * dotF g g x) volume
  simp only [KI_ap, planch, FV_ap]
  --> ⊢ 2 * ∫ (x : Space), dotF f g x ≤ ((α * ∑ x, ∫ (x_1 : Space), dotF ((DD x) g) ((DD x) g) x_1) + κ * ∫ (x : Space), dotF g g x) + ∫ (x : Space), w x * dotF f f x
  rw [← integral_finsetSum _ fun _ _ => dotI1 ..]
  --> ⊢ 2 * ∫ (x : Space), dotF f g x ≤ ((α * ∫ (a : Space), ∑ i, dotF ((DD i) g) ((DD i) g) a) + κ * ∫ (x : Space), dotF g g x) + ∫ (x : Space), w x * dotF f f x
  simp only [← integral_const_mul]
  --> ⊢ ∫ (a : Space), 2 * dotF f g a ≤ ((∫ (a : Space), α * ∑ i, dotF ((DD i) g) ((DD i) g) a) + ∫ (a : Space), κ * dotF g g a) + ∫ (x : Space), w x * dotF f f x
  rw [← integral_add I J, ← integral_add (I.fun_add J) (dotI ..)]
  --> ⊢ ∫ (a : Space), 2 * dotF f g a ≤ ∫ (a : Space), … + κ * dotF g g a + w a * dotF f f a
  refine integral_mono ((dotI1 ..).const_mul _) ((I.add J).add (dotI ..)) fun x => ?_
  --> x : Space
  --> ⊢ 2 * dotF f g x ≤ α * ∑ i, dotF ((DD i) g) ((DD i) g) x + κ * dotF g g x + w x * dotF f f x
  have s (u v : ℝ) : 2 * u * v ≤ (α * (4 * π ^ 2 * ‖x‖ ^ 2) + κ) * v ^ 2 + w x * u ^ 2 := by
    have p : 0 < α * (4 * π ^ 2 * ‖x‖ ^ 2) + κ := by positivity
    have := h x
    --> this : 1 ≤ (α * (4 * π ^ 2 * ‖x‖ ^ 2) + κ) * w x
    generalize α * (4 * π ^ 2 * ‖x‖ ^ 2) + κ = a at *
    --> a : ℝ;  p : 0 < a;  this : 1 ≤ a * w x  ⊢ 2 * u * v ≤ a * v ^ 2 + w x * u ^ 2
    apply le_of_mul_le_mul_left _ p
    --> ⊢ a * (2 * u * v) ≤ a * (a * v ^ 2 + w x * u ^ 2)
    nlinarith [sq_nonneg (a * v - u), mul_le_mul_of_nonneg_right this (sq_nonneg u)]
  simp [dotF, FT_DD, Fin.sum_univ_three]
  rw [nsq] at s
  --> s : ∀ (u v : ℝ), 2 * u * v ≤ (α * (4 * π ^ 2 * (x.ofLp 0 ^ 2 + x.ofLp 1 ^ 2 + x.ofLp 2 ^ 2)) + κ) * v ^ 2 + w x * u ^ 2
  --> ⊢ (long)
  linear_combination s (FT f x).re (FT g x).re + s (FT f x).im (FT g x).im
lemma gcos {b : ℝ} (h : 0 < b) (w : Space) : ∫ x : Space, Complex.exp (-b * ‖x‖ ^ 2 + (-2 * π * Complex.I) * inner ℝ w x) =
    ((p32 (π / b) * exp (-(π ^ 2 / b) * ‖w‖ ^ 2) : ℝ) : ℂ) := by
  rw [GaussianFourier.integral_cexp_neg_mul_sq_norm_add (by simpa), ← p32_rpow (by positivity), Complex.ofReal_mul, Complex.ofReal_cpow (by positivity)]
  push_cast; congr 2
  · simp
  · simp only [mul_pow, Complex.I_sq]; ring
lemma FT_ga {a} (h : 0 < a) (A x) : FT (gaS a A) x = Complex.exp ((-2 * π * inner ℝ A x : ℝ) * Complex.I) * ((p32 (π / a) * exp (-(π ^ 2 / a) * ‖x‖ ^ 2) : ℝ) : ℂ) := by
  rw [← gcos h, ← integral_const_mul, FT, SchwartzMap.fourier_coe, Real.fourier_eq', ← integral_add_right_eq_self _ A]
  --> ⊢ ∫ (x_1 : Space), Complex.exp (↑(-2 * π * inner ℝ (x_1 + A) x) * Complex.I) • (cx (gaS a A)) (x_1 + A) ∂volume = ∫ (a_1 : Space), … * Complex.exp (-↑a * ↑‖a_1‖ ^ 2 + -2 * ↑π * Complex.I * ↑(inner ℝ x a_1))
  congr 1; ext y
  --> y : Space
  --> ⊢ Complex.exp (↑(-2 * π * inner ℝ (y + A) x) * Complex.I) • (cx (gaS a A)) (y + A) = … * Complex.exp (-↑a * ↑‖y‖ ^ 2 + -2 * ↑π * Complex.I * ↑(inner ℝ x y))
  simp only [cx_ap, gaS_eq h, ga, add_sub_cancel_right, inner_add_left, smul_eq_mul, real_inner_comm x y]
  --> ⊢ Complex.exp (↑(-2 * π * (inner ℝ x y + inner ℝ A x)) * Complex.I) * ↑(rexp (-a * ‖y‖ ^ 2)) = …
  push_cast; simp only [← Complex.exp_add]; congr 1; /-> ⊢ -2 * ↑π * (↑(inner ℝ x y) + ↑(inner ℝ A x)) * Complex.I + -↑a * ↑‖y‖ ^ 2 = -2 * ↑π * ↑(inner ℝ A x) * Complex.I + … -/ ring
lemma FV_ga {a b t} (ha : 0 < a) (hb : 0 < b) (ht : 0 ≤ t) (A B) : FV (gaB (4 * π ^ 2 * t) 0) (gaS a A) (gaS b B) =
    p32 (π / (a + b + 4 * (a * b) * t)) * ga (a * b / (a + b + 4 * (a * b) * t)) B A := by
  have p : 0 < π ^ 2 / a + π ^ 2 / b + 4 * π ^ 2 * t := by positivity
  have H := congrArg Complex.re (gcos p (A - B))
  --> H : (∫ (x : Space), Complex.exp (-↑(π ^ 2 / a + π ^ 2 / b + 4 * π ^ 2 * t) * ↑‖x‖ ^ 2 + -2 * ↑π * Complex.I * ↑(inner ℝ (A - B) x))).re = (↑(p32 (π / (π ^ 2 / a + π ^ 2 / b + 4 * π ^ 2 * t)) * rexp (-(π ^ 2 / (π ^ 2 / a + π ^ 2 / b + 4 * π ^ 2 * t)) * ‖A - B‖ ^ 2))).re
  rw [← RCLike.re_to_complex, ← integral_re (GaussianFourier.integrable_cexp_neg_mul_sq_norm_add (by rwa [Complex.ofReal_re]) _ _), Complex.ofReal_re] at H
  --> H : ∫ (x : Space), RCLike.re (Complex.exp …) = … * …
  have H := congrArg (p32 (π / a) * p32 (π / b) * ·) H
  --> H : p32 (π / a) * p32 (π / b) * … = p32 (π / a) * p32 (π / b) * (… * …)
  simp only [← integral_const_mul] at H
  --> H : ∫ (a_1 : Space), p32 (π / a) * p32 (π / b) * RCLike.re (Complex.exp (… * ↑‖a_1‖ ^ 2 + -2 * ↑π * Complex.I * ↑(inner ℝ (A - B) a_1))) = …
  rw [FV_ap]; convert H using 1
  --> ⊢ ∫ (x : Space), (gaB (4 * π ^ 2 * t) 0) x * dotF (gaS a A) (gaS b B) x = ∫ (a_1 : Space), p32 (π / a) * p32 (π / b) * RCLike.re (Complex.exp (-↑(π ^ 2 / a + π ^ 2 / b + 4 * π ^ 2 * t) * ↑‖a_1‖ ^ 2 + -2 * ↑π * Complex.I * ↑(inner ℝ (A - B) a_1)))
  · congr 1; ext x
    --> x : Space
    --> ⊢ … = p32 (π / a) * p32 (π / b) * RCLike.re (Complex.exp (… * ↑‖x‖ ^ 2 + -2 * ↑π * Complex.I * ↑(inner ℝ (A - B) x)))
    simp only [dotF, FT_ga ha, FT_ga hb, Complex.re_mul_ofReal, Complex.im_mul_ofReal, Complex.exp_ofReal_mul_I_re, Complex.exp_ofReal_mul_I_im]
    --> ⊢ (gaB (4 * π ^ 2 * t) 0) x * (cos (-2 * π * inner ℝ A x) * (p32 (π / a) * rexp (-(π ^ 2 / a) * ‖x‖ ^ 2)) * (cos (-2 * π * inner ℝ B x) * (p32 (π / b) * rexp (-(π ^ 2 / b) * ‖x‖ ^ 2))) + sin (-2 * π * inner ℝ A x) * (p32 (π / a) * rexp (-(π ^ 2 / a) * ‖x‖ ^ 2)) * (sin (-2 * π * inner ℝ B x) * (p32 (π / b) * rexp (-(π ^ 2 / b) * ‖x‖ ^ 2)))) = …
    rw [gaB_ap (by positivity), ga]
    --> ⊢ rexp (-(4 * π ^ 2 * t) * ‖x - 0‖ ^ 2) * … = …
    have this (u v : ℝ) : RCLike.re (Complex.exp (-u * ‖x‖ ^ 2 + (-2 * π * Complex.I) * v)) = exp (-u * ‖x‖ ^ 2) * cos (-2 * π * v) := by
      simp [Complex.exp_re, sq]
    rw [this]; simp only [inner_sub_left, mul_sub, cos_sub, neg_add, add_mul, exp_add, sub_zero]; /-> ⊢ rexp (-(4 * π ^ 2 * t) * ‖x‖ ^ 2) * … = p32 (π / a) * p32 (π / b) * (rexp (-(π ^ 2 / a) * ‖x‖ ^ 2) * rexp (-(π ^ 2 / b) * ‖x‖ ^ 2) * rexp (-(4 * π ^ 2 * t) * ‖x‖ ^ 2) * (cos (-2 * π * inner ℝ A x) * cos (-2 * π * inner ℝ B x) + sin (-2 * π * inner ℝ A x) * sin (-2 * π * inner ℝ B x))) -/ ring
  --> ⊢ … = p32 (π / a) * p32 (π / b) * (p32 (π / (π ^ 2 / a + π ^ 2 / b + 4 * π ^ 2 * t)) * rexp (-(π ^ 2 / (π ^ 2 / a + π ^ 2 / b + 4 * π ^ 2 * t)) * ‖A - B‖ ^ 2))
  · rw [← mul_assoc (_ * p32 _), p32_mul (by positivity), p32_mul (by positivity), ga]
    --> ⊢ p32 (π / (a + b + 4 * (a * b) * t)) * rexp (-(a * b / (a + b + 4 * (a * b) * t)) * ‖A - B‖ ^ 2) = p32 (π / a * (π / b) * …) * …
    congr 2
    --> ⊢ π / (a + b + 4 * (a * b) * t) = π / a * (π / b) * (π / (π ^ 2 / a + π ^ 2 / b + 4 * π ^ 2 * t))
    · field_simp; /-> ⊢ b + a + a * b * 4 * t = a + b + a * b * 4 * t -/ ring
    --> ⊢ … * ‖A - B‖ ^ 2 = … * ‖A - B‖ ^ 2
    · congr 2; field_simp; ring
end

section Poinc
def BC {X} [TopologicalSpace X] (f : X → ℝ) := Continuous f ∧ ∃ C, ∀ x, ‖f x‖ ≤ C
variable {X Y : Type} [MetricSpace X] [MetricSpace Y] {f g : X → ℝ}
lemma BC.c (c : ℝ) : BC fun _ : X => c := ⟨continuous_const, _, fun _ => le_rfl⟩
lemma BC.add : BC f → BC g → BC fun x => f x + g x := fun ⟨a, _, b⟩ ⟨c, _, d⟩ => ⟨a.add c, _, fun x => norm_add_le_of_le (b x) (d x)⟩
lemma BC.sub : BC f → BC g → BC fun x => f x - g x := fun ⟨a, _, b⟩ ⟨c, _, d⟩ => ⟨a.sub c, _, fun x => norm_sub_le_of_le (b x) (d x)⟩
lemma BC.mul : BC f → BC g → BC fun x => f x * g x := fun ⟨a, _, b⟩ ⟨c, _, d⟩ => ⟨a.mul c, _, fun x => norm_mul_le_of_le (b x) (d x)⟩
lemma BC.sq (h : BC f) : BC fun x => f x ^ 2 := by simpa only [pow_two] using h.mul h
lemma BC.comp (h : BC f) (u : Y → X) (hu : Continuous u := by fun_prop) : BC fun y => f (u y) := ⟨h.1.comp hu, h.2.imp fun _ h _ => h _⟩
lemma BC.S (f : SS) : BC f := ⟨f.continuous, _, f.norm_le_seminorm ℝ⟩
variable [MeasurableSpace X] [BorelSpace X] [MeasurableSpace Y] [BorelSpace Y] [SecondCountableTopology X] [SecondCountableTopology Y]
  {μ : Measure X} {ν : Measure Y} [IsProbabilityMeasure μ] [IsProbabilityMeasure ν]
lemma BC.I (h : BC f) : Integrable f μ := let ⟨a, C, b⟩ := h; .of_bound a.aestronglyMeasurable C (.of_forall b)
lemma BC.int {f : X × Y → ℝ} (h : BC f) (ν : Measure Y) [IsProbabilityMeasure ν] : BC fun x => ∫ y, f (x, y) ∂ν := by
  obtain ⟨a, C, b⟩ := h
  --> a : Continuous f;  C : ℝ;  b : ∀ (x : X × Y), ‖f x‖ ≤ C
  exact ⟨continuous_of_dominated (bound := fun _ => C) (fun x => Continuous.aestronglyMeasurable (by fun_prop)) (fun x => .of_forall fun _ => b _) (integrable_const _) (.of_forall fun _ => by fun_prop),
    _, fun x => norm_integral_le_of_norm_le_const (.of_forall fun _ => b _)⟩
def VR (μ : Measure X) (f : X → ℝ) := ∫ x, f x ^ 2 ∂μ - (∫ x, f x ∂μ) ^ 2
lemma VR_eq (h : BC f) (c : ℝ) : ∫ x, (f x - c) ^ 2 ∂μ = VR μ f + (∫ x, f x ∂μ - c) ^ 2 := by
  simp only [sub_sq]
  --> ⊢ ∫ (x : X), f x ^ 2 - 2 * f x * c + c ^ 2 ∂μ = VR μ f + ((∫ (x : X), f x ∂μ) ^ 2 - (2 * ∫ (x : X), f x ∂μ) * c + c ^ 2)
  have i := ((BC.c 2).mul h).mul (.c c)
  --> i : BC fun x => 2 * f x * c
  rw [integral_add (h.sq.sub i).I (BC.c _).I, integral_sub h.sq.I i.I, integral_mul_const, integral_const_mul]; simp [VR]; /-> ⊢ ∫ (a : X), f a ^ 2 ∂μ - (2 * ∫ (a : X), f a ∂μ) * c + c ^ 2 = ∫ (a : X), f a ^ 2 ∂μ - (∫ (a : X), f a ∂μ) ^ 2 + ((∫ (a : X), f a ∂μ) ^ 2 - (2 * ∫ (a : X), f a ∂μ) * c + c ^ 2) -/ ring
lemma VR_pos (h : BC f) : 0 ≤ VR μ f := by
  have := VR_eq (μ := μ) h (∫ x, f x ∂μ); simp at this; rw [← this]; /-> this : ∫ (x : X), (f x - ∫ (x : X), f x ∂μ) ^ 2 ∂μ = VR μ f  ⊢ 0 ≤ ∫ (x : X), (f x - ∫ (x : X), f x ∂μ) ^ 2 ∂μ -/ positivity
lemma VR_prod {f D E : X × Y → ℝ} (h : BC f) (hD : BC D) (hE : BC E)
    (h1 : ∀ y, VR μ (fun x => f (x, y)) ≤ ∫ x, D (x, y) ∂μ) (h2 : ∀ x, VR ν (fun y => f (x, y)) ≤ ∫ y, E (x, y) ∂ν) :
    VR (μ.prod ν) f ≤ ∫ z, D z + E z ∂μ.prod ν := by
  have m : BC fun y => ∫ x, f (x, y) ∂μ := (h.comp Prod.swap).int μ
  have r := h.sub (m.comp Prod.snd)
  --> r : BC fun x => f x - ∫ (x_1 : X), f (x_1, x.2) ∂μ
  have a := integral_mono (μ := μ) ((h.sq.int ν).sub (h.int ν).sq).I (hE.int ν).I h2
  --> a : ∫ (x : X), ∫ (y : Y), f (x, y) ^ 2 ∂ν - (∫ (y : Y), f (x, y) ∂ν) ^ 2 ∂μ ≤ ∫ (x : X), ∫ (y : Y), E (x, y) ∂ν ∂μ
  rw [integral_sub (h.sq.int ν).I (h.int ν).sq.I, ← integral_prod _ h.sq.I, ← integral_prod _ hE.I] at a
  --> a : ∫ (z : X × Y), f z ^ 2 ∂μ.prod ν - ∫ (a : X), (∫ (y : Y), f (a, y) ∂ν) ^ 2 ∂μ ≤ ∫ (z : X × Y), E z ∂μ.prod ν
  have b := integral_mono (μ := μ) (r.int ν).sq.I (r.sq.int ν).I fun x => sub_nonneg.1 (VR_pos (r.comp (x, ·)))
  --> b : ∫ (x : X), (∫ (y : Y), f (x, y) - ∫ (x_1 : X), f (x_1, (x, y).2) ∂μ ∂ν) ^ 2 ∂μ ≤ ∫ (x : X), ∫ (y : Y), (f (x, y) - ∫ (x_1 : X), f (x_1, (x, y).2) ∂μ) ^ 2 ∂ν ∂μ
  rw [← integral_prod _ r.sq.I, integral_prod_symm _ r.sq.I] at b
  --> b : … ≤ ∫ (y : Y), ∫ (x : X), … ∂μ ∂ν
  simp only [fun x => integral_sub (μ := ν) (h.comp (x, ·)).I m.I, VR_eq (h.int ν), fun y => VR_eq (μ := μ) (h.comp (·, y)), ← integral_prod _ h.I, ← integral_prod_symm _ h.I] at b
  --> b : (VR μ fun x => ∫ (y : Y), f (x, y) ∂ν) + (∫ (z : X × Y), f z ∂μ.prod ν - ∫ (z : X × Y), f z ∂μ.prod ν) ^ 2 ≤ ∫ (y : Y), (VR μ fun x => f (x, y)) + (∫ (x : X), f (x, y) ∂μ - ∫ (x : X), f (x, y) ∂μ) ^ 2 ∂ν
  simp at b
  --> b : (VR μ fun x => ∫ (y : Y), f (x, y) ∂ν) ≤ ∫ (y : Y), VR μ fun x => f (x, y) ∂ν
  have c := integral_mono_of_nonneg (μ := ν) (.of_forall fun y => VR_pos (h.comp (·, y))) ((hD.comp Prod.swap).int μ).I (.of_forall h1)
  --> c : ∫ (a : Y), VR μ fun y => f (y, a) ∂ν ≤ ∫ (a : Y), ∫ (y : X), D (a, y).swap ∂μ ∂ν
  simp only [Prod.swap, ← integral_prod_symm _ hD.I] at c
  --> c : ∫ (a : Y), VR μ fun y => f (y, a) ∂ν ≤ ∫ (z : X × Y), D z ∂μ.prod ν
  rw [VR, ← integral_prod _ h.I] at b
  --> b : ∫ (x : X), (∫ (y : Y), f (x, y) ∂ν) ^ 2 ∂μ - (∫ (z : X × Y), f z ∂μ.prod ν) ^ 2 ≤ …
  rw [integral_add hD.I hE.I, VR]; /-> ⊢ ∫ (x : X × Y), f x ^ 2 ∂μ.prod ν - (∫ (x : X × Y), f x ∂μ.prod ν) ^ 2 ≤ ∫ (a : X × Y), D a ∂μ.prod ν + ∫ (a : X × Y), E a ∂μ.prod ν -/ linarith
lemma poinc1 {a : ℝ} (ha : 0 < a) {f g : ℝ → ℝ} (hf : BC f) (hg : BC g) (d : ∀ x, HasDerivAt f (g x) x) :
    ∫ x, exp (-a * x ^ 2) * (f x - f 0) ^ 2 ≤ ∫ x, exp (-a * x ^ 2) * ((2 * a)⁻¹ * g x ^ 2) := by
  have I {u : ℝ → ℝ} (h : BC u) : Integrable fun x => exp (-a * x ^ 2) * u x :=
    (integrable_exp_neg_mul_sq ha).mul_bdd h.1.aestronglyMeasurable (.of_forall h.2.choose_spec)
  have s (x) : f x - f 0 = x * dslope f 0 x := by simpa using (sub_smul_dslope f 0 x).symm
  have s0 : dslope f 0 0 = g 0 := by simp [(d 0).deriv]
  have hb : BC (dslope f 0) := by
    obtain ⟨C, hC⟩ := hg.2
    --> C : ℝ;  hC : ∀ (x : ℝ), ‖g x‖ ≤ C
    refine ⟨continuousOn_univ.1 ((continuousOn_dslope Filter.univ_mem).2 ⟨hf.1.continuousOn, (d 0).differentiableAt⟩), C, fun x => ?_⟩
    --> x : ℝ  ⊢ ‖dslope f 0 x‖ ≤ C
    by_cases hx : x = 0
    --> hx : x = 0
    · rw [hx, s0]; /-> ⊢ ‖g 0‖ ≤ C -/ exact hC _
    --> hx : ¬x = 0
    have := convex_univ.norm_image_sub_le_of_norm_hasDerivWithin_le (fun x _ => (d x).hasDerivWithinAt) (fun x _ => hC x) (Set.mem_univ 0) (Set.mem_univ x)
    --> this : ‖f x - f 0‖ ≤ C * ‖x - 0‖
    rw [s, norm_mul, sub_zero] at this; /-> this : ‖x‖ * ‖dslope f 0 x‖ ≤ C * ‖x‖ -/ nlinarith [norm_pos_iff.2 hx]
  generalize dslope f 0 = h at *
  --> h : ℝ → ℝ;  s : ∀ (x : ℝ), f x - f 0 = x * h x;  s0 : h 0 = g 0;  hb : BC h
  have f0 := hf.sub (.c (f 0))
  --> f0 : BC fun x => f x - f 0
  have D (x) : HasDerivAt (fun x => (f x - f 0) * h x) (2 * g x * h x - h x ^ 2) x := by
    by_cases hx : x = 0
    --> hx : x = 0
    · rw [hx, hasDerivAt_iff_tendsto_slope, ← s0, show 2 * h 0 * h 0 - h 0 ^ 2 = h 0 ^ 2 by ring]
      --> ⊢ Filter.Tendsto (slope (fun x => (f x - f 0) * h x) 0) (nhdsWithin 0 {0}ᶜ) (nhds (h 0 ^ 2))
      refine (hb.sq.1.continuousWithinAt).tendsto.congr' (eventually_nhdsWithin_of_forall fun y (hy : y ≠ 0) => ?_)
      --> y : ℝ;  hy : y ≠ 0  ⊢ h y ^ 2 = slope (fun x => (f x - f 0) * h x) 0 y
      simp [slope, s y]; /-> ⊢ h y ^ 2 = y⁻¹ * (y * h y * h y) -/ field_simp
    --> hx : ¬x = 0
    refine ((((d x).sub_const (f 0)).fun_pow 2).fun_div (hasDerivAt_id' x) hx |>.congr_deriv ?_).congr_of_eventuallyEq ((eventually_ne_nhds hx).mono fun y hy => ?_)
    --> ⊢ (↑2 * (f x - f 0) ^ (2 - 1) * g x * x - (f x - f 0) ^ 2 * 1) / x ^ 2 = 2 * g x * h x - h x ^ 2
    · simp [s x]; /-> ⊢ (2 * (x * h x) * g x * x - (x * h x) ^ 2) / x ^ 2 = 2 * g x * h x - h x ^ 2 -/ field_simp
    --> y : ℝ;  hy : y ≠ 0  ⊢ (fun x => (f x - f 0) * h x) y = (fun y => (f y - f 0) ^ 2 / y) y
    · simp [s y]; /-> ⊢ y * h y * h y = (y * h y) ^ 2 / y -/ field_simp
  have J := I (((((BC.c 2).mul hg).mul hb).sub hb.sq).sub ((BC.c (2 * a)).mul f0.sq))
  --> J : Integrable (fun x => rexp (-a * x ^ 2) * (2 * g x * h x - h x ^ 2 - 2 * a * (f x - f 0) ^ 2)) volume
  have Z := integral_eq_zero_of_hasDerivAt_of_integrable (fun x => (((hasDerivAt_pow 2 x).const_mul (-a)).exp.fun_mul (D x)).congr_deriv (by simp [s x]; ring)) J (I (f0.mul hb))
  --> Z : ∫ (x : ℝ), rexp (-a * x ^ 2) * (2 * g x * h x - h x ^ 2 - 2 * a * (f x - f 0) ^ 2) = 0
  refine le_trans (le_of_eq ?_) (integral_mono ((I f0.sq).fun_add (J.const_mul (2 * a)⁻¹)) (I ((BC.c _).mul hg.sq)) fun x => ?_)
  --> ⊢ … = ∫ (x : ℝ), rexp (-a * x ^ 2) * (f x - f 0) ^ 2 + (2 * a)⁻¹ * (rexp (-a * x ^ 2) * (2 * g x * h x - h x ^ 2 - 2 * a * (f x - f 0) ^ 2))
  · rw [integral_add (I f0.sq) (J.const_mul _), integral_const_mul, Z]; /-> ⊢ … = (∫ (a_1 : ℝ), rexp (-a * a_1 ^ 2) * (f a_1 - f 0) ^ 2) + (2 * a)⁻¹ * 0 -/ simp
  --> x : ℝ
  --> ⊢ rexp (-a * x ^ 2) * (f x - f 0) ^ 2 + (2 * a)⁻¹ * (rexp (-a * x ^ 2) * (2 * g x * h x - h x ^ 2 - 2 * a * (f x - f 0) ^ 2)) ≤ …
  · dsimp only; field_simp; /-> ⊢ a * (f x - f 0) ^ 2 * 2 + (h x * (2 * g x - h x) - a * (f x - f 0) ^ 2 * 2) ≤ g x ^ 2 -/ nlinarith [sq_nonneg (g x - h x)]
end Poinc
def gm (a : ℝ) : Measure ℝ := volume.withDensity fun x => ENNReal.ofReal ((√(π / a))⁻¹ * exp (-a * x ^ 2))
lemma gm_int (a) (f : ℝ → ℝ) : ∫ x, f x ∂gm a = (√(π / a))⁻¹ * ∫ x, exp (-a * x ^ 2) * f x := by
  rw [gm, integral_withDensity_eq_integral_toReal_smul (by fun_prop) (.of_forall fun _ => ENNReal.ofReal_lt_top), ← integral_const_mul]
  --> ⊢ ∫ (x : ℝ), (ENNReal.ofReal ((√(π / a))⁻¹ * rexp (-a * x ^ 2))).toReal • f x ∂volume = ∫ (a_1 : ℝ), (√(π / a))⁻¹ * (rexp (-a * a_1 ^ 2) * f a_1)
  congr 1; ext x; /-> x : ℝ  ⊢ (ENNReal.ofReal ((√(π / a))⁻¹ * rexp (-a * x ^ 2))).toReal • f x = (√(π / a))⁻¹ * (rexp (-a * x ^ 2) * f x) -/ rw [ENNReal.toReal_ofReal (by positivity), smul_eq_mul, mul_assoc]
def pt3 : ℝ × ℝ × ℝ ≃ᵐ Space := (((MeasurableEquiv.toLp 2 (Fin 3 → ℝ)).symm.trans (MeasurableEquiv.piFinSuccAbove _ 0)).trans ((MeasurableEquiv.refl ℝ).prodCongr MeasurableEquiv.finTwoArrow)).symm
lemma pt3_mp : MeasurePreserving pt3 := MeasurePreserving.symm _ <|
  ((MeasurePreserving.id volume).prod (volume_preserving_finTwoArrow ℝ)).comp ((volume_preserving_piFinSuccAbove (fun _ : Fin 3 => ℝ) 0).comp (PiLp.volume_preserving_ofLp _))
lemma pt3_ap (z) : pt3 z = z.1 • ee 0 + z.2.1 • ee 1 + z.2.2 • ee 2 := by
  apply pt3.symm.injective
  --> ⊢ pt3.symm (pt3 z) = pt3.symm (z.1 • ee 0 + z.2.1 • ee 1 + z.2.2 • ee 2)
  rw [MeasurableEquiv.symm_apply_apply, show ∀ x, pt3.symm x = (x 0, x 1, x 2) from fun _ => rfl]; /-> ⊢ z = (….ofLp 0, (z.1 • ee 0 + z.2.1 • ee 1 + z.2.2 • ee 2).ofLp 1, (z.1 • ee 0 + z.2.1 • ee 1 + z.2.2 • ee 2).ofLp 2) -/ simp [ee]
lemma poinc {a} (ha : 0 < a) (A) (f : SS) : PV (gaB a A) f f ≤
    (2 * a)⁻¹ * ∑ k, PV (gaB a A) (DD k f) (DD k f) + OV (gaS a A) f ^ 2 / p32 (π / a) := by
  have : IsProbabilityMeasure (gm a) := ⟨by
    --> ⊢ (gm a) Set.univ = 1
    have := gm_int a fun _ => 1
    --> this : ∫ (x : ℝ), 1 ∂gm a = (√(π / a))⁻¹ * ∫ (x : ℝ), rexp (-a * x ^ 2) * 1
    simp only [mul_one, integral_gaussian] at this
    --> this : ∫ (x : ℝ), 1 ∂gm a = (√(π / a))⁻¹ * √(π / a)
    rw [inv_mul_cancel₀ (by positivity)] at this
    --> this : ∫ (x : ℝ), 1 ∂gm a = 1
    simpa [Measure.real, ENNReal.toReal_eq_one_iff] using this⟩
  have bD (k) := (BC.c (2 * a)⁻¹).mul (BC.S (DD k f)).sq
  --> bD : ∀ (k : Fin 3), BC fun x => (2 * a)⁻¹ * ((DD k) f) x ^ 2
  have bf := BC.S f
  --> bf : BC ⇑f
  have P (k) (u : ℝ → Space) (d : ∀ x, HasDerivAt u (ee k) x) : VR (gm a) (fun x => f (u x)) ≤ ∫ x, (2 * a)⁻¹ * DD k f (u x) ^ 2 ∂gm a := by
    have c : Continuous u := continuous_iff_continuousAt.2 fun x => (d x).continuousAt
    refine le_trans (le_add_of_nonneg_right (sq_nonneg _)) ((VR_eq (bf.comp u c) (f (u 0))).ge.trans ?_)
    --> ⊢ ∫ (x : ℝ), (f (u x) - f (u 0)) ^ 2 ∂gm a ≤ ∫ (x : ℝ), (2 * a)⁻¹ * ((DD k) f) (u x) ^ 2 ∂gm a
    rw [gm_int, gm_int]
    --> ⊢ (√(π / a))⁻¹ * ∫ (x : ℝ), rexp (-a * x ^ 2) * (f (u x) - f (u 0)) ^ 2 ≤ (√(π / a))⁻¹ * ∫ (x : ℝ), rexp (-a * x ^ 2) * ((2 * a)⁻¹ * ((DD k) f) (u x) ^ 2)
    exact mul_le_mul_of_nonneg_left (poinc1 ha (bf.comp u c) ((BC.S _).comp u c) fun x => f.differentiableAt.hasFDerivAt.comp_hasDerivAt x (d x)) (by positivity)
  have d (k) (x : ℝ) : HasDerivAt (· • ee k) (ee k) x := by simpa using (hasDerivAt_id x).smul_const (ee k)
  let u (z : ℝ × ℝ × ℝ) := z.1 • ee 0 + z.2.1 • ee 1 + z.2.2 • ee 2 + A
  have H := VR_prod (μ := gm a) (ν := (gm a).prod (gm a)) (bf.comp u) ((bD 0).comp u) (((bD 1).add (bD 2)).comp u)
    (fun y => P 0 _ fun x => by simpa [u] using d 0 x) fun x => VR_prod (bf.comp (u ⟨x, ·⟩)) ((bD 1).comp (u ⟨x, ·⟩)) ((bD 2).comp (u ⟨x, ·⟩))
      (fun y => P 1 _ fun x => by simpa [u] using d 1 x) (fun y => P 2 _ fun x => by simpa [u] using d 2 x)
  --> H : (VR ((gm a).prod ((gm a).prod (gm a))) fun y => f (u y)) ≤ ∫ (z : ℝ × ℝ × ℝ), (2 * a)⁻¹ * ((DD 0) f) (u z) ^ 2 + ((2 * a)⁻¹ * ((DD 1) f) (u z) ^ 2 + (2 * a)⁻¹ * ((DD 2) f) (u z) ^ 2) ∂(gm a).prod ((gm a).prod (gm a))
  have E (g : Space → ℝ) : ∫ z, g (u z) ∂(gm a).prod ((gm a).prod (gm a)) = (p32 (π / a))⁻¹ * ∫ x, ga a A x * g x := by
    rw [← integral_add_right_eq_self (fun x => ga a A x * g x) A, ← pt3_mp.integral_comp', gm, prod_withDensity (by fun_prop) (by fun_prop), prod_withDensity (by fun_prop) (by fun_prop),
      integral_withDensity_eq_integral_toReal_smul (by fun_prop) (.of_forall fun _ => by finiteness), ← integral_const_mul]
    --> ⊢ ∫ (x : ℝ × ℝ × ℝ), (ENNReal.ofReal ((√(π / a))⁻¹ * rexp (-a * x.1 ^ 2)) * (ENNReal.ofReal ((√(π / a))⁻¹ * rexp (-a * x.2.1 ^ 2)) * ENNReal.ofReal ((√(π / a))⁻¹ * rexp (-a * x.2.2 ^ 2)))).toReal • g (u x) ∂volume.prod (volume.prod volume) = ∫ (a_1 : ℝ × ℝ × ℝ), (p32 (π / a))⁻¹ * (ga a A (pt3 a_1 + A) * g (pt3 a_1 + A)) ∂volume
    congr 1; ext z
    --> z : ℝ × ℝ × ℝ
    --> ⊢ (ENNReal.ofReal ((√(π / a))⁻¹ * rexp (-a * z.1 ^ 2)) * (ENNReal.ofReal ((√(π / a))⁻¹ * rexp (-a * z.2.1 ^ 2)) * ENNReal.ofReal ((√(π / a))⁻¹ * rexp (-a * z.2.2 ^ 2)))).toReal • g (u z) = (p32 (π / a))⁻¹ * (ga a A (pt3 z + A) * g (pt3 z + A))
    simp (disch := positivity) only [ENNReal.toReal_mul, ENNReal.toReal_ofReal, pt3_ap]
    --> ⊢ ((√(π / a))⁻¹ * rexp (-a * z.1 ^ 2) * ((√(π / a))⁻¹ * rexp (-a * z.2.1 ^ 2) * …)) • g (u z) = (p32 (π / a))⁻¹ * (ga a A (z.1 • ee 0 + z.2.1 • ee 1 + z.2.2 • ee 2 + A) * g (z.1 • ee 0 + z.2.1 • ee 1 + z.2.2 • ee 2 + A))
    have : ga a A (u z) = exp (-a * z.1 ^ 2) * exp (-a * z.2.1 ^ 2) * exp (-a * z.2.2 ^ 2) := by simp [ga, nsq, u, ee, ← exp_add]; /-> ⊢ -(a * (z.1 ^ 2 + z.2.1 ^ 2 + z.2.2 ^ 2)) = -(a * z.1 ^ 2) + -(a * z.2.1 ^ 2) + -(a * z.2.2 ^ 2) -/ ring
    rw [this, show p32 (π / a) = √(π / a) ^ 2 * √(π / a) by rw [sq_sqrt (by positivity), p32], smul_eq_mul]; /-> ⊢ (√(π / a))⁻¹ * rexp (-a * z.1 ^ 2) * … * g (u z) = (√(π / a) ^ 2 * √(π / a))⁻¹ * (rexp (-a * z.1 ^ 2) * rexp (-a * z.2.1 ^ 2) * rexp (-a * z.2.2 ^ 2) * …) -/ ring
  rw [integral_add ((bD 0).comp u).I (((bD 1).add (bD 2)).comp u).I, integral_add ((bD 1).comp u).I ((bD 2).comp u).I] at H
  --> H : … ≤ ∫ (a_1 : ℝ × ℝ × ℝ), (2 * a)⁻¹ * ((DD 0) f) (u a_1) ^ 2 ∂(gm a).prod ((gm a).prod (gm a)) + (∫ (a_1 : ℝ × ℝ × ℝ), (2 * a)⁻¹ * ((DD 1) f) (u a_1) ^ 2 ∂(gm a).prod ((gm a).prod (gm a)) + ∫ (a_1 : ℝ × ℝ × ℝ), (2 * a)⁻¹ * ((DD 2) f) (u a_1) ^ 2 ∂(gm a).prod ((gm a).prod (gm a)))
  simp only [VR, integral_const_mul, E f, fun f : SS => E (f · ^ 2)] at H
  --> H : ((p32 (π / a))⁻¹ * ∫ (x : Space), ga a A x * f x ^ 2) - ((p32 (π / a))⁻¹ * ∫ (x : Space), ga a A x * f x) ^ 2 ≤ (2 * a)⁻¹ * ((p32 (π / a))⁻¹ * ∫ (x : Space), ga a A x * ((DD 0) f) x ^ 2) + ((2 * a)⁻¹ * ((p32 (π / a))⁻¹ * ∫ (x : Space), ga a A x * ((DD 1) f) x ^ 2) + (2 * a)⁻¹ * ((p32 (π / a))⁻¹ * ∫ (x : Space), ga a A x * ((DD 2) f) x ^ 2))
  simp only [PV_ap, OV_ap, gaB_ap ha.le, gaS_eq ha, ← sq, Fin.sum_univ_three]
  --> ⊢ ∫ (x : Space), ga a A x * f x ^ 2 ≤ (2 * a)⁻¹ * (((∫ (x : Space), ga a A x * ((DD 0) f) x ^ 2) + ∫ (x : Space), ga a A x * ((DD 1) f) x ^ 2) + ∫ (x : Space), ga a A x * ((DD 2) f) x ^ 2) + (∫ (x : Space), ga a A x * f x) ^ 2 / p32 (π / a)
  apply le_of_mul_le_mul_left (a := (p32 (π / a))⁻¹) _ (by unfold p32; /-> ⊢ 0 < (π / a * √(π / a))⁻¹ -/ positivity)
  --> ⊢ (p32 (π / a))⁻¹ * ∫ (x : Space), ga a A x * f x ^ 2 ≤ (p32 (π / a))⁻¹ * (… + …)
  linear_combination H
end PartFo

section PartFk
abbrev XX := Bool × Space
instance : MeasureSpace Bool := ⟨.count⟩
instance : IsFiniteMeasure (volume : Measure Bool) := inferInstanceAs (IsFiniteMeasure Measure.count)
instance sfX : SigmaFinite (volume : Measure XX) := inferInstanceAs (SigmaFinite (Measure.prod volume volume))
instance sfP (n) : SigmaFinite (volume : Measure (Fin n → XX)) := Measure.pi.sigmaFinite _
instance sfP' (n) : SFinite (volume : Measure (Fin n → XX)) := @instSFiniteOfSigmaFinite _ _ _ (sfP n)
instance fcX : IsFiniteMeasureOnCompacts (volume : Measure XX) := inferInstanceAs (IsFiniteMeasureOnCompacts (Measure.prod volume volume))
lemma volB (b : Bool) : volume {b} = 1 := Measure.count_singleton b
lemma intX {E} [NormedAddCommGroup E] [NormedSpace ℝ E] [CompleteSpace E] {f : XX → E} (h : Integrable f) : ∫ x, f x = ∑ s, ∫ y, f (s, y) := by
  rw [Measure.volume_eq_prod, integral_prod _ h, integral_fintype .of_finite]; /-> ⊢ ∑ x, volume.real {x} • ∫ (y : Space), f (x, y) = ∑ s, ∫ (y : Space), f (s, y) -/ simp [Measure.real, volB]
def ww (x : XX) : ℝ := ((1 + ‖x.2‖) ^ 4)⁻¹
lemma ww_pos (x) : 0 < ww x := by unfold ww; positivity
lemma ww_le (x) : ww x ≤ 1 := inv_le_one_of_one_le₀ (one_le_pow₀ (by simp))
lemma ww_I : Integrable ww := by
  have := (integrable_one_add_norm (E := Space) (μ := volume) (r := 4) (by norm_num)).comp_snd (volume : Measure Bool)
  refine this.congr (.of_forall fun x => ?_)
  simp [ww]
section
variable {Y Z : Type} [MeasurableSpace Y] [MeasurableSpace Z] {w v : Y → ℝ} {f g : Y → ℂ}
def Dom (w : Y → ℝ) (f : Y → ℂ) := Measurable f ∧ ∃ C, 0 ≤ C ∧ ∀ x, ‖f x‖ ≤ C * w x
lemma Dom.zero : Dom w fun _ => 0 := ⟨measurable_const, 0, by simp⟩
lemma Dom.add : Dom w f → Dom w g → Dom w fun x => f x + g x := fun ⟨a, C, p, b⟩ ⟨c, D, q, d⟩ =>
  ⟨a.add c, C + D, by positivity, fun x => add_mul C D _ ▸ norm_add_le_of_le (b x) (d x)⟩
lemma Dom.mul : Dom w f → Dom v g → Dom (fun x => w x * v x) fun x => f x * g x := fun ⟨a, C, p, b⟩ ⟨c, D, q, d⟩ =>
  ⟨a.mul c, C * D, by positivity, fun x => (norm_mul_le_of_le (b x) (d x)).trans (le_of_eq (by ring))⟩
lemma Dom.mono : Dom w f → (∀ x, w x ≤ v x) → Dom v f := fun ⟨a, C, p, b⟩ h => ⟨a, C, p, fun x => (b x).trans (mul_le_mul_of_nonneg_left (h x) p)⟩
lemma Dom.smul (h : Dom w f) (c : ℂ) : Dom w fun x => c * f x := by
  simpa using Dom.mul (w := fun _ => 1) (f := fun _ => c) ⟨measurable_const, ‖c‖, by simp⟩ h
lemma Dom.cj : Dom w f → Dom w fun x => conj (f x) := fun ⟨a, b⟩ => ⟨by fun_prop, by simpa using b⟩
lemma Dom.comp (h : Dom w f) (u : Z → Y) (hu : Measurable u := by fun_prop) : Dom (fun z => w (u z)) fun z => f (u z) :=
  ⟨h.1.comp hu, h.2.imp fun _ h => ⟨h.1, fun _ => h.2 _⟩⟩
lemma Dom.I {μ : Measure Y} : Dom w f → Integrable w μ → Integrable f μ := fun ⟨a, C, _, b⟩ h => (h.const_mul C).mono' a.aestronglyMeasurable (.of_forall b)
lemma Dom.sum {ι} (s : Finset ι) {f : ι → Y → ℂ} (h : ∀ i, Dom w (f i)) : Dom w fun x => ∑ i ∈ s, f i x := …  -- left out, as it's much like another proof
end
section Cons
variable {Y : Type} [MeasureSpace Y] [SigmaFinite (volume : Measure Y)] {n : ℕ}
  {E : Type} [NormedAddCommGroup E] [NormedSpace ℝ E] {f : (Fin (n + 1) → Y) → E}
lemma insI (i : Fin (n + 1)) (h : Integrable f) : Integrable (fun z : Y × (Fin n → Y) => f (i.insertNth z.1 z.2)) (volume.prod volume) :=
  ((volume_preserving_piFinSuccAbove (fun _ => Y) i).symm _).integrable_comp_of_integrable h
lemma ins0 (i : Fin (n + 1)) : ∫ x, f x = ∫ z : Y × (Fin n → Y), f (i.insertNth z.1 z.2) ∂volume.prod volume :=
  (((volume_preserving_piFinSuccAbove (fun _ => Y) i).symm _).integral_comp' f).symm
lemma insR (i : Fin (n + 1)) (h : Integrable f) : ∫ x, f x = ∫ r, ∫ y, f (i.insertNth y r) := by
  rw [ins0 i, integral_prod_symm _ (insI i h)]
lemma consR (h : Integrable f) : ∫ x, f x = ∫ r, ∫ y, f (Fin.cons y r) := by simpa using insR 0 h
lemma consL (h : Integrable f) : ∫ x, f x = ∫ y, ∫ r, f (Fin.cons y r) := by
  rw [ins0 0, integral_prod _ (insI 0 h)]; /-> ⊢ ∫ (x : Y) (y : Fin n → Y), f (Fin.insertNth 0 (x, y).1 (x, y).2) = ∫ (y : Y) (r : Fin n → Y), f (Fin.cons y r) -/ simp
end Cons
def WW {n} (x : Fin n → XX) := ∏ i, ww (x i)
lemma WW_pos {n} (x : Fin n → XX) : 0 < WW x := prod_pos fun _ _ => ww_pos _
lemma WW_le {n} (x : Fin n → XX) : WW x ≤ 1 := prod_le_one (fun _ _ => (ww_pos _).le) fun _ _ => ww_le _
abbrev LF := List XX → ℂ
def Nice (f : LF) := ∀ n, Dom WW fun x : Fin n → XX => f (.ofFn x)
def Anti (f : LF) := ∀ p x y l, f (p ++ x :: y :: l) = -f (p ++ y :: x :: l)
def an (φ : XX → ℂ) (f : LF) : LF := fun l => ∫ x, conj (φ x) * f (x :: l)
def cr (φ : XX → ℂ) : LF → LF
  | _, [] => 0
  | f, x :: l => φ x * f l - cr φ (fun l => f (x :: l)) l
def JJ (n : ℕ) (f : LF) := ∫ x : Fin n → XX, f (.ofFn x)
lemma ofFnE (l : List XX) : ∃ n, ∃ x : Fin n → XX, l = .ofFn x := ⟨_, _, (List.ofFn_get l).symm⟩
section
variable {f g : LF} {φ χ : XX → ℂ}
lemma Nice.two (h : Nice f) (n) : Dom (fun z : XX × (Fin n → XX) => ww z.1 * WW z.2) fun z => f (z.1 :: .ofFn z.2) := by
  simpa [WW, Fin.prod_univ_succ] using (h (n + 1)).comp (fun z : XX × (Fin n → XX) => Fin.cons z.1 z.2) (Continuous.measurable (by fun_prop))
lemma Nice.ev (h : Nice f) (x) : Nice fun l => f (x :: l) := fun n =>
  ((h.two n).comp (x, ·)).mono fun _ => mul_le_of_le_one_left (WW_pos _).le (ww_le _)
lemma Nice.hd (h : Nice f) (l) : Dom ww fun x => f (x :: l) := by
  obtain ⟨n, r, rfl⟩ := ofFnE l
  --> n : ℕ;  r : Fin n → XX  ⊢ Dom ww fun x => f (x :: List.ofFn r)
  exact ((h.two n).comp (·, r)).mono fun _ => mul_le_of_le_one_right (ww_pos _).le (WW_le _)
lemma Dom.bm {Y : Type} [MeasurableSpace Y] {w v : Y → ℝ} {f g} (a : Dom w f) (b : Dom v g) (h : ∀ x, w x ≤ 1) : Dom v fun x => f x * g x := by
  simpa using (a.mono h).mul b
lemma Dom.ip (a : Dom ww φ) (b : Dom ww χ) : Integrable fun x => conj (φ x) * χ x := (a.cj.bm b ww_le).I ww_I
lemma Nice.I (h : Nice f) (n) : Integrable fun x : Fin n → XX => f (.ofFn x) := (h n).I (Integrable.fintype_prod fun _ => ww_I)
lemma Nice.ip (a : Nice f) (b : Nice g) : Nice fun l => conj (f l) * g l := fun n => (a n).cj.bm (b n) WW_le
lemma Nice.ann (h : Nice f) (p : Dom ww φ) : Nice (an φ f) := fun n => by
  --> ⊢ Dom WW fun x => an φ f (List.ofFn x)
  obtain ⟨m, C, c, b⟩ := (p.cj.comp Prod.fst).bm (h.two n) fun _ => ww_le _
  --> m : Measurable fun x => (starRingEnd ℂ) (φ x.1) * f (x.1 :: List.ofFn x.2);  C : ℝ;  c : 0 ≤ C
  --> b : ∀ (x : XX × (Fin n → XX)), ‖(fun x => (starRingEnd ℂ) (φ x.1) * f (x.1 :: List.ofFn x.2)) x‖ ≤ C * (fun z => ww z.1 * WW z.2) x
  refine ⟨m.stronglyMeasurable.integral_prod_left'.measurable, C * ∫ x, ww x, mul_nonneg c (integral_nonneg fun _ => (ww_pos _).le), fun r => ?_⟩
  --> r : Fin n → XX  ⊢ ‖(fun x => an φ f (List.ofFn x)) r‖ ≤ (C * ∫ (x : XX), ww x) * WW r
  refine (norm_integral_le_of_norm_le ((ww_I.mul_const (WW r)).const_mul C) (.of_forall fun x => b (x, r))).trans ?_
  --> ⊢ ∫ (x : XX), C * (ww x * WW r) ≤ (C * ∫ (x : XX), ww x) * WW r
  rw [integral_const_mul, integral_mul_const, mul_assoc]
lemma cr_ofFn (n) (x : Fin (n + 1) → XX) : cr φ f (.ofFn x) = ∑ i : Fin (n + 1), (-1) ^ i.1 * (φ (x i) * f (.ofFn fun j => x (i.succAbove j))) := by
  induction n generalizing f with
  --> x : Fin (0 + 1) → XX
  | zero => simp [cr]
  | succ n ih =>
    --> ih : ∀ {f : LF} (x : Fin (n + 1) → XX), cr φ f (List.ofFn x) = ∑ i, (-1) ^ ↑i * (φ (x i) * f (List.ofFn fun j => x (i.succAbove j)))
    --> x : Fin (n + 1 + 1) → XX
    rw [List.ofFn_succ, cr, ih, Fin.sum_univ_succ (n := n + 1)]; /-> ⊢ φ (x 0) * f (List.ofFn fun i => x i.succ) - ∑ i, (-1) ^ ↑i * (φ (x i.succ) * f (x 0 :: List.ofFn fun j => x (i.succAbove j).succ)) = (-1) ^ ↑0 * (φ (x 0) * f (List.ofFn fun j => x (Fin.succAbove 0 j))) + ∑ i, (-1) ^ ↑i.succ * (φ (x i.succ) * f (List.ofFn fun j => x (i.succ.succAbove j))) -/ simp [pow_succ, sub_eq_add_neg]
lemma Nice.cre (h : Nice f) (p : Dom ww φ) : Nice (cr φ f)
  | 0 => by simpa [cr] using Dom.zero
  | n + 1 => by
    --> ⊢ Dom WW fun x => cr φ f (List.ofFn x)
    simp only [cr_ofFn]
    --> ⊢ Dom WW fun x => ∑ i, (-1) ^ ↑i * (φ (x i) * f (List.ofFn fun j => x (i.succAbove j)))
    refine Dom.sum _ fun i => Dom.smul ?_ _
    --> i : Fin (n + 1)  ⊢ Dom WW fun x => φ (x i) * f (List.ofFn fun j => x (i.succAbove j))
    have a := p.comp (fun x : Fin (n + 1) → XX => x i) (measurable_pi_apply i)
    --> a : Dom (fun z => ww (z i)) fun z => φ (z i)
    have b := (h n).comp (fun (x : Fin (n + 1) → XX) j => x (i.succAbove j)) (measurable_pi_lambda _ fun _ => measurable_pi_apply _)
    --> b : Dom (fun z => WW fun j => z (i.succAbove j)) fun z => f (List.ofFn fun j => z (i.succAbove j))
    exact (a.mul b).mono fun x => (Fin.prod_univ_succAbove (fun j => ww (x j)) i).ge
lemma cr_add (l) : cr φ (fun l => f l + g l) l = cr φ f l + cr φ g l := by
  induction l generalizing f g <;> simp [cr, *]; /-> head✝ : XX;  tail_ih✝ : ∀ {f g : LF}, cr φ (fun l => f l + g l) tail✝ = cr φ f tail✝ + cr φ g tail✝  ⊢ φ head✝ * (f tail✝ + g tail✝) - (cr φ (fun l => f (head✝ :: l)) tail✝ + cr φ (fun l => g (head✝ :: l)) tail✝) = φ head✝ * f tail✝ - cr φ (fun l => f (head✝ :: l)) tail✝ + (φ head✝ * g tail✝ - cr φ (fun l => g (head✝ :: l)) tail✝) -/ ring
lemma cr_smul (c l) : cr φ (fun l => c * f l) l = c * cr φ f l := by
  induction l generalizing f <;> simp [cr, *]; /-> head✝ : XX;  tail_ih✝ : ∀ {f : LF}, cr φ (fun l => c * f l) tail✝ = c * cr φ f tail✝  ⊢ φ head✝ * (c * f tail✝) - c * cr φ (fun l => f (head✝ :: l)) tail✝ = c * (φ head✝ * f tail✝ - cr φ (fun l => f (head✝ :: l)) tail✝) -/ ring
lemma cr_neg (l) : cr φ (fun l => -f l) l = -cr φ f l := by simpa using cr_smul (-1) l
lemma Anti.ev (h : Anti f) (x) : Anti fun l => f (x :: l) := fun p => h (x :: p)
lemma Anti.sw (h : Anti f) (x y l) : f (x :: y :: l) = -f (y :: x :: l) := h [] ..
lemma Anti.ann (h : Anti f) : Anti (an φ f) := fun p x y l => by simp [an, fun z => h.ev z p x y l, integral_neg]
lemma Anti.cre (h : Anti f) : Anti (cr φ f) := fun p x y l => by
  --> ⊢ cr φ f (p ++ x :: y :: l) = -cr φ f (p ++ y :: x :: l)
  induction p generalizing f with
  --> ⊢ cr φ f ([] ++ x :: y :: l) = -cr φ f ([] ++ y :: x :: l)
  | nil => simp [cr, h.sw x y, cr_neg]; /-> ⊢ φ x * f (y :: l) - (φ y * f (x :: l) + cr φ (fun l => f (y :: x :: l)) l) = φ x * f (y :: l) - cr φ (fun l => f (y :: x :: l)) l - φ y * f (x :: l) -/ ring
  --> z : XX;  ih : ∀ {f : LF}, Anti f → cr φ f (p ++ x :: y :: l) = -cr φ f (p ++ y :: x :: l)
  --> ⊢ cr φ f (z :: p ++ x :: y :: l) = -cr φ f (z :: p ++ y :: x :: l)
  | cons z p ih => simp [cr, h p x y, ih (h.ev z)]; /-> ⊢ -(φ z * f (p ++ y :: x :: l)) + cr φ (fun l => f (z :: l)) (p ++ y :: x :: l) = cr φ (fun l => f (z :: l)) (p ++ y :: x :: l) - φ z * f (p ++ y :: x :: l) -/ ring
lemma cr_int (F : XX → LF) (h : ∀ l, Integrable (F · l)) (l) : Integrable (fun x => cr φ (F x) l) ∧ ∫ x, cr φ (F x) l = cr φ (fun l => ∫ x, F x l) l := by
  induction l generalizing F with
  --> ⊢ Integrable (fun x => cr φ (F x) []) volume ∧ ∫ (x : XX), cr φ (F x) [] = cr φ (fun l => ∫ (x : XX), F x l) []
  | nil => simp [cr]
  | cons y l ih =>
    --> y : XX
    --> ih : ∀ (F : XX → LF), (∀ (l : List XX), Integrable (fun x => F x l) volume) → Integrable (fun x => cr φ (F x) l) volume ∧ ∫ (x : XX), cr φ (F x) l = cr φ (fun l => ∫ (x : XX), F x l) l
    --> ⊢ Integrable (fun x => cr φ (F x) (y :: l)) volume ∧ ∫ (x : XX), cr φ (F x) (y :: l) = cr φ (fun l => ∫ (x : XX), F x l) (y :: l)
    obtain ⟨a, b⟩ := ih (fun x l => F x (y :: l)) fun _ => h _
    --> a : Integrable (fun x => cr φ (fun l => F x (y :: l)) l) volume
    --> b : ∫ (x : XX), cr φ (fun l => F x (y :: l)) l = cr φ (fun l => ∫ (x : XX), F x (y :: l)) l
    simp only [cr]
    --> ⊢ Integrable (fun x => φ y * F x l - cr φ (fun l => F x (y :: l)) l) volume ∧ ∫ (x : XX), φ y * F x l - cr φ (fun l => F x (y :: l)) l = (φ y * ∫ (x : XX), F x l) - cr φ (fun l => ∫ (x : XX), F x (y :: l)) l
    exact ⟨((h l).const_mul _).sub a, by rw [integral_sub ((h l).const_mul _) a, b, integral_const_mul]⟩
lemma an_cr (h : Nice f) (p : Dom ww φ) (q : Dom ww χ) (l) : an φ (cr χ f) l = (∫ x, conj (φ x) * χ x) * f l - cr χ (an φ f) l := by
  obtain ⟨a, b⟩ := cr_int (φ := χ) (fun x l => conj (φ x) * f (x :: l)) (fun l => p.ip (h.hd l)) l
  --> a : Integrable (fun x => cr χ (fun l => (starRingEnd ℂ) (φ x) * f (x :: l)) l) volume
  --> b : ∫ (x : XX), cr χ (fun l => (starRingEnd ℂ) (φ x) * f (x :: l)) l = cr χ (fun l => ∫ (x : XX), (starRingEnd ℂ) (φ x) * f (x :: l)) l
  simp only [cr_smul] at a b
  --> a : Integrable (fun x => (starRingEnd ℂ) (φ x) * cr χ (fun l => f (x :: l)) l) volume
  --> b : ∫ (x : XX), (starRingEnd ℂ) (φ x) * cr χ (fun l => f (x :: l)) l = …
  simp only [an, cr, mul_sub, ← mul_assoc]
  --> ⊢ ∫ (x : XX), (starRingEnd ℂ) (φ x) * χ x * f l - (starRingEnd ℂ) (φ x) * cr χ (fun l => f (x :: l)) l = …
  rw [integral_sub ((p.ip q).mul_const _) a, b, integral_mul_const]; /-> ⊢ (∫ (a : XX), (starRingEnd ℂ) (φ a) * χ a) * f l - cr χ (fun l => ∫ (x : XX), (starRingEnd ℂ) (φ x) * f (x :: l)) l = … -/ rfl
lemma an_an (h : Nice f) (s : Anti f) (p : Dom ww φ) (q : Dom ww χ) (l) : an φ (an χ f) l = -an χ (an φ f) l := by
  simp only [an, ← integral_const_mul, ← integral_neg]
  --> ⊢ ∫ (x : XX) (a : XX), (starRingEnd ℂ) (φ x) * ((starRingEnd ℂ) (χ a) * f (a :: x :: l)) = ∫ (a : XX) (a_1 : XX), -((starRingEnd ℂ) (χ a) * ((starRingEnd ℂ) (φ a_1) * f (a_1 :: a :: l)))
  rw [integral_integral_swap]
  --> ⊢ ∫ (y : XX) (x : XX), (starRingEnd ℂ) (φ x) * ((starRingEnd ℂ) (χ y) * f (y :: x :: l)) = …
  · congr 1; ext x; congr 1; ext y; rw [s.sw x y]; /-> x y : XX  ⊢ (starRingEnd ℂ) (φ y) * ((starRingEnd ℂ) (χ x) * -f (y :: x :: l)) = -((starRingEnd ℂ) (χ x) * ((starRingEnd ℂ) (φ y) * f (y :: x :: l))) -/ ring
  --> ⊢ Integrable (Function.uncurry fun x a => …) (volume.prod volume)
  obtain ⟨n, r, rfl⟩ := ofFnE l
  --> n : ℕ;  r : Fin n → XX
  --> ⊢ Integrable (Function.uncurry fun x a => (starRingEnd ℂ) (φ x) * ((starRingEnd ℂ) (χ a) * f (a :: x :: List.ofFn r))) (volume.prod volume)
  have := (h (n + 2)).comp (fun z : XX × XX => Fin.cons z.2 (Fin.cons z.1 r)) (Continuous.measurable (by fun_prop))
  --> this : Dom (fun z => WW (Fin.cons z.2 (Fin.cons z.1 r))) fun z => f (List.ofFn (Fin.cons z.2 (Fin.cons z.1 r)))
  refine ((p.cj.comp Prod.fst).mul ((q.cj.comp Prod.snd).mul (this.mono fun _ => WW_le _))).I (μ := volume.prod volume) (by simpa using ww_I.mul_prod ww_I) |>.congr (.of_forall fun z => ?_)
  --> z : XX × XX
  --> ⊢ (fun x => (starRingEnd ℂ) (φ x.1) * ((starRingEnd ℂ) (χ x.2) * f (List.ofFn (Fin.cons x.2 (Fin.cons x.1 r))))) z = Function.uncurry (fun x a => …) z
  simp [Function.uncurry]
lemma Nice.L (h : Nice f) (n) : JJ (n + 1) f = ∫ x, JJ n fun l => f (x :: l) := by rw [JJ, consL (h.I _)]; /-> ⊢ ∫ (y : XX) (r : Fin n → XX), f (List.ofFn (Fin.cons y r)) = ∫ (x : XX), JJ n fun l => f (x :: l) -/ simp [JJ]
lemma Nice.R (h : Nice f) (n) : JJ (n + 1) f = JJ n fun l => ∫ x, f (x :: l) := by rw [JJ, consR (h.I _)]; /-> ⊢ ∫ (r : Fin n → XX) (y : XX), f (List.ofFn (Fin.cons y r)) = JJ n fun l => ∫ (x : XX), f (x :: l) -/ simp [JJ]
lemma adj (p : Dom ww φ) (n) (hf : Nice f) (hg : Nice g) (s : Anti g) :
    JJ n (fun l => conj (cr φ f l) * g l) = n * JJ (n - 1) fun l => conj (f l) * an φ g l := by
  induction n generalizing f g with
  --> ⊢ (JJ 0 fun l => (starRingEnd ℂ) (cr φ f l) * g l) = ↑0 * JJ (0 - 1) fun l => (starRingEnd ℂ) (f l) * an φ g l
  | zero => simp [JJ, cr]
  | succ n ih =>
    --> ih : ∀ {f g : LF}, Nice f → Nice g → Anti g → (JJ n fun l => (starRingEnd ℂ) (cr φ f l) * g l) = ↑n * JJ (n - 1) fun l => (starRingEnd ℂ) (f l) * an φ g l
    --> ⊢ (JJ (n + 1) …) = ↑(n + 1) * JJ (n + 1 - 1) …
    have W : Integrable (fun z : XX × (Fin n → XX) => ww z.1 * WW z.2) (volume.prod volume) := ww_I.mul_prod (Integrable.fintype_prod fun _ => ww_I)
    have I1 := (((hf n).cj.comp Prod.snd).bm ((p.cj.comp Prod.fst).bm (hg.two n) fun _ => ww_le _) fun _ => WW_le _).I W
    --> I1 : Integrable (fun x => (starRingEnd ℂ) (f (List.ofFn x.2)) * ((starRingEnd ℂ) (φ x.1) * g (x.1 :: List.ofFn x.2))) (volume.prod volume)
    have I0 := (((hf.cre p).ip hg).two n).I W
    --> I0 : Integrable (fun z => (starRingEnd ℂ) (cr φ f (z.1 :: List.ofFn z.2)) * g (z.1 :: List.ofFn z.2)) (volume.prod volume)
    have H := integral_sub I1 I0
    rw [integral_prod _ (I1.sub' I0), integral_prod_symm _ I1, integral_prod _ I0] at H
    have e (x l) : conj (f l) * (conj (φ x) * g (x :: l)) - conj (cr φ f (x :: l)) * g (x :: l) = conj (cr φ (fun l => f (x :: l)) l) * g (x :: l) := by simp [cr]; /-> ⊢ … - ((starRingEnd ℂ) (φ x) * (starRingEnd ℂ) (f l) - …) * g (x :: l) = (starRingEnd ℂ) (cr φ (fun l => f (x :: l)) l) * g (x :: l) -/ ring
    have e2 (x l) : an φ (fun l => g (x :: l)) l = -an φ g (x :: l) := by simp [an, s.sw x, integral_neg]
    have ih := fun x => ih (hf.ev x) (hg.ev x) (s.ev x)
    --> ih : ∀ (x : XX), (JJ n fun l => (starRingEnd ℂ) (cr φ (fun l => f (x :: l)) l) * g (x :: l)) = ↑n * JJ (n - 1) fun l => (starRingEnd ℂ) (f (x :: l)) * an φ (fun l => g (x :: l)) l
    have e3 : (n : ℂ) * JJ n (fun l => conj (f l) * an φ g l) = n * ∫ x, JJ (n - 1) fun l => conj (f (x :: l)) * an φ g (x :: l) := by
      cases n; simp; rw [(hf.ip (hg.ann p)).L]; /-> ih✝ : ∀ {f g : LF}, Nice f → Nice g → Anti g → (JJ (n✝ + 1) fun l => (starRingEnd ℂ) (cr φ f l) * g l) = ↑(n✝ + 1) * JJ (n✝ + 1 - 1) fun l => (starRingEnd ℂ) (f l) * an φ g l;  ih : ∀ (x : XX), (JJ (n✝ + 1) …) = ↑(n✝ + 1) * JJ (n✝ + 1 - 1) …  ⊢ (↑(n✝ + 1) * ∫ (x : XX), JJ n✝ …) = ↑(n✝ + 1) * ∫ (x : XX), JJ (n✝ + 1 - 1) fun l => (starRingEnd ℂ) (f (x :: l)) * an φ g (x :: l) -/ rfl
    rw [((hf.cre p).ip hg).L, Nat.add_sub_cancel]
    --> ⊢ (∫ (x : XX), JJ n fun l => (starRingEnd ℂ) (cr φ f (x :: l)) * g (x :: l)) = ↑(n + 1) * JJ n …
    simp only [JJ, e2, mul_neg, integral_neg] at ih e3 ⊢
    --> e3 : ↑n * ∫ (x : Fin n → XX), (starRingEnd ℂ) (f (List.ofFn x)) * an φ g (List.ofFn x) = ↑n * ∫ (x : XX) (x_1 : Fin (n - 1) → XX), (starRingEnd ℂ) (f (x :: List.ofFn x_1)) * an φ g (x :: List.ofFn x_1)
    --> ih : ∀ (x : XX), ∫ (x_1 : Fin n → XX), (starRingEnd ℂ) (cr φ (fun l => f (x :: l)) (List.ofFn x_1)) * g (x :: List.ofFn x_1) = -(↑n * ∫ (a : Fin (n - 1) → XX), (starRingEnd ℂ) (f (x :: List.ofFn a)) * an φ g (x :: List.ofFn a))
    --> ⊢ ∫ (x : XX) (x_1 : Fin n → XX), (starRingEnd ℂ) (cr φ f (x :: List.ofFn x_1)) * g (x :: List.ofFn x_1) = ↑(n + 1) * ∫ (x : Fin n → XX), (starRingEnd ℂ) (f (List.ofFn x)) * an φ g (List.ofFn x)
    simp only [e, ih, integral_neg, integral_const_mul] at H
    --> H : -(↑n * ∫ (a : XX) (a_1 : Fin (n - 1) → XX), (starRingEnd ℂ) (f (a :: List.ofFn a_1)) * an φ g (a :: List.ofFn a_1)) = (∫ (y : Fin n → XX), (starRingEnd ℂ) (f (List.ofFn y)) * ∫ (a : XX), (starRingEnd ℂ) (φ a) * g (a :: List.ofFn y)) - ∫ (x : XX) (y : Fin n → XX), (starRingEnd ℂ) (cr φ f (x :: List.ofFn y)) * g (x :: List.ofFn y)
    simp only [an] at *
    --> ih✝ : ∀ {f g : LF}, Nice f → Nice g → Anti g → (JJ n fun l => (starRingEnd ℂ) (cr φ f l) * g l) = ↑n * JJ (n - 1) fun l => (starRingEnd ℂ) (f l) * ∫ (x : XX), (starRingEnd ℂ) (φ x) * g (x :: l)
    --> e2 : ∀ (x : XX) (l : List XX), ∫ (x_1 : XX), (starRingEnd ℂ) (φ x_1) * g (x :: x_1 :: l) = -∫ (x_1 : XX), (starRingEnd ℂ) (φ x_1) * g (x_1 :: x :: l)
    --> e3 : ↑n * ∫ (x : Fin n → XX), (starRingEnd ℂ) (f (List.ofFn x)) * ∫ (x_1 : XX), (starRingEnd ℂ) (φ x_1) * g (x_1 :: List.ofFn x) = ↑n * ∫ (x : XX) (x_1 : Fin (n - 1) → XX), … * ∫ (x_2 : XX), (starRingEnd ℂ) (φ x_2) * g (x_2 :: x :: List.ofFn x_1)
    --> ih : ∀ (x : XX), … = -(↑n * ∫ (a : Fin (n - 1) → XX), … * ∫ (x_1 : XX), (starRingEnd ℂ) (φ x_1) * g (x_1 :: x :: List.ofFn a))
    --> H : -(↑n * ∫ (a : XX) (a_1 : Fin (n - 1) → XX), … * ∫ (x : XX), (starRingEnd ℂ) (φ x) * g (x :: a :: List.ofFn a_1)) = …
    --> ⊢ … = ↑(n + 1) * ∫ (x : Fin n → XX), (starRingEnd ℂ) (f (List.ofFn x)) * ∫ (x_1 : XX), (starRingEnd ℂ) (φ x_1) * g (x_1 :: List.ofFn x)
    push_cast; /-> ⊢ … = (↑n + 1) * … -/ linear_combination H - e3
end
def Fock : Submodule ℝ LF where
  carrier := {f | Nice f ∧ Anti f ∧ ∃ N, ∀ l : List XX, N ≤ l.length → f l = 0}
  zero_mem' := ⟨fun _ => .zero, by simp [Anti], 0, by simp⟩
  add_mem' := fun ⟨a, b, N, c⟩ ⟨d, e, M, f⟩ => ⟨fun n => (a n).add (d n), fun p x y l => by simp [b p x y, e p x y, add_comm], N + M, fun l h => by simp [c l (by omega), f l (by omega)]⟩
  smul_mem' := fun r _ ⟨a, b, N, c⟩ => ⟨fun n => (a n).smul r, fun p x y l => by simp [b p x y], N, fun l h => by simp [c l h]⟩
def anL {φ} (p : Dom ww φ) : Fock →ₗ[ℝ] Fock where
  toFun f := ⟨an φ f, f.2.1.ann p, f.2.2.1.ann, f.2.2.2.imp fun N h l hl => by simp [an, fun x => h (x :: l) (by simp; /-> x : XX  ⊢ N ≤ l.length + 1 -/ omega)]⟩
  map_add' f g := by ext l; /-> l : List XX  ⊢ ↑⟨an φ ↑(f + g), ⋯⟩ l = ↑(⟨an φ ↑f, ⋯⟩ + ⟨an φ ↑g, ⋯⟩) l -/ simp [an, mul_add, integral_add (p.ip (f.2.1.hd l)) (p.ip (g.2.1.hd l))]
  map_smul' c f := by ext l; /-> l : List XX  ⊢ ↑⟨an φ ↑(c • f), ⋯⟩ l = ↑((RingHom.id ℝ) c • ⟨an φ ↑f, ⋯⟩) l -/ simp [an, ← integral_const_mul, mul_left_comm]
def crL {φ} (p : Dom ww φ) : Fock →ₗ[ℝ] Fock where
  toFun f := ⟨cr φ f, f.2.1.cre p, f.2.2.1.cre, by
    --> ⊢ ∃ N, ∀ (l : List XX), N ≤ l.length → cr φ (↑f) l = 0
    obtain ⟨N, h⟩ := f.2.2.2
    --> N : ℕ;  h : ∀ (l : List XX), N ≤ l.length → ↑f l = 0
    refine ⟨N + 1, fun l hl => ?_⟩
    --> l : List XX;  hl : N + 1 ≤ l.length
    obtain ⟨_ | n, x, rfl⟩ := ofFnE l
    --> x : Fin 0 → XX;  hl : N + 1 ≤ (List.ofFn x).length  ⊢ cr φ (↑f) (List.ofFn x) = 0
    · simp [cr]
    --> n : ℕ;  x : Fin (n + 1) → XX;  hl : N + 1 ≤ (List.ofFn x).length  ⊢ cr φ (↑f) (List.ofFn x) = 0
    rw [cr_ofFn]; /-> ⊢ ∑ i, (-1) ^ ↑i * (φ (x i) * ↑f (List.ofFn fun j => x (i.succAbove j))) = 0 -/ exact sum_eq_zero fun i _ => by rw [h _ (by simpa using hl)]; /-> i : Fin (n + 1);  x✝ : i ∈ univ  ⊢ (-1) ^ ↑i * (φ (x i) * 0) = 0 -/ simp⟩
  map_add' f g := by ext l; /-> l : List XX  ⊢ ↑⟨cr φ ↑(f + g), ⋯⟩ l = ↑(⟨cr φ ↑f, ⋯⟩ + ⟨cr φ ↑g, ⋯⟩) l -/ exact cr_add l
  map_smul' c f := by ext l; /-> l : List XX  ⊢ ↑⟨cr φ ↑(c • f), ⋯⟩ l = ↑((RingHom.id ℝ) c • ⟨cr φ ↑f, ⋯⟩) l -/ exact cr_smul c l
def rd (u v : ℂ) : ℝ := (conj u * v).re
lemma rd_eq (u v) : rd u v = u.re * v.re + u.im * v.im := by simp [rd]
def lv (f g : Fock) (n : ℕ) : ℝ := (∫ x : Fin n → XX, rd (f.1 (.ofFn x)) (g.1 (.ofFn x))) / n.factorial
lemma lvI (f g : Fock) (n) : Integrable fun x : Fin n → XX => rd (f.1 (.ofFn x)) (g.1 (.ofFn x)) := ((f.2.1.ip g.2.1).I n).re
lemma lv_eq (f g n) : lv f g n = (JJ n fun l => conj (f.1 l) * g.1 l).re / n.factorial := by
  rw [lv]; congr 1; /-> ⊢ ∫ (x : Fin n → XX), rd (↑f (List.ofFn x)) (↑g (List.ofFn x)) = … -/ exact integral_re ((f.2.1.ip g.2.1).I n)
lemma lvS (f g) : Summable (lv f g) := by
  obtain ⟨N, h⟩ := f.2.2.2
  --> N : ℕ;  h : ∀ (l : List XX), N ≤ l.length → ↑f l = 0
  exact summable_of_ne_finset_zero (s := range N) fun n hn => by simp [lv, rd, fun x : Fin n → XX => h (.ofFn x) (by simpa using hn)]
lemma lv_symm (f g) : lv f g = lv g f := by ext n; /-> n : ℕ  ⊢ lv f g n = lv g f n -/ simp only [lv, rd_eq, mul_comm]
lemma lv_add (f g h) : ∑' n, lv (f + g) h n = ∑' n, lv f h n + ∑' n, lv g h n := by
  rw [← (lvS ..).tsum_add (lvS ..)]; congr 1; ext n
  --> n : ℕ  ⊢ lv (f + g) h n = lv f h n + lv g h n
  simp only [lv]; rw [← add_div, ← integral_add (lvI ..) (lvI ..)]; congr 2; ext; simp [rd]; /-> x✝ : Fin n → XX  ⊢ ((↑f (List.ofFn x✝)).re + (↑g (List.ofFn x✝)).re) * (↑h (List.ofFn x✝)).re - (-(↑f (List.ofFn x✝)).im + -(↑g (List.ofFn x✝)).im) * (↑h (List.ofFn x✝)).im = (↑f (List.ofFn x✝)).re * (↑h (List.ofFn x✝)).re + (↑f (List.ofFn x✝)).im * (↑h (List.ofFn x✝)).im + ((↑g (List.ofFn x✝)).re * (↑h (List.ofFn x✝)).re + (↑g (List.ofFn x✝)).im * (↑h (List.ofFn x✝)).im) -/ ring
lemma lv_smul (c : ℝ) (f h) : ∑' n, lv (c • f) h n = c • ∑' n, lv f h n := by
  simp only [smul_eq_mul, ← tsum_mul_left, lv, ← mul_div_assoc, ← integral_const_mul]; congr 1; ext n; congr 2; ext; simp [rd]; /-> n : ℕ;  x✝ : Fin n → XX  ⊢ c * (↑f (List.ofFn x✝)).re * (↑h (List.ofFn x✝)).re + c * (↑f (List.ofFn x✝)).im * (↑h (List.ofFn x✝)).im = c * ((↑f (List.ofFn x✝)).re * (↑h (List.ofFn x✝)).re + (↑f (List.ofFn x✝)).im * (↑h (List.ofFn x✝)).im) -/ ring
def BK : Fock →ₗ[ℝ] Fock →ₗ[ℝ] ℝ := LinearMap.mk₂ ℝ (fun f g => ∑' n, lv f g n) lv_add lv_smul
  (fun f g h => by simp only [lv_symm f, lv_add]) (fun c f h => by simp only [lv_symm f, lv_smul])
lemma BK_ap (f g) : BK f g = ∑' n, lv f g n := rfl
lemma BK_adj {φ} (p : Dom ww φ) (f g) : BK (crL p f) g = BK f (anL p g) := by
  rw [BK_ap, (lvS ..).tsum_eq_zero_add, BK_ap]
  --> ⊢ lv ((crL p) f) g 0 + ∑' (b : ℕ), lv ((crL p) f) g (b + 1) = ∑' (n : ℕ), lv f ((anL p) g) n
  have e (n) : lv (crL p f) g n = n * (JJ (n - 1) fun l => conj (f.1 l) * an φ g l).re / n.factorial := by
    rw [lv_eq]; erw [adj p n f.2.1 g.2.1 g.2.2.1]; /-> ⊢ (↑n * JJ (n - 1) …).re / ↑n.factorial = ↑n * (JJ (n - 1) fun l => (starRingEnd ℂ) (↑f l) * an φ (↑g) l).re / ↑n.factorial -/ simp
  simp only [e, Nat.cast_zero, zero_mul, zero_div, zero_add]
  --> ⊢ ∑' (b : ℕ), ↑(b + 1) * (JJ (b + 1 - 1) fun l => (starRingEnd ℂ) (↑f l) * an φ (↑g) l).re / ↑(b + 1).factorial = ∑' (n : ℕ), lv f ((anL p) g) n
  congr 1; ext n; rw [lv_eq, Nat.factorial_succ, Nat.cast_mul, mul_div_mul_left _ _ (by positivity)]; /-> n : ℕ  ⊢ (JJ (n + 1 - 1) …).re / ↑n.factorial = (JJ n fun l => (starRingEnd ℂ) (↑f l) * ↑((anL p) g) l).re / ↑n.factorial -/ rfl
def Lev (n : ℕ) (f : Fock) := ∀ l : List XX, l.length ≠ n → f.1 l = 0
lemma Lev.ann {n f φ} (h : Lev (n + 1) f) (p : Dom ww φ) : Lev n (anL p f) := fun l hl => by
  --> ⊢ ↑((anL p) f) l = 0
  simp [anL, an, fun x => h (x :: l) (by simpa)]
lemma Lev.B {n f} (h : Lev n f) (g) : BK f g = lv f g n :=
  tsum_eq_single n fun m hm => by simp [lv, rd, fun x : Fin m → XX => h (.ofFn x) (by simpa)]

lemma baz {Y ι : Type} [MeasurableSpace Y] {μ : Measure Y} [Fintype ι] (φ : ι → Y → ℂ) (f : Y → ℂ) (u F : Y → ℝ) (z : ι → ℂ)
    (hF : ∀ y, 0 < F y) (hu : ∀ y, u y * F y = 1) (I1 : ∀ i, Integrable (fun y => conj (φ i y) * f y) μ)
    (I2 : ∀ i j, Integrable (fun y => F y * (conj (φ i y) * φ j y)) μ) (I3 : Integrable (fun y => u y * rd (f y) (f y)) μ) :
    2 * ∑ i, rd (z i) (∫ y, conj (φ i y) * f y ∂μ) - ∑ i, ∑ j, rd (z i) (z j * ∫ y, F y * (conj (φ i y) * φ j y) ∂μ) ≤ ∫ y, u y * rd (f y) (f y) ∂μ := by
  have R (z : ℂ) {g : Y → ℂ} (h : Integrable g μ) : rd z (∫ y, g y ∂μ) = ∫ y, rd z (g y) ∂μ := by
    rw [rd, ← integral_const_mul]; /-> ⊢ (∫ (a : Y), (starRingEnd ℂ) z * g a ∂μ).re = ∫ (y : Y), rd z (g y) ∂μ -/ exact (integral_re (h.const_mul _)).symm
  have RI (z : ℂ) {g : Y → ℂ} (h : Integrable g μ) : Integrable (fun y => rd z (g y)) μ := (h.const_mul _).re
  have a (i) (_ : i ∈ univ) := RI (z i) (I1 i)
  --> a : ∀ i ∈ univ, Integrable (fun y => rd (z i) ((starRingEnd ℂ) (φ i y) * f y)) μ
  have b (i j) (_ : j ∈ univ) := RI (z i) ((I2 i j).const_mul (z j))
  --> b : ∀ (i j : ι), j ∈ univ → Integrable (fun y => rd (z i) (z j * (↑(F y) * ((starRingEnd ℂ) (φ i y) * φ j y)))) μ
  have c (i) (_ : i ∈ univ) := integrable_finsetSum _ (b i)
  --> c : ∀ i ∈ univ, Integrable (fun a => ∑ i_1, rd (z i) (z i_1 * (↑(F a) * ((starRingEnd ℂ) (φ i a) * φ i_1 a)))) μ
  have d := (integrable_finsetSum _ a).const_mul 2
  --> d : Integrable (fun x => 2 * ∑ i, rd (z i) ((starRingEnd ℂ) (φ i x) * f x)) μ
  simp only [← integral_const_mul, R _ (I1 _), R _ ((I2 _ _).const_mul _), ← integral_finsetSum _ a, ← integral_finsetSum _ (b _), ← integral_finsetSum _ c]
  --> ⊢ ∫ (a : Y), 2 * ∑ i, rd (z i) ((starRingEnd ℂ) (φ i a) * f a) ∂μ - ∫ (a : Y), ∑ i, ∑ i_1, rd (z i) (z i_1 * (↑(F a) * ((starRingEnd ℂ) (φ i a) * φ i_1 a))) ∂μ ≤ ∫ (y : Y), u y * rd (f y) (f y) ∂μ
  rw [← integral_sub d (integrable_finsetSum _ c)]
  --> ⊢ ∫ (a : Y), … - … ∂μ ≤ ∫ (y : Y), u y * rd (f y) (f y) ∂μ
  refine integral_mono (d.sub (integrable_finsetSum _ c)) I3 fun y => ?_
  --> y : Y
  --> ⊢ 2 * ∑ i, rd (z i) ((starRingEnd ℂ) (φ i y) * f y) - ∑ i, ∑ i_1, rd (z i) (z i_1 * (↑(F y) * ((starRingEnd ℂ) (φ i y) * φ i_1 y))) ≤ u y * rd (f y) (f y)
  have H (s : ℂ) : 2 * rd s (f y) - rd s (F y * s) ≤ u y * rd (f y) (f y) := by
    apply le_of_mul_le_mul_left _ (hF y); simp [rd_eq]
    --> ⊢ F y * (2 * (s.re * (f y).re + s.im * (f y).im) - (s.re * (F y * s.re) + s.im * (F y * s.im))) ≤ F y * (u y * ((f y).re * (f y).re + (f y).im * (f y).im))
    linear_combination sq_nonneg (F y * s.re - (f y).re) + sq_nonneg (F y * s.im - (f y).im) - ((f y).re ^ 2 + (f y).im ^ 2) * hu y
  refine le_trans (le_of_eq ?_) (H (∑ i, z i * φ i y))
  --> ⊢ … = 2 * rd (∑ i, z i * φ i y) (f y) - rd (∑ i, z i * φ i y) (↑(F y) * ∑ i, z i * φ i y)
  simp only [rd, ← Complex.re_sum, map_sum, sum_mul, map_mul]
  --> ⊢ 2 * (∑ i, (starRingEnd ℂ) (z i) * ((starRingEnd ℂ) (φ i y) * f y)).re - (∑ i, ∑ i_1, (starRingEnd ℂ) (z i) * …).re = 2 * (∑ i, (starRingEnd ℂ) (z i) * (starRingEnd ℂ) (φ i y) * f y).re - (∑ i, (starRingEnd ℂ) (z i) * (starRingEnd ℂ) (φ i y) * (↑(F y) * ∑ i, z i * φ i y)).re
  simp only [mul_sum, mul_assoc]; congr 3; ext i; congr 1; ext j; /-> i j : ι  ⊢ (starRingEnd ℂ) (z i) * (z j * (↑(F y) * ((starRingEnd ℂ) (φ i y) * φ j y))) = (starRingEnd ℂ) (z i) * ((starRingEnd ℂ) (φ i y) * (↑(F y) * (z j * φ j y))) -/ ring
lemma bessel {ι : Type} [Fintype ι] [DecidableEq ι] {φ : ι → XX → ℂ} (p : ∀ i, Dom ww (φ i))
    (o : ∀ i j, ∫ x, conj (φ i x) * φ j x = if i = j then 1 else 0) {n f} (h : Lev (n + 1) f) :
    ∑ i, BK (anL (p i) f) (anL (p i) f) ≤ (n + 1) * BK f f := by
  simp only [(h.ann _).B, h.B, lv]
  --> ⊢ ∑ i, (∫ (x : Fin n → XX), rd (↑((anL ⋯) f) (List.ofFn x)) (↑((anL ⋯) f) (List.ofFn x))) / ↑n.factorial ≤ (↑n + 1) * ((∫ (x : Fin (n + 1) → XX), rd (↑f (List.ofFn x)) (↑f (List.ofFn x))) / ↑(n + 1).factorial)
  rw [← sum_div, Nat.factorial_succ, ← mul_div_assoc]; push_cast
  --> ⊢ (∑ i, ∫ (x : Fin n → XX), …) / ↑n.factorial ≤ ((↑n + 1) * ∫ (x : Fin (n + 1) → XX), …) / ((↑n + 1) * ↑n.factorial)
  rw [mul_div_mul_left _ _ (by positivity), ← integral_finsetSum _ fun _ _ => lvI .., insR 0 (lvI ..)]
  --> ⊢ (∫ (a : Fin n → XX), ∑ i, rd (↑((anL ⋯) f) (List.ofFn a)) (↑((anL ⋯) f) (List.ofFn a))) / ↑n.factorial ≤ (∫ (r : Fin n → XX) (y : XX), rd (↑f (List.ofFn (Fin.insertNth 0 y r))) (↑f (List.ofFn (Fin.insertNth 0 y r)))) / ↑n.factorial
  gcongr ?_ / _
  --> ⊢ ∫ (a : Fin n → XX), … ≤ ∫ (r : Fin n → XX) (y : XX), …
  refine integral_mono (integrable_finsetSum _ fun _ _ => lvI ..) (insI 0 (lvI f f _)).integral_prod_right fun r => ?_
  --> r : Fin n → XX  ⊢ ∑ i, rd (↑((anL ⋯) f) (List.ofFn r)) (↑((anL ⋯) f) (List.ofFn r)) ≤ ∫ (y : XX), …
  have d := f.2.1.hd (.ofFn r)
  --> d : Dom ww fun x => ↑f (x :: List.ofFn r)
  have := baz (μ := volume) φ (fun x => f.1 (x :: .ofFn r)) (fun _ => 1) (fun _ => 1) (fun i => an (φ i) f (.ofFn r)) (by simp) (by simp)
    (fun i => (p i).ip d) (fun i j => ((p i).ip (p j)).const_mul _) ((d.ip d).re.const_mul _)
  --> this : 2 * ∑ i, rd (an (φ i) (↑f) (List.ofFn r)) (∫ (y : XX), (starRingEnd ℂ) (φ i y) * ↑f (y :: List.ofFn r)) - ∑ i, ∑ j, rd (an (φ i) (↑f) (List.ofFn r)) (an (φ j) (↑f) (List.ofFn r) * ∫ (y : XX), ↑1 * ((starRingEnd ℂ) (φ i y) * φ j y)) ≤ ∫ (y : XX), 1 * rd (↑f (y :: List.ofFn r)) (↑f (y :: List.ofFn r))
  have z (u) : rd u 0 = 0 := by simp [rd]
  simp [o, apply_ite (rd _), z] at this
  --> this : … ≤ (∫ (y : XX), …) + ∑ x, rd (an (φ x) (↑f) (List.ofFn r)) (an (φ x) (↑f) (List.ofFn r))
  simp [anL]; simp only [an] at *; linarith

structure CAR (M : ℕ) (V : Type) [AddCommGroup V] [Module ℝ V] where
  B : V →ₗ[ℝ] V →ₗ[ℝ] ℝ
  a : Fin M → Bool → V →ₗ[ℝ] V
  c : Fin M → Bool → V →ₗ[ℝ] V
  v : V
  symm : ∀ f g, B f g = B g f
  pos : ∀ f, 0 ≤ B f f
  adj : ∀ i s f g, B (c i s f) g = B f (a i s g)
  ac : ∀ i s j t f, a i s (c j t f) = (if s = t then (if i = j then 1 else 0 : ℝ) else 0) • f - c j t (a i s f)
  aa : ∀ i j s t f, a i s (a j t f) = -a j t (a i s f)
  b0 : ∑ i, ∑ s, B (a i s v) (a i s v) ≤ 10 * B v v
  b1 : ∀ (t : Fin M → ℝ) (r), let f := ∑ j, t j • a j r v; ∑ i, ∑ s, B (a i s f) (a i s f) ≤ 9 * B f f
namespace CAR
variable {M : ℕ} {V : Type} [AddCommGroup V] [Module ℝ V] (K : CAR M V)
def g0 := K.B K.v K.v
def g1 (i j) := ∑ s, K.B (K.a i s K.v) (K.a j s K.v)
def g2 (i j k l) := ∑ s, ∑ t, K.B (K.a j t (K.a i s K.v)) (K.a l t (K.a k s K.v))
lemma adj' (i s f g) : K.B f (K.c i s g) = K.B (K.a i s f) g := by rw [K.symm, K.adj, K.symm]
lemma g1s (i j) : K.g1 i j = K.g1 j i := by simp only [g1, K.symm]
lemma g2s (i j k l) : K.g2 i j k l = K.g2 j i l k := by simp [g2, K.aa j i, K.aa l k]; ring
lemma NN : 0 ≤ 90 * K.g0 - 18 * ∑ i, K.g1 i i + ∑ i, ∑ j, K.g2 i j i j := by
  let a (i : Fin M × Bool) := K.a i.1 i.2
  let N (f) := K.B f f
  have H (S : Finset (Fin M × Bool)) : ∀ (k : ℤ) f, 0 ≤ k * (k + 1) * N f - 2 * k * ∑ i ∈ S, N (a i f) + ∑ i ∈ S, ∑ j ∈ S, N (a j (a i f)) := by
    induction S using Finset.induction with
    | empty =>
      --> ⊢ ∀ (k : ℤ) (f : V), 0 ≤ ↑k * (↑k + 1) * N f - 2 * ↑k * ∑ i ∈ ∅, N ((a i) f) + ∑ i ∈ ∅, ∑ j ∈ ∅, N ((a j) ((a i) f))
      intro k f
      --> k : ℤ;  f : V
      have : 0 ≤ k * (k + 1) := by rcases le_or_gt 0 k with h | h <;> nlinarith
      simpa using mul_nonneg (mod_cast this : (0 : ℝ) ≤ k * (k + 1)) (K.pos f)
    | insert b S hb ih =>
      --> b : Fin M × Bool;  hb : b ∉ S
      --> ih : ∀ (k : ℤ) (f : V), 0 ≤ ↑k * (↑k + 1) * N f - 2 * ↑k * ∑ i ∈ S, N ((a i) f) + ∑ i ∈ S, ∑ j ∈ S, N ((a j) ((a i) f))
      --> ⊢ ∀ (k : ℤ) (f : V), 0 ≤ ↑k * (↑k + 1) * N f - 2 * ↑k * ∑ i ∈ insert b S, N ((a i) f) + ∑ i ∈ insert b S, ∑ j ∈ insert b S, N ((a j) ((a i) f))
      intro k f
      --> k : ℤ;  f : V
      have aa (i f) : a b (a i f) = -a i (a b f) := K.aa ..
      have z : a b (a b f) = 0 := by linear_combination (norm := module) (1 / 2 : ℝ) • aa b f
      have ng (f) : N (-f) = N f := by simp [N]
      have c0 (f) : N (K.c b.1 b.2 f) = N f - N (a b f) := by simp only [N, a]; rw [K.adj, K.ac]; /-> ⊢ (K.B f) ((if b.2 = b.2 then if b.1 = b.1 then 1 else 0 else 0) • f - (K.c b.1 b.2) ((K.a b.1 b.2) f)) = (K.B f) f - (K.B ((K.a b.1 b.2) f)) ((K.a b.1 b.2) f) -/ simp [K.adj']
      have c1 (i) (h : i ∈ S) (f) : a i (K.c b.1 b.2 f) = -K.c b.1 b.2 (a i f) := by
        have : i ≠ b := by grind
        simp only [a, K.ac]; /-> ⊢ (if i.2 = b.2 then if i.1 = b.1 then 1 else 0 else 0) • f - (K.c b.1 b.2) ((K.a i.1 i.2) f) = -(K.c b.1 b.2) ((K.a i.1 i.2) f) -/ split_ifs <;> simp_all [Prod.ext_iff]
      have h1 := ih k (K.c b.1 b.2 f)
      --> h1 : 0 ≤ ↑k * (↑k + 1) * N ((K.c b.1 b.2) f) - 2 * ↑k * ∑ i ∈ S, N ((a i) ((K.c b.1 b.2) f)) + ∑ i ∈ S, ∑ j ∈ S, N ((a j) ((a i) ((K.c b.1 b.2) f)))
      have h2 := ih (k - 1) (a b f)
      --> h2 : 0 ≤ ↑(k - 1) * (↑(k - 1) + 1) * N ((a b) f) - 2 * ↑(k - 1) * ∑ i ∈ S, N ((a i) ((a b) f)) + ∑ i ∈ S, ∑ j ∈ S, N ((a j) ((a i) ((a b) f)))
      simp +contextual only [c1, c0, map_neg, ng, sum_sub_distrib] at h1
      --> h1 : 0 ≤ ↑k * (↑k + 1) * (N f - N ((a b) f)) - 2 * ↑k * (∑ x ∈ S, N ((a x) f) - ∑ x ∈ S, N ((a b) ((a x) f))) + (∑ x ∈ S, ∑ x_1 ∈ S, N ((a x_1) ((a x) f)) - ∑ x ∈ S, ∑ x_1 ∈ S, N ((a b) ((a x_1) ((a x) f))))
      simp only [aa, map_neg, ng] at h1
      --> h1 : 0 ≤ ↑k * (↑k + 1) * (N f - N ((a b) f)) - 2 * ↑k * (∑ x ∈ S, N ((a x) f) - ∑ x ∈ S, N ((a x) ((a b) f))) + (… - ∑ x ∈ S, ∑ x_1 ∈ S, N ((a x_1) ((a x) ((a b) f))))
      simp only [sum_insert hb, z, sum_add_distrib, map_zero, show N 0 = 0 by simp [N]]
      --> ⊢ 0 ≤ ↑k * (↑k + 1) * N f - 2 * ↑k * (N ((a b) f) + ∑ i ∈ S, N ((a i) f)) + (0 + ∑ j ∈ S, N ((a j) ((a b) f)) + (∑ x ∈ S, N ((a b) ((a x) f)) + ∑ x ∈ S, ∑ j ∈ S, N ((a j) ((a x) f))))
      simp only [fun i => aa i f, ng]
      --> ⊢ 0 ≤ … + (0 + ∑ j ∈ S, N ((a j) ((a b) f)) + (∑ j ∈ S, N ((a j) ((a b) f)) + …))
      push_cast at h2; /-> h2 : 0 ≤ (↑k - 1) * (↑k - 1 + 1) * N ((a b) f) - 2 * (↑k - 1) * ∑ i ∈ S, N ((a i) ((a b) f)) + … -/ linear_combination h1 + h2
  have := H univ 9 K.v
  --> this : 0 ≤ ↑9 * (↑9 + 1) * N K.v - 2 * ↑9 * ∑ i, N ((a i) K.v) + ∑ i, ∑ j, N ((a j) ((a i) K.v))
  simp only [Fintype.sum_prod_type, N, a, g0, g1, g2, Fintype.sum_bool, sum_add_distrib] at this ⊢
  push_cast at this; linarith
end CAR
end PartFk

section PartMa
abbrev CF := Fin 10 → Space
def pd (i : Fin 10) (k : Fin 3) (u : CF → ℝ) (x : CF) := fderiv ℝ u x (Pi.single i (ee k))
def TT (i : Fin 10) (u : CF → ℝ) (x : CF) := ∑ k, pd i k u x ^ 2
def Sm (u : CF → ℝ) := ContDiff ℝ (⊤ : ℕ∞) u ∧ HasCompactSupport u
def VS (v : Space → ℝ) (U : Space → Space → ℝ) (x : CF) := ∑ i, v (x i) + ∑ i, ∑ j ∈ Iio i, U (x i) (x j)
def Es (α : ℝ) (V u : CF → ℝ) := ∫ x, α * ∑ i, TT i u x + V x * u x ^ 2
def dn (α : ℝ) (v : Space → ℝ) (U : Space → Space → ℝ) (u : CF → ℝ) (i j) (x : CF) := α * TT i u x + (v (x i) + 9 / 2 * U (x i) (x j)) * u x ^ 2
def CC {Y} [TopologicalSpace Y] (f : Y → ℝ) := Continuous f ∧ HasCompactSupport f
section
variable {Y Z : Type} [TopologicalSpace Y] [TopologicalSpace Z] {f g : Y → ℝ}
lemma CC.add (a : CC f) (b : CC g) : CC fun x => f x + g x := ⟨a.1.add b.1, a.2.add b.2⟩
lemma CC.mul (a : CC f) (g : Y → ℝ) (b : Continuous g := by fun_prop) : CC fun x => g x * f x := ⟨b.mul a.1, a.2.mul_left⟩
lemma CC.sq (a : CC f) : CC fun x => f x ^ 2 := by simpa only [pow_two] using a.mul f a.1
lemma CC.I [MeasurableSpace Y] [OpensMeasurableSpace Y] {μ : Measure Y} [IsFiniteMeasureOnCompacts μ] (a : CC f) : Integrable f μ := a.1.integrable_of_hasCompactSupport a.2
lemma CC.comp [T2Space Z] (a : CC f) (u : Z → Y) (r : Y → Z) (h : ∀ z, r (u z) = z) (hu : Continuous u := by fun_prop) (hr : Continuous r := by fun_prop) : CC fun z => f (u z) :=
  ⟨a.1.comp hu, .intro (a.2.isCompact.image hr) fun z hz => image_eq_zero_of_notMem_tsupport fun m => hz ⟨_, m, h z⟩⟩
end
lemma pd_cont {u} (h : ContDiff ℝ (⊤ : ℕ∞) u) (i k) : Continuous (pd i k u) := (h.continuous_fderiv (by simp)).clm_apply continuous_const
section
variable {u : CF → ℝ}
lemma Sm.cc (h : Sm u) : CC u := ⟨h.1.continuous, h.2⟩
lemma Sm.df (h : Sm u) (x) : HasFDerivAt u (fderiv ℝ u x) x := (h.1.differentiable (by simp) x).hasFDerivAt
lemma Sm.tt (h : Sm u) (i) : CC (TT i u) := by
  have this (k) : CC fun x => pd i k u x ^ 2 := CC.sq ⟨pd_cont h.1 i k, h.2.fderiv_apply ℝ _⟩
  unfold TT; simp only [Fin.sum_univ_three]; /-> ⊢ CC fun x => pd i 0 u x ^ 2 + pd i 1 u x ^ 2 + pd i 2 u x ^ 2 -/ exact ((this 0).add (this 1)).add (this 2)
lemma Sm.smul (h : Sm u) (c : ℝ) : Sm fun x => c * u x := ⟨contDiff_const.mul h.1, h.2.mul_left⟩
lemma TT_smul (c : ℝ) (i x) : TT i (fun x => c * u x) x = c ^ 2 * TT i u x := by
  change TT i (c • u) x = _
  --> ⊢ TT i (c • u) x = c ^ 2 * TT i u x
  simp [TT, pd, fderiv_const_smul_field, mul_pow, mul_sum]
abbrev PM := Equiv.Perm (Fin 10)
def pL (p : PM) : CF ≃L[ℝ] CF := (LinearEquiv.funCongrLeft ℝ Space p).toContinuousLinearEquiv
lemma Sm.perm (h : Sm u) (p : PM) : Sm fun x => u (x ∘ p) := ⟨h.1.comp (pL p).contDiff, h.2.comp_homeomorph (pL p).toHomeomorph⟩
lemma TT_perm (p : PM) (i x) : TT (p i) (fun x => u (x ∘ p)) x = TT i u (x ∘ p) := by
  change TT _ (u ∘ pL p) x = _
  --> ⊢ TT (p i) (u ∘ ⇑(pL p)) x = TT i u (x ∘ ⇑p)
  simp only [TT, pd, (pL p).comp_right_fderiv, ContinuousLinearMap.comp_apply]
  --> ⊢ ∑ x_1, (fderiv ℝ u ((pL p) x)) (↑(pL p) (Pi.single (p i) (ee x_1))) ^ 2 = ∑ k, (fderiv ℝ u (x ∘ ⇑p)) (Pi.single i (ee k)) ^ 2
  refine sum_congr rfl fun k _ => ?_
  --> k : Fin 3;  x✝ : k ∈ univ  ⊢ (fderiv ℝ u ((pL p) x)) (↑(pL p) (Pi.single (p i) (ee k))) ^ 2 = …
  congr 2; funext j; change (Pi.single (p i) (ee k) : CF) (p j) = _; /-> j : Fin 10  ⊢ Pi.single (p i) (ee k) (p j) = Pi.single i (ee k) j -/ simp [Pi.single_apply]
lemma int_perm (p : PM) (f : CF → ℝ) : ∫ x : CF, f (x ∘ p) = ∫ x, f x :=
  (volume_preserving_arrowCongr' p.symm (.refl Space) (.id _)).integral_comp' f
lemma Sm.slice (h : Sm u) (i : Fin 10) (r) : ∃ f : SS, HasCompactSupport f ∧ (∀ y, u (i.insertNth y r) = f y) ∧ (Integrable fun y => TT i u (i.insertNth y r)) ∧ ∫ y, TT i u (i.insertNth y r) = KI f f := by
  have e (y : Space) : (i.insertNth y r : CF) = Function.update (i.insertNth 0 r) i y := by simp
  have c := (h.cc.comp (fun y => i.insertNth y r) (· i) (by simp)).2
  --> c : HasCompactSupport fun z => u (i.insertNth z r)
  let f : SS := c.toSchwartzMap (by rw [funext fun y => congrArg u (e y)]; /-> ⊢ ContDiff ℝ ↑⊤ fun y => u (Function.update (i.insertNth 0 r) i y) -/ exact h.1.comp (contDiff_update ..))
  refine ⟨f, c, fun _ => rfl, ((h.tt i).comp (fun y => i.insertNth y r) (· i) (by simp)).I, ?_⟩
  --> ⊢ ∫ (y : Space), TT i u (i.insertNth y r) = (KI f) f
  have this (k y) : pd i k u (i.insertNth y r) = DD k f y := by
    have := (h.df _).comp y (hasFDerivAt_update (𝕜 := ℝ) (i.insertNth 0 r : CF) (i := i) y)
    --> this : HasFDerivAt (u ∘ Function.update (i.insertNth 0 r) i) (fderiv ℝ u (Function.update (i.insertNth 0 r) i y) ∘SL ContinuousLinearMap.pi (Pi.single i (ContinuousLinearMap.id ℝ Space))) y
    rw [DD_ap, show ⇑f = u ∘ Function.update (i.insertNth 0 r) i from funext fun y => congrArg u (e y), this.fderiv]
    --> ⊢ pd i k u (i.insertNth y r) = (fderiv ℝ u (Function.update (i.insertNth 0 r) i y) ∘SL ContinuousLinearMap.pi (Pi.single i (ContinuousLinearMap.id ℝ Space))) (ee k)
    simp [pd]; congr 1; funext j; /-> j : Fin 10  ⊢ Pi.single i (ee k) j = (Pi.single i (ContinuousLinearMap.id ℝ Space) j) (ee k) -/ by_cases hj : j = i <;> simp [hj]
  simp only [TT, this, KI_ap, OV_ap, sq]; /-> ⊢ ∫ (y : Space), ∑ x, ((DD x) f) y * ((DD x) f) y = ∑ x, ∫ (x_1 : Space), ((DD x) f) x_1 * ((DD x) f) x_1 -/ exact integral_finsetSum _ fun _ _ => Imul1 ..
lemma Sm.hardy (h : Sm u) (i : Fin 10) (c : CF → Space) (hc : Continuous c) (hi : ∀ r, ∃ A, ∀ y, c (i.insertNth y r) = A) :
    (∀ᵐ x : CF, x i ≠ c x) ∧ (Integrable fun x => (‖x i - c x‖ ^ 2)⁻¹ * u x ^ 2) ∧ ∫ x, (‖x i - c x‖ ^ 2)⁻¹ * u x ^ 2 ≤ 4 * ∫ x, TT i u x := by
  have ae : ∀ᵐ x : CF, x i ≠ c x := by
    have m := (volume_preserving_piFinSuccAbove (fun _ : Fin 10 => Space) i)
    --> m : MeasurePreserving (⇑(MeasurableEquiv.piFinSuccAbove (fun x => Space) i)) volume volume
    have : ∀ᵐ z : (Fin 9 → Space) × Space ∂volume.prod volume, z.2 ≠ c (i.insertNth z.2 z.1) := by
      rw [Measure.ae_prod_iff_ae_ae (isOpen_ne_fun (by fun_prop) (by fun_prop)).measurableSet]
      --> ⊢ ∀ᵐ (x : Fin 9 → Space) (y : Space), (x, y).2 ≠ c (i.insertNth (x, y).2 (x, y).1)
      refine .of_forall fun r => ?_
      --> r : Fin 9 → Space  ⊢ ∀ᵐ (y : Space), (r, y).2 ≠ c (i.insertNth (r, y).2 (r, y).1)
      obtain ⟨A, e⟩ := hi r; simp only [e]; /-> A : Space;  e : ∀ (y : Space), c (i.insertNth y r) = A  ⊢ ∀ᵐ (y : Space), y ≠ A -/ exact Measure.ae_ne _ _
    simpa using (Measure.measurePreserving_swap.comp m).quasiMeasurePreserving.ae this
  let F (n : ℕ) (x : CF) := (‖x i - c x‖ ^ 2 + 1 / (n + 1))⁻¹ * u x ^ 2
  have C (n) : CC (F n) := h.cc.sq.mul _ (Continuous.inv₀ (by fun_prop) fun x => by positivity)
  have P (n x) : 0 ≤ F n x := by positivity
  have B (n) : ∫ x, F n x ≤ 4 * ∫ x, TT i u x := by
    rw [insR i (C n).I, insR i (h.tt i).I, ← integral_const_mul]
    --> ⊢ ∫ (r : Fin 9 → Space) (y : Space), F n (i.insertNth y r) ≤ ∫ (a : Fin 9 → Space), 4 * ∫ (y : Space), TT i u (i.insertNth y a)
    refine integral_mono (insI i (C n).I).integral_prod_right ((insI i (h.tt i).I).integral_prod_right.const_mul _) fun r => ?_
    --> r : Fin 9 → Space
    --> ⊢ ∫ (y : Space), F n (i.insertNth y r) ≤ 4 * ∫ (y : Space), TT i u (i.insertNth y r)
    obtain ⟨A, e⟩ := hi r
    --> A : Space;  e : ∀ (y : Space), c (i.insertNth y r) = A
    obtain ⟨f, a, b, -, d⟩ := h.slice i r
    --> f : SS;  a : HasCompactSupport ⇑f;  b : ∀ (y : Space), u (i.insertNth y r) = f y
    --> d : ∫ (y : Space), TT i u (i.insertNth y r) = (KI f) f
    simp only [F, e, b, d, Fin.insertNth_apply_same, inv_mul_eq_div]
    --> ⊢ ∫ (y : Space), f y ^ 2 / (‖y - A‖ ^ 2 + 1 / (↑n + 1)) ≤ 4 * (KI f) f
    exact _root_.hardy f a A (by positivity)
  have m : AEStronglyMeasurable (fun x : CF => (‖x i - c x‖ ^ 2)⁻¹ * u x ^ 2) volume := by
    have := h.cc.1; /-> this : Continuous u -/ exact Measurable.aestronglyMeasurable (by fun_prop)
  have p : 0 ≤ᵐ[volume] fun x : CF => (‖x i - c x‖ ^ 2)⁻¹ * u x ^ 2 := .of_forall fun x => by positivity
  have L : ∫⁻ x : CF, .ofReal ((‖x i - c x‖ ^ 2)⁻¹ * u x ^ 2) ≤ .ofReal (4 * ∫ x, TT i u x) := by
    refine le_of_tendsto' (lintegral_tendsto_of_tendsto_of_monotone (f := fun n x => .ofReal (F n x)) (fun n => (C n).1.measurable.ennreal_ofReal.aemeasurable)
      (.of_forall fun x a b ab => by dsimp only [F]; gcongr) (ae.mono fun x hx => ENNReal.tendsto_ofReal ?_)) fun n => ?_
    --> x : CF;  hx : x i ≠ c x
    --> ⊢ Filter.Tendsto (fun n => F n x) Filter.atTop (nhds ((‖x i - c x‖ ^ 2)⁻¹ * u x ^ 2))
    · simpa [F] using (((tendsto_one_div_add_atTop_nhds_zero_nat (𝕜 := ℝ)).const_add (‖x i - c x‖ ^ 2)).inv₀ (by simpa [sub_eq_zero])).mul_const (u x ^ 2)
    --> n : ℕ  ⊢ ∫⁻ (x : CF), ENNReal.ofReal (F n x) ≤ ENNReal.ofReal (4 * ∫ (x : CF), TT i u x)
    · rw [← ofReal_integral_eq_lintegral_ofReal (C n).I (.of_forall (P n))]; /-> ⊢ ENNReal.ofReal (∫ (x : CF), F n x ∂volume) ≤ ENNReal.ofReal (4 * ∫ (x : CF), TT i u x) -/ exact ENNReal.ofReal_le_ofReal (B n)
  refine ⟨ae, ⟨m, (hasFiniteIntegral_iff_ofReal p).2 (L.trans_lt ENNReal.ofReal_lt_top)⟩, ?_⟩
  --> ⊢ ∫ (x : CF), (‖x i - c x‖ ^ 2)⁻¹ * u x ^ 2 ≤ 4 * ∫ (x : CF), TT i u x
  rw [integral_eq_lintegral_of_nonneg_ae p m]
  --> ⊢ (∫⁻ (a : CF), ENNReal.ofReal ((‖a i - c a‖ ^ 2)⁻¹ * u a ^ 2)).toReal ≤ 4 * ∫ (x : CF), TT i u x
  exact ENNReal.toReal_le_of_le_ofReal ((integral_nonneg (P 0)).trans (B 0)) L
end
lemma offd (f : Fin 10 → Fin 10 → ℝ) : ∑ i, ∑ j ∈ Iio i, (f i j + f j i) = ∑ i, ∑ j, f i j - ∑ i, f i i := by
  simp only [← filter_gt_eq_Iio, sum_filter]; simp [Fin.sum_univ_succ]; ring
lemma avg (f : Fin 10 → Fin 10 → ℝ) (h : ∀ p : PM, 0 ≤ ∑ t : PM, f ((t * p) 0) ((t * p) 1)) : 0 ≤ ∑ i, ∑ j ∈ Iio i, (f i j + f j i) := by
  have H (i j : Fin 10) (n : i ≠ j) : 0 ≤ ∑ t : PM, f (t i) (t j) := by
    have : ∀ i j : Fin 10, i ≠ j → let p := Equiv.swap 0 i * Equiv.swap 1 (Equiv.swap 0 i j); p 0 = i ∧ p 1 = j := by decide
    obtain ⟨p, a, b⟩ : ∃ p : PM, p 0 = i ∧ p 1 = j := ⟨_, this i j n⟩
    simpa only [Equiv.Perm.mul_apply, a, b] using h p
  have : 0 ≤ ∑ t : PM, ∑ i, ∑ j ∈ Iio i, (f (t i) (t j) + f (t j) (t i)) := by
    rw [sum_comm]; refine sum_nonneg fun i _ => ?_
    --> i : Fin 10;  x✝ : i ∈ univ  ⊢ 0 ≤ ∑ x, ∑ j < i, (f (x i) (x j) + f (x j) (x i))
    rw [sum_comm]; refine sum_nonneg fun j hj => ?_
    --> j : Fin 10;  hj : j ∈ Iio i  ⊢ 0 ≤ ∑ x, (f (x i) (x j) + f (x j) (x i))
    rw [sum_add_distrib]; /-> ⊢ 0 ≤ ∑ x, f (x i) (x j) + ∑ x, f (x j) (x i) -/ exact add_nonneg (H _ _ (mem_Iio.1 hj).ne') (H _ _ (mem_Iio.1 hj).ne)
  by_contra! n
  --> n : ∑ i, ∑ j < i, (f i j + f j i) < 0  ⊢ False
  refine this.not_gt (sum_neg (fun t _ => ?_) ⟨1, mem_univ _⟩)
  --> t : PM;  x✝ : t ∈ univ  ⊢ ∑ i, ∑ j < i, (f (t i) (t j) + f (t j) (t i)) < 0
  rw [offd] at n
  --> n : ∑ i, ∑ j, f i j - ∑ i, f i i < 0
  rwa [offd fun i j => f (t i) (t j), Equiv.sum_comp t fun i => f i i, Equiv.sum_comp t fun i => ∑ j, f i (t j), sum_congr rfl fun i _ => Equiv.sum_comp t (f i)]
def sg {n} (p : Equiv.Perm (Fin n)) : ℝ := ((Equiv.Perm.sign p : ℤ) : ℝ)
lemma sg_mul {n} (p q : Equiv.Perm (Fin n)) : sg (p * q) = sg p * sg q := by simp [sg]
lemma sg_sq {n} (p : Equiv.Perm (Fin n)) : sg p ^ 2 = 1 := by rcases Int.units_eq_one_or (Equiv.Perm.sign p) with h | h <;> simp [sg, h]
lemma sg_swap {n} {i j : Fin n} (h : i ≠ j) : sg (Equiv.swap i j) = -1 := by simp [sg, h]
lemma pauli_perm {Y : Type} {n} (s : Fin n → Bool) {u : (Fin n → Y) → ℝ} (h : ∀ i j, i ≠ j → s i = s j → ∀ x, u (x ∘ Equiv.swap i j) = -u x)
    (p : Equiv.Perm (Fin n)) (hp : ∀ i, s (p i) = s i) (x) : u (x ∘ p) = sg p * u x := by
  by_cases e : ∀ i, p i = i
  --> e : ∀ (i : Fin n), p i = i
  · rw [show p = 1 from Equiv.ext e]; /-> ⊢ u (x ∘ ⇑1) = sg 1 * u x -/ simp [sg]
  --> e : ¬∀ (i : Fin n), p i = i
  push Not at e; obtain ⟨i, e⟩ := e
  --> i : Fin n;  e : p i ≠ i
  have := pauli_perm s h (Equiv.swap i (p i) * p) (fun j => by have := hp i; have := hp j; simp [Equiv.swap_apply_def]; grind) (x ∘ Equiv.swap i (p i))
  --> this : u ((x ∘ ⇑(Equiv.swap i (p i))) ∘ ⇑(Equiv.swap i (p i) * p)) = sg (Equiv.swap i (p i) * p) * u (x ∘ ⇑(Equiv.swap i (p i)))
  rw [h _ _ e.symm (hp i).symm, sg_mul, sg_swap e.symm] at this
  --> this : u ((x ∘ ⇑(Equiv.swap i (p i))) ∘ ⇑(Equiv.swap i (p i) * p)) = -1 * sg p * -u x
  simpa [Function.comp_def] using this
termination_by p.support.card
decreasing_by exact Equiv.Perm.card_support_swap_mul e
lemma spinful {n} (s : Fin n → Bool) {u : (Fin n → Space) → ℝ} (h : ∀ i j, i ≠ j → s i = s j → ∀ x, u (x ∘ Equiv.swap i j) = -u x) :
    ∃ Ψ : (Fin n → Bool) → (Fin n → Space) → ℝ, (∀ σ x (p : Equiv.Perm (Fin n)), Ψ (σ ∘ p) (x ∘ p) = sg p * Ψ σ x) ∧
      ∀ σ, ∃ (k : ℝ) (p : Equiv.Perm (Fin n)), (σ = s → k ≠ 0) ∧ Ψ σ = fun x => k * u (x ∘ p) := by
  let Ψ (σ : Fin n → Bool) (x : Fin n → Space) := ∑ p : Equiv.Perm (Fin n), if σ ∘ p = s then sg p * u (x ∘ p) else 0
  have A (σ x) (p : Equiv.Perm (Fin n)) : Ψ σ x = sg p * Ψ (σ ∘ p) (x ∘ p) := by
    simp only [Ψ]; rw [← Equiv.sum_comp (Equiv.mulLeft p), mul_sum]; /-> ⊢ (∑ i, if σ ∘ ⇑((Equiv.mulLeft p) i) = s then sg ((Equiv.mulLeft p) i) * u (x ∘ ⇑((Equiv.mulLeft p) i)) else 0) = ∑ i, sg p * if (σ ∘ ⇑p) ∘ ⇑i = s then sg i * u ((x ∘ ⇑p) ∘ ⇑i) else 0 -/ simp [sg_mul, Function.comp_assoc, mul_assoc]
  refine ⟨Ψ, fun σ x p => by rw [A σ x p, ← mul_assoc, ← sq, sg_sq, one_mul], fun σ => ?_⟩
  --> σ : Fin n → Bool
  by_cases e : ∃ p : Equiv.Perm (Fin n), σ ∘ p = s
  --> e : ∃ p, σ ∘ ⇑p = s
  · obtain ⟨p, e⟩ := e
    --> p : Equiv.Perm (Fin n);  e : σ ∘ ⇑p = s
    refine ⟨sg p * ∑ q : Equiv.Perm (Fin n), if s ∘ q = s then 1 else 0, p, fun _ => mul_ne_zero (by simp [sg]) (by simp; exact ⟨1, rfl⟩), funext fun x => ?_⟩
    --> x : Fin n → Space  ⊢ Ψ σ x = (sg p * ∑ q, if s ∘ ⇑q = s then 1 else 0) * u (x ∘ ⇑p)
    rw [A σ x p, e, mul_assoc, sum_mul]; congr 1; refine sum_congr rfl fun q _ => ?_
    --> q : Equiv.Perm (Fin n);  x✝ : q ∈ univ
    --> ⊢ (if s ∘ ⇑q = s then sg q * u ((x ∘ ⇑p) ∘ ⇑q) else 0) = (if s ∘ ⇑q = s then 1 else 0) * u (x ∘ ⇑p)
    split_ifs with hq
    --> hq : s ∘ ⇑q = s  ⊢ sg q * u ((x ∘ ⇑p) ∘ ⇑q) = 1 * u (x ∘ ⇑p)
    · rw [pauli_perm s h q (congrFun hq), ← mul_assoc, ← sq, sg_sq]
    --> hq : ¬s ∘ ⇑q = s  ⊢ 0 = 0 * u (x ∘ ⇑p)
    · simp
  --> e : ¬∃ p, σ ∘ ⇑p = s
  · push Not at e; /-> e : ∀ (p : Equiv.Perm (Fin n)), σ ∘ ⇑p ≠ s -/ exact ⟨0, 1, fun h => (e 1 h).elim, by simp [Ψ, e]⟩
lemma sum_Iio9 (f : Fin 10 → ℝ) : ∑ i, ∑ j ∈ Iio i, (f i + f j) = 9 * ∑ i, f i := by
  rw [offd fun i _ => f i]; simp [← mul_sum]; ring
lemma spin_red {α v U u} (hu : Sm u) (hp : Pauli 5 u) (hv : Continuous v) (hU : Continuous ↿U) (sU : ∀ x y, U x y = U y x)
    (H : ∀ Ψ : (Fin 10 → Bool) → CF → ℝ, (∀ σ, Sm (Ψ σ)) → (∀ σ x (p : PM), Ψ (σ ∘ p) (x ∘ p) = sg p * Ψ σ x) → 0 ≤ ∑ σ, ∫ x, dn α v U (Ψ σ) 0 1 x) :
    0 ≤ Es α (VS v U) u := by
  obtain ⟨Ψ, A, B⟩ := spinful (fun i : Fin 10 => decide (i.1 < 5)) (u := u) fun i j n e => hp i j n (by simpa using e)
  --> Ψ : (Fin 10 → Bool) → (Fin 10 → Space) → ℝ
  --> A : ∀ (σ : Fin 10 → Bool) (x : Fin 10 → Space) (p : Equiv.Perm (Fin 10)), Ψ (σ ∘ ⇑p) (x ∘ ⇑p) = sg p * Ψ σ x
  --> B : ∀ (σ : Fin 10 → Bool), ∃ k p, ((σ = fun i => decide (↑i < 5)) → k ≠ 0) ∧ Ψ σ = fun x => k * u (x ∘ ⇑p)
  choose k p hk e using B
  --> k : (Fin 10 → Bool) → ℝ;  p : (Fin 10 → Bool) → Equiv.Perm (Fin 10)
  --> hk : ∀ (σ : Fin 10 → Bool), (σ = fun i => decide (↑i < 5)) → k σ ≠ 0
  --> e : ∀ (σ : Fin 10 → Bool), Ψ σ = fun x => k σ * u (x ∘ ⇑(p σ))
  have H := H Ψ (fun σ => e σ ▸ (hu.perm _).smul _) A
  --> H : 0 ≤ ∑ σ, ∫ (x : CF), dn α v U (Ψ σ) 0 1 x
  let E (u i j) := ∫ x, dn α v U u i j x
  have Ep (u : CF → ℝ) (k : ℝ) (p : PM) (i j) : E (fun x => k * u (x ∘ p)) i j = k ^ 2 * E u (p⁻¹ i) (p⁻¹ j) := by
    simp only [E]; rw [← int_perm p (dn _ _ _ u _ _), ← integral_const_mul]; congr 1; ext x
    --> x : CF  ⊢ dn α v U (fun x => k * u (x ∘ ⇑p)) i j x = k ^ 2 * dn α v U u (p⁻¹ i) (p⁻¹ j) (x ∘ ⇑p)
    simp only [dn, TT_smul, ← TT_perm]; simp; /-> ⊢ α * (k ^ 2 * TT i (fun x => u (x ∘ ⇑p)) x) + (v (x i) + 9 / 2 * U (x i) (x j)) * (k * u (x ∘ ⇑p)) ^ 2 = k ^ 2 * (α * TT i (fun x => u (x ∘ ⇑p)) x + (v (x i) + 9 / 2 * U (x i) (x j)) * u (x ∘ ⇑p) ^ 2) -/ ring
  have I (i j) : Integrable (dn α v U u i j) := (((hu.tt i).mul _).add (hu.cc.sq.mul fun x => v (x i) + 9 / 2 * U (x i) (x j))).I
  have H1 (t : PM) : 0 ≤ ∑ σ, E (Ψ σ) (t 0) (t 1) := by
    refine H.trans (le_of_eq (Fintype.sum_equiv (Equiv.arrowCongr t (.refl Bool)) _ _ fun σ => ?_))
    --> σ : Fin 10 → Bool
    --> ⊢ ∫ (x : CF), dn α v U (Ψ σ) 0 1 x = E (Ψ ((Equiv.arrowCongr t (Equiv.refl Bool)) σ)) (t 0) (t 1)
    have : Ψ (Equiv.arrowCongr t (.refl Bool) σ) = fun x => sg t⁻¹ * Ψ σ (x ∘ t) := by
      ext x; rw [← A]; congr 1; funext i; /-> x : Fin 10 → Space;  i : Fin 10  ⊢ x i = ((x ∘ ⇑t) ∘ ⇑t⁻¹) i -/ simp
    rw [this, Ep, sg_sq]; /-> ⊢ ∫ (x : CF), dn α v U (Ψ σ) 0 1 x = 1 * E (Ψ σ) (t⁻¹ (t 0)) (t⁻¹ (t 1)) -/ simp [E]
  have H2 := sum_nonneg (s := univ) fun t _ => H1 t
  --> H2 : 0 ≤ ∑ i, ∑ σ, E (Ψ σ) (i 0) (i 1)
  have z (q : PM) : ∑ t : PM, E u (q (t 0)) (q (t 1)) = ∑ t : PM, E u (t 0) (t 1) := Equiv.sum_comp (Equiv.mulLeft q) fun t : PM => E u (t 0) (t 1)
  rw [sum_comm] at H2; simp only [e, Ep, ← mul_sum, z, ← sum_mul] at H2
  --> H2 : 0 ≤ (∑ i, k i ^ 2) * ∑ t, E u (t 0) (t 1)
  have H3 := nonneg_of_mul_nonneg_right H2 (sum_pos' (fun _ _ => sq_nonneg _) ⟨_, mem_univ _, sq_pos_iff.2 (hk _ rfl)⟩)
  --> H3 : 0 ≤ ∑ t, E u (t 0) (t 1)
  have H4 := avg (E u) fun q => H3.trans (Equiv.sum_comp (Equiv.mulRight q) fun t : PM => E u (t 0) (t 1)).ge
  --> H4 : 0 ≤ ∑ i, ∑ j < i, (E u i j + E u j i)
  have J (i j) (_ : j ∈ Iio i) := (I i j).fun_add (I j i)
  --> J : ∀ (i j : Fin 10), j ∈ Iio i → Integrable (fun i_1 => dn α v U u i j i_1 + dn α v U u j i i_1) volume
  simp only [E, ← integral_add (I ..) (I ..), ← integral_finsetSum _ (J _), ← integral_finsetSum univ fun i _ => integrable_finsetSum _ (J i)] at H4
  --> H4 : 0 ≤ ∫ (a : CF), ∑ i, ∑ i_1 < i, (dn α v U u i i_1 a + dn α v U u i_1 i a)
  refine nonneg_of_mul_nonneg_right (H4.trans (le_of_eq ?_)) (by norm_num : (0 : ℝ) < 9)
  --> ⊢ ∫ (a : CF), ∑ i, ∑ i_1 < i, (dn α v U u i i_1 a + dn α v U u i_1 i a) = 9 * Es α (VS v U) u
  rw [Es, ← integral_const_mul]; congr 1; ext x
  --> x : CF
  --> ⊢ ∑ i, ∑ i_1 < i, (dn α v U u i i_1 x + dn α v U u i_1 i x) = 9 * (α * ∑ i, TT i u x + VS v U x * u x ^ 2)
  have this (i j) : dn α v U u i j x + dn α v U u j i x = α * (TT i u x + TT j u x) + u x ^ 2 * (v (x i) + v (x j)) + 9 * u x ^ 2 * U (x i) (x j) := by
    simp only [dn, sU (x j)]; /-> ⊢ α * TT i u x + (v (x i) + 9 / 2 * U (x i) (x j)) * u x ^ 2 + (α * TT j u x + (v (x j) + 9 / 2 * U (x i) (x j)) * u x ^ 2) = … -/ ring
  simp only [this, VS]
  --> ⊢ ∑ x_1, ∑ x_2 < x_1, (α * (TT x_1 u x + TT x_2 u x) + u x ^ 2 * (v (x x_1) + v (x x_2)) + 9 * u x ^ 2 * U (x x_1) (x x_2)) = 9 * (α * ∑ i, TT i u x + (∑ i, v (x i) + ∑ i, ∑ j < i, U (x i) (x j)) * u x ^ 2)
  have a := sum_Iio9 (TT · u x); have b := sum_Iio9 (v <| x ·)
  --> a : ∑ i, ∑ j < i, (TT i u x + TT j u x) = 9 * ∑ i, TT i u x
  --> b : ∑ i, ∑ j < i, (v (x i) + v (x j)) = 9 * ∑ i, v (x i)
  simp only [sum_add_distrib, ← mul_sum] at a b ⊢
  --> a : ∑ x_1, ∑ x_2 < x_1, TT x_1 u x + ∑ x_1, ∑ x_2 < x_1, TT x_2 u x = 9 * ∑ x_1, TT x_1 u x
  --> b : ∑ x_1, ∑ x_2 < x_1, v (x x_1) + ∑ x_1, ∑ x_2 < x_1, v (x x_2) = 9 * ∑ x_1, v (x x_1)
  --> ⊢ α * (∑ x_1, ∑ x_2 < x_1, TT x_1 u x + ∑ x_1, ∑ x_2 < x_1, TT x_2 u x) + u x ^ 2 * (∑ x_1, ∑ x_2 < x_1, v (x x_1) + ∑ x_1, ∑ x_2 < x_1, v (x x_2)) + 9 * u x ^ 2 * ∑ i, ∑ i_1 < i, U (x i) (x i_1) = 9 * (α * ∑ x_1, TT x_1 u x + (∑ x_1, v (x x_1) + ∑ i, ∑ j < i, U (x i) (x j)) * u x ^ 2)
  rw [a, b]; /-> ⊢ α * (9 * ∑ x_1, TT x_1 u x) + u x ^ 2 * (9 * ∑ x_1, v (x x_1)) + … = … -/ ring

abbrev SC := 𝓢(Space, ℂ)
def so (φ : SC) (s : Bool) (x : XX) : ℂ := if x.1 = s then φ x.2 else 0
lemma so_dom (φ s) : Dom ww (so φ s) := by
  refine ⟨Measurable.ite (measurable_fst (measurableSet_singleton s)) (by fun_prop) measurable_const, ?_⟩
  --> ⊢ ∃ C, 0 ≤ C ∧ ∀ (x : XX), ‖so φ s x‖ ≤ C * ww x
  obtain ⟨C, h⟩ : ∃ C, ∀ x, (1 + ‖x‖) ^ 4 * ‖φ x‖ ≤ C := ⟨_, fun x => by simpa using SchwartzMap.one_add_le_sup_seminorm_apply (𝕜 := ℝ) (m := (4, 0)) le_rfl le_rfl φ x⟩
  have p : 0 ≤ C := le_trans (by positivity) (h 0)
  refine ⟨C, p, fun x => ?_⟩
  --> x : XX
  rw [ww, ← div_eq_mul_inv, le_div_iff₀' (by positivity), so]; split_ifs; /-> h✝ : x.1 = s  ⊢ (1 + ‖x.2‖) ^ 4 * ‖φ x.2‖ ≤ C -/ exacts [h _, by simpa]
lemma so_int (φ s) {f} (h : Dom ww f) : ∫ x, conj (so φ s x) * f x = ∫ y, conj (φ y) * f (s, y) := by
  rw [intX ((so_dom ..).ip h)]; /-> ⊢ ∑ s_1, ∫ (y : Space), (starRingEnd ℂ) (so φ s (s_1, y)) * f (s_1, y) = … -/ cases s <;> simp [so]
lemma spin_split {g : (Fin 10 → Bool) → CF → ℝ} (h : ∀ σ, CC (g σ)) : CC (fun z : Fin 10 → XX => g (z · |>.1) (z · |>.2)) ∧
    ∫ z : Fin 10 → XX, g (z · |>.1) (z · |>.2) = ∑ σ, ∫ x, g σ x := by
  have c : CC fun z : (Fin 10 → Bool) × CF => g z.1 z.2 := ⟨continuous_prod_of_discrete_left.2 fun σ => (h σ).1,
    .intro (isCompact_univ.prod (isCompact_iUnion fun σ => (h σ).2.isCompact)) fun z hz => image_eq_zero_of_notMem_tsupport fun m => hz ⟨trivial, Set.mem_iUnion.2 ⟨_, m⟩⟩⟩
  refine ⟨c.comp (fun z : Fin 10 → XX => ((z · |>.1), (z · |>.2))) (fun z i => (z.1 i, z.2 i)) fun _ => rfl, ?_⟩
  --> ⊢ (∫ (z : Fin 10 → XX), g (fun x => (z x).1) fun x => (z x).2) = ∑ σ, ∫ (x : CF), g σ x
  refine ((volume_measurePreserving_arrowProdEquivProdArrow Bool Space (Fin 10)).integral_comp' fun z => g z.1 z.2).trans ?_
  --> ⊢ ∫ (y : (Fin 10 → Bool) × (Fin 10 → Space)), g y.1 y.2 ∂volume = ∑ σ, ∫ (x : CF), g σ x
  rw [Measure.volume_eq_prod, integral_prod _ ((integrable_prod_iff c.1.aestronglyMeasurable).2 ⟨.of_forall fun σ => (h σ).I, .of_finite⟩), integral_fintype .of_finite]
  --> ⊢ ∑ x, volume.real {x} • ∫ (y : CF), g (x, y).1 (x, y).2 ∂volume = ∑ σ, ∫ (x : CF), g σ x
  refine sum_congr rfl fun σ _ => ?_
  --> σ : Fin 10 → Bool;  x✝ : σ ∈ univ
  --> ⊢ volume.real {σ} • ∫ (y : CF), g (σ, y).1 (σ, y).2 ∂volume = ∫ (x : CF), g σ x
  rw [Measure.real, volume_pi, Measure.pi_singleton]; /-> ⊢ (∏ i, volume {σ i}).toReal • ∫ (y : CF), g (σ, y).1 (σ, y).2 ∂volume = ∫ (x : CF), g σ x -/ simp [volB]
lemma mkFock {F : (Fin 10 → XX) → ℝ} (c : CC F) (A : ∀ i j, i ≠ j → ∀ z, F (z ∘ Equiv.swap i j) = -F z) : ∃ f : Fock, Lev 10 f ∧ ∀ z, f.1 (.ofFn z) = F z := by
  let f : LF := fun l => if l.length = 10 then F fun i => l[i.1]?.getD (true, 0) else 0
  have e (z) : f (.ofFn z) = F z := by simp only [f, List.length_ofFn, if_true, List.getElem?_ofFn]; /-> ⊢ ↑(F fun i => (if h : ↑i < 10 then some (z ⟨↑i, h⟩) else none).getD (true, 0)) = ↑(F z) -/ simp
  refine ⟨⟨f, fun n => ?_, fun p x y l => ?_, 11, fun l h => if_neg (by omega)⟩, fun l h => if_neg h, e⟩
  --> n : ℕ  ⊢ Dom WW fun x => f (List.ofFn x)
  · by_cases h : n = 10
    swap; /-> h : ¬n = 10 -/ simpa [f, h] using Dom.zero
    --> h : n = 10
    subst h; simp only [e]
    --> ⊢ Dom WW fun x => ↑(F x)
    have d := c.mul (fun z => (WW z)⁻¹) (by simp only [WW, ww, prod_inv_distrib, inv_inv]; /-> ⊢ Continuous fun z => ∏ x, (1 + ‖(z x).2‖) ^ 4 -/ fun_prop)
    --> d : CC fun x => (WW x)⁻¹ * F x
    obtain ⟨C, h⟩ := d.1.bounded_above_of_compact_support d.2
    --> C : ℝ;  h : ∀ (x : Fin 10 → XX), ‖(WW x)⁻¹ * F x‖ ≤ C
    refine ⟨Complex.measurable_ofReal.comp c.1.measurable, C, (norm_nonneg _).trans (h fun _ => (true, 0)), fun z => ?_⟩
    --> z : Fin 10 → XX  ⊢ ‖(fun x => ↑(F x)) z‖ ≤ C * WW z
    simpa [abs_of_pos (WW_pos z), inv_mul_le_iff₀' (WW_pos z)] using h z
  --> p : List XX;  x y : XX;  l : List XX  ⊢ f (p ++ x :: y :: l) = -f (p ++ y :: x :: l)
  · simp only [f, List.length_append, List.length_cons]
    --> ⊢ (if p.length + (l.length + 1 + 1) = 10 then ↑(F fun i => (p ++ x :: y :: l)[↑i]?.getD (true, 0)) else 0) = -if p.length + (l.length + 1 + 1) = 10 then ↑(F fun i => (p ++ y :: x :: l)[↑i]?.getD (true, 0)) else 0
    split_ifs with h; swap; /-> h : ¬p.length + (l.length + 1 + 1) = 10  ⊢ 0 = -0 -/ simp
    --> h : p.length + (l.length + 1 + 1) = 10
    --> ⊢ ↑(F fun i => (p ++ x :: y :: l)[↑i]?.getD (true, 0)) = -↑(F fun i => (p ++ y :: x :: l)[↑i]?.getD (true, 0))
    rw [← Complex.ofReal_neg, ← A ⟨p.length, by omega⟩ ⟨p.length + 1, by omega⟩ (by simp)]
    --> ⊢ … = ↑(F ((fun i => …) ∘ ⇑(Equiv.swap ⟨p.length, ⋯⟩ ⟨p.length + 1, ⋯⟩)))
    congr 2; funext i; simp only [Function.comp, Equiv.swap_apply_def, Fin.ext_iff]; congr 1
    --> i : Fin 10
    --> ⊢ (p ++ x :: y :: l)[↑i]? = (p ++ y :: x :: l)[↑(if ↑i = p.length then ⟨p.length + 1, ⋯⟩ else if ↑i = p.length + 1 then ⟨p.length, ⋯⟩ else i)]?
    split_ifs <;> grind
lemma cons1 {A B : Type} {n} (f : A → B) (a) (r : Fin n → A) : (fun i => f ((Fin.cons a r : Fin (n + 1) → A) i)) = Fin.cons (f a) fun i => f (r i) := Fin.comp_cons ..
lemma quadB {ι κ : Type} [Fintype ι] [Fintype κ] (H : ι → ι → ℝ) (f : ι → κ → Fock) {n} (l : ∀ i s, Lev n (f i s)) {G} (I : Integrable G)
    (h : ∀ r : Fin n → XX, ∑ s, ∑ i, ∑ j, H i j * rd ((f i s).1 (.ofFn r)) ((f j s).1 (.ofFn r)) ≤ G r) :
    ∑ i, ∑ j, H i j * ∑ s, BK (f i s) (f j s) ≤ (∫ r, G r) / n.factorial := by
  have J (s i j) (_ : j ∈ univ) := (lvI (f i s) (f j s) n).const_mul (H i j)
  --> J : ∀ (s : κ) (i j : ι), j ∈ univ → Integrable (fun x => H i j * rd (↑(f i s) (List.ofFn x)) (↑(f j s) (List.ofFn x))) volume
  have K (s i) (_ : i ∈ univ) := integrable_finsetSum _ (J s i)
  --> K : ∀ (s : κ), ∀ i ∈ univ, Integrable (fun a => ∑ i_1, H i i_1 * rd (↑(f i s) (List.ofFn a)) (↑(f i_1 s) (List.ofFn a))) volume
  have L (s) (_ : s ∈ univ) := integrable_finsetSum _ (K s)
  --> L : ∀ s ∈ univ, Integrable (fun a => ∑ i, ∑ i_1, H i i_1 * rd (↑(f i s) (List.ofFn a)) (↑(f i_1 s) (List.ofFn a))) volume
  have := integral_mono (integrable_finsetSum _ L) I h
  --> this : ∫ (x : Fin n → XX), ∑ i, ∑ i_1, ∑ i_2, H i_1 i_2 * rd (↑(f i_1 i) (List.ofFn x)) (↑(f i_2 i) (List.ofFn x)) ≤ ∫ (x : Fin n → XX), G x
  simp only [integral_finsetSum _ L, integral_finsetSum _ (K _), integral_finsetSum _ (J _ _), integral_const_mul] at this
  --> this : ∑ x, ∑ x_1, ∑ x_2, H x_1 x_2 * ∫ (a : Fin n → XX), rd (↑(f x_1 x) (List.ofFn a)) (↑(f x_2 x) (List.ofFn a)) ≤ ∫ (x : Fin n → XX), G x
  simp only [mul_sum, (l _ _).B, lv, ← mul_div_assoc]; simp only [← sum_div]
  --> ⊢ (∑ i, ∑ i_1, ∑ i_2, H i i_1 * ∫ (x : Fin n → XX), rd (↑(f i i_2) (List.ofFn x)) (↑(f i_1 i_2) (List.ofFn x))) / ↑n.factorial ≤ …
  gcongr ?_ / _
  --> ⊢ ∑ i, … ≤ ∫ (r : Fin n → XX), G r
  rwa [sum_comm, sum_congr rfl fun _ _ => sum_comm] at this
lemma SC.bd (φ : SC) (x) : ‖φ x‖ ≤ SchwartzMap.seminorm ℝ 0 0 φ := φ.norm_le_seminorm ℝ x
theorem many {M} (φ : Fin M → SC) (o : ∀ i j, ∫ x, conj (φ i x) * φ j x = if i = j then 1 else 0) (c α : ℝ) (v : BB) (U : Space → Space → ℝ)
    (hU : Continuous ↿U) (sU : ∀ x y, U x y = U y x) (H : Fin M → Fin M → ℝ) (W : Fin M × Fin M → Fin M × Fin M → ℝ)
    (h0 : ∀ K : CAR M Fock, 0 ≤ 10 * c * K.g0 + ∑ i, ∑ j, H i j * K.g1 i j + (∑ i, ∑ j, W i j * K.g2 i.1 i.2 j.1 j.2) / 2)
    (h1 : ∀ f : SS, ∑ i, ∑ j, H i j * rd (∫ x, conj (φ i x) * f x) (∫ x, conj (φ j x) * f x) ≤ α * KI f f + PV v f f)
    (h2 : ∀ f : Space × Space → ℝ, CC f → ∑ i, ∑ j, W i j * rd (∫ z, conj (φ i.1 z.1 * φ i.2 z.2) * f z) (∫ z, conj (φ j.1 z.1 * φ j.2 z.2) * f z) ≤ ∫ z, U z.1 z.2 * f z ^ 2)
    {u} (hu : Sm u) (hp : Pauli 5 u) : 0 ≤ Es α (VS (v · + c) U) u := by
  refine spin_red hu hp (by fun_prop) hU sU fun Ψ S A => ?_
  --> Ψ : (Fin 10 → Bool) → CF → ℝ;  S : ∀ (σ : Fin 10 → Bool), Sm (Ψ σ)
  --> A : ∀ (σ : Fin 10 → Bool) (x : Fin 10 → Space) (p : PM), Ψ (σ ∘ ⇑p) (x ∘ ⇑p) = sg p * Ψ σ x
  --> ⊢ 0 ≤ ∑ σ, ∫ (x : CF), dn α (fun x => v x + c) U (Ψ σ) 0 1 x
  obtain ⟨f, L, e⟩ := mkFock (spin_split fun σ => (S σ).cc).1 fun i j n z => (A (z · |>.1) (z · |>.2) (Equiv.swap i j)).trans (by rw [sg_swap n]; /-> i j : Fin 10;  n : i ≠ j;  z : Fin 10 → XX  ⊢ (-1 * Ψ (fun x => (z x).1) fun x => (z x).2) = -Ψ (fun x => (z x).1) fun x => (z x).2 -/ ring)
  --> f : ↥Fock;  L : Lev 10 f
  --> e : ∀ (z : Fin 10 → XX), ↑f (List.ofFn z) = ↑(Ψ (fun x => (z x).1) fun x => (z x).2)
  have o' (i s j t) : ∫ x, conj (so (φ i) s x) * so (φ j) t x = if s = t then if i = j then 1 else 0 else 0 := by
    rw [so_int _ _ (so_dom ..)]; /-> ⊢ ∫ (y : Space), (starRingEnd ℂ) ((φ i) y) * so (φ j) t (s, y) = if s = t then if i = j then 1 else 0 else 0 -/ by_cases h : s = t <;> simp [so, h, o]
  let a (i s) := anL (so_dom (φ i) s)
  have be {n f} (h : Lev (n + 1) f) : ∑ i, ∑ s, BK (a i s f) (a i s f) ≤ (n + 1) * BK f f := by
    rw [← Fintype.sum_prod_type']
    --> ⊢ ∑ x, (BK ((a x.1 x.2) f)) ((a x.1 x.2) f) ≤ (↑n + 1) * (BK f) f
    exact bessel (fun i : Fin M × Bool => so_dom (φ i.1) i.2) (fun i j => by rw [o']; grind) h
  have h0 := h0 ⟨BK, a, fun i s => crL (so_dom (φ i) s), f, fun f g => by simp only [BK_ap, lv_symm f g],
    fun f => tsum_nonneg fun n => by simp only [lv, rd_eq, ← sq]; positivity, fun _ _ => BK_adj _,
    fun i s j t f => by
      --> L : Lev 10 f✝;  e : ∀ (z : Fin 10 → XX), ↑f✝ (List.ofFn z) = ↑(Ψ (fun x => (z x).1) fun x => (z x).2)
      --> i : Fin M;  s : Bool;  j : Fin M;  t : Bool
      --> ⊢ (a i s) ((crL ⋯) f) = (if s = t then if i = j then 1 else 0 else 0) • f - (crL ⋯) ((a i s) f)
      ext l; refine (an_cr f.2.1 (so_dom ..) (so_dom ..) l).trans ?_
      --> l : List XX
      --> ⊢ (∫ (x : XX), (starRingEnd ℂ) (so (φ i) s x) * so (φ j) t x) * ↑f l - cr (so (φ j) t) (an (so (φ i) s) ↑f) l = ↑(… - (crL ⋯) ((a i s) f)) l
      rw [o']; /-> ⊢ … * ↑f l - cr (so (φ j) t) (an (so (φ i) s) ↑f) l = ↑((if s = t then if i = j then 1 else 0 else 0) • f - (crL ⋯) ((a i s) f)) l -/ split_ifs <;> simp [a, crL, anL],
    fun i j s t f => by ext l; /-> L : Lev 10 f✝;  e : ∀ (z : Fin 10 → XX), ↑f✝ (List.ofFn z) = ↑(Ψ (fun x => (z x).1) fun x => (z x).2);  i j : Fin M;  s t : Bool;  l : List XX  ⊢ ↑((a i s) ((a j t) f)) l = ↑(-(a j t) ((a i s) f)) l -/ exact an_an f.2.1 f.2.2.1 (so_dom ..) (so_dom ..) l,
    (be L).trans (by norm_num), fun t r => (be (n := 8) fun l h => by simp [a, L.ann _ l h]).trans (by norm_num only; /-> t : Fin M → ℝ;  r : Bool  ⊢ 9 * (BK (∑ j, t j • (a j r) f)) (∑ j, t j • (a j r) f) ≤ 9 * (BK (∑ j, t j • (a j r) f)) (∑ j, t j • (a j r) f) -/ rfl)⟩
  simp only [CAR.g0, CAR.g1, CAR.g2] at h0
  --> h0 : 0 ≤ 10 * c * (BK f) f + ∑ x, ∑ x_1, H x x_1 * ∑ x_2, (BK ((a x x_2) f)) ((a x_1 x_2) f) + (∑ x, ∑ x_1, W x x_1 * ∑ x_2, ∑ x_3, (BK ((a x.2 x_3) ((a x.1 x_2) f))) ((a x_1.2 x_3) ((a x_1.1 x_2) f))) / 2
  have ap (i s) (f : Fock) {n} (r : Fin n → XX) : (a i s f).1 (.ofFn r) = ∫ y, conj (φ i y) * f.1 (.ofFn (Fin.cons (s, y) r)) := by
    simp only [List.ofFn_cons]; /-> ⊢ ↑((a i s) f) (List.ofFn r) = ∫ (y : Space), (starRingEnd ℂ) ((φ i) y) * ↑f ((s, y) :: List.ofFn r) -/ exact so_int _ _ (f.2.1.hd _)
  have c0 (σ) := (S σ).cc.sq
  --> c0 : ∀ (σ : Fin 10 → Bool), CC fun x => Ψ σ x ^ 2
  have c1 (σ) := (((S σ).tt 0).mul fun _ => α).add ((c0 σ).mul fun x => v (x 0))
  --> c1 : ∀ (σ : Fin 10 → Bool), CC fun x => α * TT 0 (Ψ σ) x + v (x 0) * Ψ σ x ^ 2
  have c2 (σ) := (c0 σ).mul fun x => U (x 0) (x 1)
  --> c2 : ∀ (σ : Fin 10 → Bool), CC fun x => U (x 0) (x 1) * Ψ σ x ^ 2
  have e0 : BK f f = (∑ σ, ∫ x, Ψ σ x ^ 2) / (10).factorial := by
    rw [L.B, lv, ← (spin_split c0).2]; simp only [e]; /-> ⊢ (∫ (x : Fin 10 → XX), rd ↑(Ψ (fun x_1 => (x x_1).1) fun x_1 => (x x_1).2) ↑(Ψ (fun x_1 => (x x_1).1) fun x_1 => (x x_1).2)) / ↑(Nat.factorial 10) = (∫ (z : Fin 10 → XX), (Ψ (fun x => (z x).1) fun x => (z x).2) ^ 2) / ↑(Nat.factorial 10) -/ simp [rd, sq]
  have C1 := (spin_split c1).1
  --> C1 : CC fun z => (α * TT 0 (Ψ fun x => (z x).1) fun x => (z x).2) + v ((fun x => (z x).2) 0) * (Ψ (fun x => (z x).1) fun x => (z x).2) ^ 2
  have e1 := quadB H (fun i s => a i s f) (fun _ _ => L.ann _) (insI 0 C1.I).integral_prod_right fun r => by
    --> r : Fin 9 → XX
    --> ⊢ ∑ s, ∑ i, ∑ j, H i j * rd (↑((a i s) f) (List.ofFn r)) (↑((a j s) f) (List.ofFn r)) ≤ ∫ (x : XX), (α * TT 0 (Ψ fun x_1 => (Fin.insertNth 0 (x, r).1 (x, r).2 x_1).1) fun x_1 => (Fin.insertNth 0 (x, r).1 (x, r).2 x_1).2) + v ((fun x_1 => (Fin.insertNth 0 (x, r).1 (x, r).2 x_1).2) 0) * (Ψ (fun x_1 => (Fin.insertNth 0 (x, r).1 (x, r).2 x_1).1) fun x_1 => (Fin.insertNth 0 (x, r).1 (x, r).2 x_1).2) ^ 2
    rw [intX (C1.comp (fun y => Fin.insertNth 0 y r) (· 0) (by simp)).I]
    --> ⊢ … ≤ ∑ s, ∫ (y : Space), (α * TT 0 (Ψ fun x => (Fin.insertNth 0 (s, y) r x).1) fun x => (Fin.insertNth 0 (s, y) r x).2) + v ((fun x => (Fin.insertNth 0 (s, y) r x).2) 0) * (Ψ (fun x => (Fin.insertNth 0 (s, y) r x).1) fun x => (Fin.insertNth 0 (s, y) r x).2) ^ 2
    refine sum_le_sum fun s _ => ?_
    --> s : Bool;  x✝ : s ∈ univ
    --> ⊢ ∑ i, ∑ j, H i j * rd (↑((a i s) f) (List.ofFn r)) (↑((a j s) f) (List.ofFn r)) ≤ ∫ (y : Space), (α * TT 0 (Ψ fun x => (Fin.insertNth 0 (s, y) r x).1) fun x => (Fin.insertNth 0 (s, y) r x).2) + v ((fun x => (Fin.insertNth 0 (s, y) r x).2) 0) * (Ψ (fun x => (Fin.insertNth 0 (s, y) r x).1) fun x => (Fin.insertNth 0 (s, y) r x).2) ^ 2
    obtain ⟨g, -, b, i, d⟩ := (S (Fin.cons s (r · |>.1))).slice 0 (r · |>.2)
    --> g : SS;  b : ∀ (y : Space), Ψ (Fin.cons s fun x => (r x).1) (Fin.insertNth 0 y fun x => (r x).2) = g y
    --> i : Integrable (fun y => TT 0 (Ψ (Fin.cons s fun x => (r x).1)) (Fin.insertNth 0 y fun x => (r x).2)) volume
    --> d : ∫ (y : Space), TT 0 (Ψ (Fin.cons s fun x => (r x).1)) (Fin.insertNth 0 y fun x => (r x).2) = (KI g) g
    simp only [Fin.insertNth_zero', ap, e, cons1 Prod.fst, cons1 Prod.snd, Fin.cons_zero] at b i d ⊢
    --> b : ∀ (y : Space), Ψ (Fin.cons s fun x => (r x).1) (Fin.cons y fun x => (r x).2) = g y
    --> i : Integrable (fun y => TT 0 (Ψ (Fin.cons s fun x => (r x).1)) (Fin.cons y fun x => (r x).2)) volume
    --> d : ∫ (y : Space), TT 0 (Ψ (Fin.cons s fun x => (r x).1)) (Fin.cons y fun x => (r x).2) = (KI g) g
    --> ⊢ ∑ x, ∑ x_1, H x x_1 * rd (∫ (y : Space), (starRingEnd ℂ) ((φ x) y) * ↑(Ψ (Fin.cons s fun i => (r i).1) (Fin.cons y fun i => (r i).2))) (∫ (y : Space), (starRingEnd ℂ) ((φ x_1) y) * ↑(Ψ (Fin.cons s fun i => (r i).1) (Fin.cons y fun i => (r i).2))) ≤ ∫ (y : Space), α * TT 0 (Ψ (Fin.cons s fun i => (r i).1)) (Fin.cons y fun i => (r i).2) + v y * Ψ (Fin.cons s fun i => (r i).1) (Fin.cons y fun i => (r i).2) ^ 2
    simp only [b, sq]
    --> ⊢ ∑ x, ∑ x_1, H x x_1 * rd (∫ (y : Space), (starRingEnd ℂ) ((φ x) y) * ↑(g y)) (∫ (y : Space), (starRingEnd ℂ) ((φ x_1) y) * ↑(g y)) ≤ ∫ (y : Space), … + v y * (g y * g y)
    rw [integral_add (i.const_mul _) (Imul ..), integral_const_mul, d]; /-> ⊢ … ≤ α * (KI g) g + ∫ (a : Space), v a * (g a * g a) ∂volume -/ exact h1 g
  --> e1 : ∑ i, ∑ j, H i j * ∑ s, (BK ((a i s) f)) ((a j s) f) ≤ (∫ (r : Fin 9 → XX) (x : XX), (α * TT 0 (Ψ fun x_1 => (Fin.insertNth 0 (x, r).1 (x, r).2 x_1).1) fun x_1 => (Fin.insertNth 0 (x, r).1 (x, r).2 x_1).2) + v ((fun x_1 => (Fin.insertNth 0 (x, r).1 (x, r).2 x_1).2) 0) * (Ψ (fun x_1 => (Fin.insertNth 0 (x, r).1 (x, r).2 x_1).1) fun x_1 => (Fin.insertNth 0 (x, r).1 (x, r).2 x_1).2) ^ 2) / ↑(Nat.factorial 9)
  rw [← insR 0 C1.I, (spin_split c1).2] at e1
  --> e1 : … ≤ (∑ σ, ∫ (x : CF), α * TT 0 (Ψ σ) x + v (x 0) * Ψ σ x ^ 2) / ↑(Nat.factorial 9)
  have C2 := (spin_split c2).1
  --> C2 : CC fun z => U ((fun x => (z x).2) 0) ((fun x => (z x).2) 1) * (Ψ (fun x => (z x).1) fun x => (z x).2) ^ 2
  have I2 := (insI 0 C2.I).integral_prod_right
  --> I2 : Integrable (fun y => ∫ (x : XX), U ((fun x_1 => (Fin.insertNth 0 (x, y).1 (x, y).2 x_1).2) 0) ((fun x_1 => (Fin.insertNth 0 (x, y).1 (x, y).2 x_1).2) 1) * (Ψ (fun x_1 => (Fin.insertNth 0 (x, y).1 (x, y).2 x_1).1) fun x_1 => (Fin.insertNth 0 (x, y).1 (x, y).2 x_1).2) ^ 2) volume
  have e2 := quadB W (fun i (s : Bool × Bool) => a i.2 s.2 (a i.1 s.1 f)) (fun _ _ => (L.ann _).ann _) (insI 0 I2).integral_prod_right fun r => by
    --> r : Fin 8 → XX  ⊢ (long)
    simp only [Fin.insertNth_zero']
    --> ⊢ ∑ s, ∑ i, ∑ j, W i j * rd (↑((a i.2 s.2) ((a i.1 s.1) f)) (List.ofFn r)) (↑((a j.2 s.2) ((a j.1 s.1) f)) (List.ofFn r)) ≤ ∫ (x : XX) (x_1 : XX), U (Fin.cons x_1 (Fin.cons x r) 0).2 (Fin.cons x_1 (Fin.cons x r) 1).2 * (Ψ (fun x_2 => (Fin.cons x_1 (Fin.cons x r) x_2).1) fun x_2 => (Fin.cons x_1 (Fin.cons x r) x_2).2) ^ 2
    have D := C2.comp (fun z : XX × XX => Fin.cons z.1 (Fin.cons z.2 r)) (fun z => (z 0, z 1)) (fun _ => rfl)
    --> D : CC fun z => U ((fun x => (Fin.cons z.1 (Fin.cons z.2 r) x).2) 0) ((fun x => (Fin.cons z.1 (Fin.cons z.2 r) x).2) 1) * (Ψ (fun x => (Fin.cons z.1 (Fin.cons z.2 r) x).1) fun x => (Fin.cons z.1 (Fin.cons z.2 r) x).2) ^ 2
    rw [intX (D.I (μ := volume.prod volume)).integral_prod_right, Fintype.sum_prod_type_right]
    refine sum_le_sum fun t _ => ?_
    --> t : Bool;  x✝ : t ∈ univ  ⊢ (long)
    have D2 (s) := (D.comp (fun z : Space × Space => ((s, z.1), (t, z.2))) (fun z => (z.1.2, z.2.2)) fun _ => rfl).I (μ := volume.prod volume)
    --> D2 : ∀ (s : Bool), Integrable (fun z => U ((fun x => (Fin.cons ((s, z.1), t, z.2).1 (Fin.cons ((s, z.1), t, z.2).2 r) x).2) 0) ((fun x => (Fin.cons ((s, z.1), t, z.2).1 (Fin.cons ((s, z.1), t, z.2).2 r) x).2) 1) * (Ψ (fun x => (Fin.cons ((s, z.1), t, z.2).1 (Fin.cons ((s, z.1), t, z.2).2 r) x).1) fun x => (Fin.cons ((s, z.1), t, z.2).1 (Fin.cons ((s, z.1), t, z.2).2 r) x).2) ^ 2) (volume.prod volume)
    --> ⊢ (long)
    rw [integral_congr_ae (.of_forall fun y => intX (D.comp (·, (t, y)) Prod.fst fun _ => rfl).I), integral_finsetSum _ fun s _ => (D2 s).integral_prod_right]
    refine sum_le_sum fun s _ => ?_
    --> s : Bool;  x✝ : s ∈ univ  ⊢ (long)
    have g := (S (Fin.cons s (Fin.cons t (r · |>.1)))).cc.comp (fun z : Space × Space => Fin.cons z.1 (Fin.cons z.2 (r · |>.2))) (fun z => (z 0, z 1)) (fun _ => rfl)
    --> g : CC fun z => Ψ (Fin.cons s (Fin.cons t fun x => (r x).1)) (Fin.cons z.1 (Fin.cons z.2 fun x => (r x).2))
    --> ⊢ (long)
    rw [← integral_prod_symm _ (D2 s)]
    have Q {g : Space × Space → ℝ} (h : CC g) (p q : SC) : ∫ y, conj (q y) * ∫ x, conj (p x) * g (x, y) = ∫ z, conj (p z.1 * q z.2) * g z := by
      have := h.1
      --> this : Continuous g
      rw [Measure.volume_eq_prod, integral_prod_symm]
      --> ⊢ … = ∫ (y : Space) (x : Space), (starRingEnd ℂ) (p (x, y).1 * q (x, y).2) * ↑(g (x, y))
      · simp only [← integral_const_mul, map_mul, mul_assoc, mul_left_comm]
      --> ⊢ Integrable (fun z => (starRingEnd ℂ) (p z.1 * q z.2) * ↑(g z)) (volume.prod volume)
      exact Continuous.integrable_of_hasCompactSupport (by fun_prop) (h.2.comp_left Complex.ofReal_zero).mul_left
    simp only [ap, e, cons1 Prod.fst, cons1 Prod.snd, Q g]
    exact h2 _ g
  rw [← insR 0 I2, ← insR 0 C2.I, (spin_split c2).2] at e2
  --> e2 : ∑ i, ∑ j, W i j * ∑ s, (BK ((a i.2 s.2) ((a i.1 s.1) f))) ((a j.2 s.2) ((a j.1 s.1) f)) ≤ (∑ σ, ∫ (x : CF), U (x 0) (x 1) * Ψ σ x ^ 2) / ↑(Nat.factorial 8)
  have this (σ) : ∫ x, dn α (v · + c) U (Ψ σ) 0 1 x = c * (∫ x, Ψ σ x ^ 2) + (∫ x, α * TT 0 (Ψ σ) x + v (x 0) * Ψ σ x ^ 2) + 9 / 2 * ∫ x, U (x 0) (x 1) * Ψ σ x ^ 2 := by
    rw [← integral_const_mul, ← integral_const_mul, ← integral_add ((c0 σ).I.const_mul _) (c1 σ).I, ← integral_add (((c0 σ).I.const_mul _).fun_add (c1 σ).I) ((c2 σ).I.const_mul _)]
    --> ⊢ … = ∫ (a : CF), c * Ψ σ a ^ 2 + (α * TT 0 (Ψ σ) a + v (a 0) * Ψ σ a ^ 2) + 9 / 2 * (U (a 0) (a 1) * Ψ σ a ^ 2) ∂volume
    congr 1; ext; simp only [dn]; /-> x✝ : CF  ⊢ α * TT 0 (Ψ σ) x✝ + (v (x✝ 0) + c + 9 / 2 * U (x✝ 0) (x✝ 1)) * Ψ σ x✝ ^ 2 = c * Ψ σ x✝ ^ 2 + (α * TT 0 (Ψ σ) x✝ + v (x✝ 0) * Ψ σ x✝ ^ 2) + 9 / 2 * (U (x✝ 0) (x✝ 1) * Ψ σ x✝ ^ 2) -/ ring
  simp only [this, sum_add_distrib, ← mul_sum]
  --> ⊢ 0 ≤ ((c * ∑ i, ∫ (x : CF), Ψ i x ^ 2) + ∑ x, ∫ (x_1 : CF), α * TT 0 (Ψ x) x_1 + v (x_1 0) * Ψ x x_1 ^ 2) + 9 / 2 * ∑ i, ∫ (x : CF), U (x 0) (x 1) * Ψ i x ^ 2
  simp only [Fintype.sum_prod_type] at e2 h0
  --> e2 : ∑ x, ∑ x_1, ∑ x_2, ∑ x_3, W (x, x_1) (x_2, x_3) * ∑ x_4, ∑ x_5, (BK ((a x_1 x_5) ((a x x_4) f))) ((a x_3 x_5) ((a x_2 x_4) f)) ≤ …
  --> h0 : 0 ≤ … + (∑ x, ∑ x_1, ∑ x_2, ∑ x_3, W (x, x_1) (x_2, x_3) * ∑ x_4, ∑ x_5, (BK ((a x_1 x_5) ((a x x_4) f))) ((a x_3 x_5) ((a x_2 x_4) f))) / 2
  rw [e0] at h0
  --> h0 : 0 ≤ 10 * c * ((∑ σ, ∫ (x : CF), Ψ σ x ^ 2) / ↑(Nat.factorial 10)) + … + …
  rw [show Nat.factorial 10 = 3628800 from rfl] at h0; rw [show Nat.factorial 9 = 362880 from rfl] at e1; rw [show Nat.factorial 8 = 40320 from rfl] at e2
  --> e1 : … ≤ … / ↑362880;  e2 : … ≤ … / ↑40320
  --> h0 : 0 ≤ 10 * c * ((∑ σ, ∫ (x : CF), Ψ σ x ^ 2) / ↑3628800) + … + …
  push_cast at h0 e1 e2; /-> e1 : … ≤ … / 362880;  e2 : … ≤ … / 40320;  h0 : 0 ≤ 10 * c * ((∑ σ, ∫ (x : CF), Ψ σ x ^ 2) / 3628800) + … + … -/ linarith
end PartMa

section PartEn
lemma Sm.I {u} (h : Sm u) {V : CF → ℝ} (hV : Continuous V) : Integrable fun x => V x * u x ^ 2 := (h.cc.sq.mul V).I
lemma Sm.tI {u} (h : Sm u) : Integrable fun x => ∑ i, TT i u x := integrable_finsetSum _ fun i _ => (h.tt i).I
def KK (u : CF → ℝ) := ∑ i, ∫ x, TT i u x
lemma Es_eq {u} (h : Sm u) (α) {V : CF → ℝ} (hV : Integrable fun x => V x * u x ^ 2) : Es α V u = α * KK u + ∫ x, V x * u x ^ 2 := by
  rw [Es, integral_add (h.tI.const_mul _) hV, integral_const_mul, integral_finsetSum _ fun i _ => (h.tt i).I, KK]
lemma en_eq (u) : (molecule 10 5 nuclei).energy u = Es (1 / 2) (molecule 10 5 nuclei).potential u := by
  simp only [Particles.energy, Es, kinetic, TT, pd, ee, molecule, ← sum_div]; congr 1; ext; /-> x✝ : Fin 10 → Space  ⊢ (∑ i, ∑ i_1, (fderiv ℝ u x✝) (Pi.single i (EuclideanSpace.single i_1 1)) ^ 2) / (2 * 1) + (coulomb nuclei x✝ + nuclearRepulsion nuclei) * u x✝ ^ 2 = 1 / 2 * ∑ i, ∑ k, (fderiv ℝ u x✝) (Pi.single i (EuclideanSpace.single k 1)) ^ 2 + (coulomb nuclei x✝ + nuclearRepulsion nuclei) * u x✝ ^ 2 -/ ring
def PT (N : ℕ → Space) (c : ℝ) (x : CF) := ∑ i, ∑ j ∈ Iio i, ‖x i - x j‖⁻¹ - ∑ i, ∑ A ∈ range 12, ‖x i - N A‖⁻¹ + c
def HN (N : ℕ → Space) (x : CF) := ∑ i, ∑ A ∈ range 12, (‖x i - N A‖ ^ 2)⁻¹
def HE (x : CF) := ∑ i, ∑ j ∈ Iio i, (‖x i - x j‖ ^ 2)⁻¹
lemma Sm.hn {u} (h : Sm u) (i A) : type_of% (h.hardy i (fun _ => A) continuous_const fun _ => ⟨A, fun _ => rfl⟩) := h.hardy i _ continuous_const fun _ => ⟨A, fun _ => rfl⟩
lemma Sm.he {u} (h : Sm u) (i j : Fin 10) (n : j ∈ Iio i) : (∀ᵐ x : CF, x i ≠ x j) ∧ (Integrable fun x => (‖x i - x j‖ ^ 2)⁻¹ * u x ^ 2) ∧ ∫ x, (‖x i - x j‖ ^ 2)⁻¹ * u x ^ 2 ≤ 4 * ∫ x, TT i u x :=
  h.hardy i (· j) (by fun_prop) fun r => by obtain ⟨k, rfl⟩ := Fin.exists_succAbove_eq (mem_Iio.1 n).ne; /-> k : Fin 9;  n : i.succAbove k ∈ Iio i  ⊢ ∃ A, ∀ (y : Space), i.insertNth y r (i.succAbove k) = A -/ exact ⟨r k, by simp⟩
lemma hsum {ι : Type} {u} (s : Fin 10 → Finset ι) (n : ℕ) (hs : ∀ i, (s i).card ≤ n) (f : Fin 10 → ι → CF → ℝ)
    (h : ∀ i, ∀ j ∈ s i, (Integrable fun x => f i j x * u x ^ 2) ∧ ∫ x, f i j x * u x ^ 2 ≤ 4 * ∫ x, TT i u x) :
    (Integrable fun x => (∑ i, ∑ j ∈ s i, f i j x) * u x ^ 2) ∧ ∫ x, (∑ i, ∑ j ∈ s i, f i j x) * u x ^ 2 ≤ n * 4 * KK u := by
  have a (i j m) := (h i j m).1
  --> a : ∀ (i : Fin 10), ∀ j ∈ s i, Integrable (fun x => f i j x * u x ^ 2) volume
  have b (i) (_ : i ∈ univ) := integrable_finsetSum _ (a i)
  --> b : ∀ i ∈ univ, Integrable (fun a => ∑ i_1 ∈ s i, f i i_1 a * u a ^ 2) volume
  simp only [sum_mul]
  --> ⊢ Integrable (fun x => ∑ x_1, ∑ i ∈ s x_1, f x_1 i x * u x ^ 2) volume ∧ ∫ (x : CF), ∑ x_1, ∑ i ∈ s x_1, f x_1 i x * u x ^ 2 ≤ ↑n * 4 * KK u
  refine ⟨integrable_finsetSum _ b, ?_⟩
  --> ⊢ ∫ (x : CF), ∑ x_1, ∑ i ∈ s x_1, f x_1 i x * u x ^ 2 ≤ ↑n * 4 * KK u
  rw [integral_finsetSum _ b, KK, mul_sum]; refine sum_le_sum fun i _ => ?_
  --> i : Fin 10;  x✝ : i ∈ univ
  --> ⊢ ∫ (a : CF), ∑ i_1 ∈ s i, f i i_1 a * u a ^ 2 ∂volume ≤ ↑n * 4 * ∫ (x : CF), TT i u x
  rw [integral_finsetSum _ (a i)]; refine (sum_le_sum fun j m => (h i j m).2).trans ?_
  --> ⊢ ∑ i_1 ∈ s i, 4 * ∫ (x : CF), TT i u x ≤ ↑n * 4 * ∫ (x : CF), TT i u x
  rw [sum_const, nsmul_eq_mul, mul_assoc]; /-> ⊢ ↑(#(s i)) * (4 * ∫ (x : CF), TT i u x) ≤ ↑n * (4 * ∫ (x : CF), TT i u x) -/ exact mul_le_mul_of_nonneg_right (mod_cast hs i) (by unfold TT; /-> ⊢ 0 ≤ 4 * ∫ (x : CF), ∑ k, pd i k u x ^ 2 -/ positivity)
lemma Sm.pt {u} (h : Sm u) (N c) : Integrable fun x => PT N c x * u x ^ 2 := by
  have H (d : CF → Space) (hd : Continuous d) (I : Integrable fun x => (‖d x‖ ^ 2)⁻¹ * u x ^ 2) : Integrable fun x => ‖d x‖⁻¹ * u x ^ 2 := by
    have := h.cc.1
    --> this : Continuous u
    refine (I.fun_add h.cc.sq.I).mono' (Measurable.aestronglyMeasurable (by fun_prop)) (.of_forall fun x => ?_)
    --> x : CF  ⊢ ‖‖d x‖⁻¹ * u x ^ 2‖ ≤ (‖d x‖ ^ 2)⁻¹ * u x ^ 2 + u x ^ 2
    rw [norm_of_nonneg (by positivity)]; simp only [← inv_pow]; /-> ⊢ ‖d x‖⁻¹ * u x ^ 2 ≤ ‖d x‖⁻¹ ^ 2 * u x ^ 2 + u x ^ 2 -/ nlinarith [sq_nonneg ((‖d x‖⁻¹ - 1 / 2) * u x), sq_nonneg (u x)]
  simp only [PT, add_mul, sub_mul, sum_mul]
  --> ⊢ Integrable (fun x => ∑ x_1, ∑ i < x_1, ‖x x_1 - x i‖⁻¹ * u x ^ 2 - ∑ x_1, ∑ i ∈ range 12, ‖x x_1 - N i‖⁻¹ * u x ^ 2 + c * u x ^ 2) volume
  exact ((integrable_finsetSum _ fun i _ => integrable_finsetSum _ fun j m => H (fun x => x i - x j) (by fun_prop) (h.he i j m).2.1).sub
    (integrable_finsetSum _ fun i _ => integrable_finsetSum _ fun A _ => H (fun x => x i - N A) (by fun_prop) (h.hn i _).2.1)).add (h.cc.sq.I.const_mul c)
lemma cmp3 {u V W H : CF → ℝ} {ε a : ℝ} (h : Sm u) (n : ∫ x, u x ^ 2 = 1) (b : Integrable fun x => V x * u x ^ 2) (c : Integrable fun x => W x * u x ^ 2) (d : Integrable fun x => H x * u x ^ 2)
    (e : ∀ᵐ x, V x ≤ W x + ε * H x + a) : ∫ x, V x * u x ^ 2 ≤ (∫ x, W x * u x ^ 2) + ε * (∫ x, H x * u x ^ 2) + a := by
  have := integral_mono_ae b ((c.fun_add (d.const_mul ε)).fun_add (h.cc.sq.I.const_mul a)) (e.mono fun x e => by dsimp only; /-> x : CF;  e : V x ≤ W x + ε * H x + a  ⊢ V x * u x ^ 2 ≤ W x * u x ^ 2 + ε * (H x * u x ^ 2) + a * u x ^ 2 -/ linear_combination u x ^ 2 * e)
  --> this : ∫ (x : CF), V x * u x ^ 2 ≤ ∫ (x : CF), W x * u x ^ 2 + ε * (H x * u x ^ 2) + a * u x ^ 2
  rwa [integral_add (c.fun_add (d.const_mul ε)) (h.cc.sq.I.const_mul a), integral_add c (d.const_mul ε), integral_const_mul, integral_const_mul, n, mul_one] at this
lemma cmp_lo {u N c V E ε} (h : Sm u) (n : ∫ x, u x ^ 2 = 1) (hε : 0 ≤ ε) (hV : Continuous V)
    (H : ∀ x : CF, (∀ i, ∀ j ∈ Iio i, x i ≠ x j) → (∀ i A, x i ≠ N A) → V x ≤ PT N c x + ε * HN N x + -E) : E + Es (1 / 2 - 48 * ε) V u ≤ Es (1 / 2) (PT N c) u := by
  obtain ⟨a, b⟩ := hsum (u := u) (fun _ => range 12) 12 (by simp) _ fun i A _ => (h.hn i (N A)).2
  --> a : Integrable (fun x => (∑ i, ∑ j ∈ range 12, (‖x i - N j‖ ^ 2)⁻¹) * u x ^ 2) volume
  --> b : ∫ (x : CF), (∑ i, ∑ j ∈ range 12, (‖x i - N j‖ ^ 2)⁻¹) * u x ^ 2 ≤ ↑12 * 4 * KK u
  have := cmp3 (ε := ε) (a := -E) h n (h.I hV) (h.pt N c) a (by
    --> ⊢ ∀ᵐ (x : CF), V x ≤ PT N c x + ε * ∑ i, ∑ j ∈ range 12, (‖x i - N j‖ ^ 2)⁻¹ + -E
    filter_upwards [ae_all_iff.2 fun i => (Filter.eventually_all_finset _).2 fun j m => (h.he i j m).1, ae_all_iff.2 fun i => ae_all_iff.2 fun A => (h.hn i (N A)).1] using H)
  --> this : ∫ (x : CF), V x * u x ^ 2 ≤ ((∫ (x : CF), PT N c x * u x ^ 2) + ε * ∫ (x : CF), (∑ i, ∑ j ∈ range 12, (‖x i - N j‖ ^ 2)⁻¹) * u x ^ 2) + -E
  rw [Es_eq h _ (h.I hV), Es_eq h _ (h.pt ..)]; push_cast at b; /-> b : ∫ (x : CF), (∑ i, ∑ j ∈ range 12, (‖x i - N j‖ ^ 2)⁻¹) * u x ^ 2 ≤ 12 * 4 * KK u  ⊢ E + ((1 / 2 - 48 * ε) * KK u + ∫ (x : CF), V x * u x ^ 2) ≤ 1 / 2 * KK u + ∫ (x : CF), PT N c x * u x ^ 2 -/ linear_combination this + ε * b
lemma cmp_up {u N c V E ε} (h : Sm u) (n : ∫ x, u x ^ 2 = 1) (hε : 0 ≤ ε) (hV : Continuous V)
    (H : ∀ x : CF, (∀ i, ∀ j ∈ Iio i, x i ≠ x j) → (∀ i A, x i ≠ N A) → PT N c x ≤ V x + ε * HE x + E) : Es (1 / 2) (PT N c) u ≤ E + Es (1 / 2 + 36 * ε) V u := by
  obtain ⟨a, b⟩ := hsum (u := u) (fun i => Iio i) 9 (by intro i; simp; omega) _ fun i j m => (h.he i j m).2
  --> a : Integrable (fun x => (∑ i, ∑ j < i, (‖x i - x j‖ ^ 2)⁻¹) * u x ^ 2) volume
  --> b : ∫ (x : CF), (∑ i, ∑ j < i, (‖x i - x j‖ ^ 2)⁻¹) * u x ^ 2 ≤ ↑9 * 4 * KK u
  have := cmp3 (ε := ε) (a := E) h n (h.pt N c) (h.I hV) a (by
    --> ⊢ ∀ᵐ (x : CF), PT N c x ≤ V x + ε * ∑ i, ∑ j < i, (‖x i - x j‖ ^ 2)⁻¹ + E
    filter_upwards [ae_all_iff.2 fun i => (Filter.eventually_all_finset _).2 fun j m => (h.he i j m).1, ae_all_iff.2 fun i => ae_all_iff.2 fun A => (h.hn i (N A)).1] using H)
  --> this : ∫ (x : CF), PT N c x * u x ^ 2 ≤ ((∫ (x : CF), V x * u x ^ 2) + ε * ∫ (x : CF), (∑ i, ∑ j < i, (‖x i - x j‖ ^ 2)⁻¹) * u x ^ 2) + E
  rw [Es_eq h _ (h.I hV), Es_eq h _ (h.pt ..)]; push_cast at b; /-> b : ∫ (x : CF), (∑ i, ∑ j < i, (‖x i - x j‖ ^ 2)⁻¹) * u x ^ 2 ≤ 9 * 4 * KK u  ⊢ 1 / 2 * KK u + ∫ (x : CF), PT N c x * u x ^ 2 ≤ E + ((1 / 2 + 36 * ε) * KK u + ∫ (x : CF), V x * u x ^ 2) -/ linear_combination this + ε * b
lemma cutoff {α C} {V u : CF → ℝ} (hu : ContDiff ℝ (⊤ : ℕ∞) u) (hp : Pauli 5 u) (hV : Continuous V) (bV : ∀ x, ‖V x‖ ≤ C)
    (I0 : MemLp u 2) (I1 : ∀ i k, MemLp (pd i k u) 2) (h : Es α V u < 0) : ∃ w, Sm w ∧ Pauli 5 w ∧ Es α V w < 0 := by
  let b0 : ContDiffBump (0 : Space) := ⟨1, 2, by norm_num, by norm_num⟩
  obtain ⟨b, S, z, sy⟩ : ∃ b : CF → ℝ, Sm b ∧ b 0 = 1 ∧ ∀ x (p : PM), b (x ∘ p) = b x := by
    refine ⟨fun x => ∏ i, b0 (x i), ⟨contDiff_prod fun i _ => b0.contDiff.comp (contDiff_apply ..), .intro (isCompact_univ_pi fun _ => b0.hasCompactSupport.isCompact) fun x hx => ?_⟩,
      prod_eq_one fun _ _ => b0.one_of_mem_closedBall (by simp [b0]), fun x p => Equiv.prod_comp p fun i => b0 (x i)⟩
    --> x : CF;  hx : x ∉ Set.univ.pi fun x => tsupport ↑b0  ⊢ ∏ i, ↑b0 (x i) = 0
    obtain ⟨i, hi⟩ : ∃ i, x i ∉ tsupport b0 := by simpa using hx
    exact prod_eq_zero (mem_univ i) (image_eq_zero_of_notMem_tsupport hi)
  have D (t : ℝ) (i k x) : pd i k (fun x => b (t • x) * u x) x = b (t • x) * pd i k u x + u x * (t * pd i k b (t • x)) := by
    have : HasFDerivAt (fun x => b (t • x) * u x) _ x := ((S.df _).comp x ((hasFDerivAt_id x).const_smul t)).mul (hu.differentiable (by simp) x).hasFDerivAt
    --> this : HasFDerivAt (fun x => b (t • x) * u x) ((b ∘ (t • id)) x • fderiv ℝ u x + u x • fderiv ℝ b ((t • id) x) ∘SL (t • ContinuousLinearMap.id ℝ CF)) x
    rw [pd, this.fderiv]; /-> ⊢ ((b ∘ (t • id)) x • fderiv ℝ u x + u x • fderiv ℝ b ((t • id) x) ∘SL (t • ContinuousLinearMap.id ℝ CF)) (Pi.single i (ee k)) = … -/ simp [pd]
  obtain ⟨B, hB⟩ := S.cc.1.bounded_above_of_compact_support S.2
  --> B : ℝ;  hB : ∀ (x : CF), ‖b x‖ ≤ B
  have c1 := pd_cont S.1; have c2 := pd_cont hu; have c3 := S.cc.1; have c4 := hu.continuous
  --> c1 : ∀ (i : Fin 10) (k : Fin 3), Continuous (pd i k b)
  --> c2 : ∀ (i : Fin 10) (k : Fin 3), Continuous (pd i k u);  c3 : Continuous b;  c4 : Continuous u
  choose G hG using fun i k => (c1 i k).bounded_above_of_compact_support (S.2.fderiv_apply ℝ _)
  --> G : Fin 10 → Fin 3 → ℝ;  hG : ∀ (i : Fin 10) (k : Fin 3) (x : CF), ‖pd i k b x‖ ≤ G i k
  have np {a b : ℝ} (h : ‖a‖ ≤ b) : ‖a ^ 2‖ ≤ b ^ 2 := by rw [norm_pow]; /-> ⊢ ‖a‖ ^ 2 ≤ b ^ 2 -/ gcongr
  have K : ContinuousAt (fun t : ℝ => Es α V fun x => b (t • x) * u x) 0 := by
    simp only [Es, TT, D]
    --> ⊢ ContinuousAt (fun t => ∫ (x : CF), α * ∑ i, ∑ x_1, (b (t • x) * pd i x_1 u x + u x * (t * pd i x_1 b (t • x))) ^ 2 + V x * (b (t • x) * u x) ^ 2) 0
    refine continuousAt_of_dominated (bound := fun x => ‖α‖ * ∑ i, ∑ k, (B * ‖pd i k u x‖ + ‖u x‖ * (1 * G i k)) ^ 2 + C * (B * ‖u x‖) ^ 2)
      (.of_forall fun t => Continuous.aestronglyMeasurable (by fun_prop)) ?_ ?_ (.of_forall fun x => Continuous.continuousAt (by fun_prop))
    --> ⊢ ∀ᶠ (x : ℝ) in nhds 0, ∀ᵐ (a : CF), ‖α * ∑ i, ∑ x_1, (b (x • a) * pd i x_1 u a + u a * (x * pd i x_1 b (x • a))) ^ 2 + V a * (b (x • a) * u a) ^ 2‖ ≤ ‖α‖ * ∑ i, ∑ k, (B * ‖pd i k u a‖ + ‖u a‖ * (1 * G i k)) ^ 2 + C * (B * ‖u a‖) ^ 2
    · filter_upwards [Metric.closedBall_mem_nhds 0 one_pos] with t ht
      --> t : ℝ;  ht : t ∈ Metric.closedBall 0 1
      --> ⊢ ∀ᵐ (a : CF), ‖α * ∑ i, ∑ x, (b (t • a) * pd i x u a + u a * (t * pd i x b (t • a))) ^ 2 + V a * (b (t • a) * u a) ^ 2‖ ≤ …
      exact .of_forall fun x => norm_add_le_of_le (norm_mul_le_of_le le_rfl (norm_sum_le_of_le _ fun i _ => norm_sum_le_of_le _ fun k _ => np
        (norm_add_le_of_le (norm_mul_le_of_le (hB _) le_rfl) (norm_mul_le_of_le le_rfl (norm_mul_le_of_le (by simpa using ht) (hG ..)))))) (norm_mul_le_of_le (bV x) (np (norm_mul_le_of_le (hB _) le_rfl)))
    --> ⊢ Integrable (fun x => ‖α‖ * ∑ i, ∑ k, (B * ‖pd i k u x‖ + ‖u x‖ * (1 * G i k)) ^ 2 + C * (B * ‖u x‖) ^ 2) volume
    · exact ((integrable_finsetSum _ fun i _ => integrable_finsetSum _ fun k _ => (((I1 i k).norm.const_mul B).add (I0.norm.mul_const _)).integrable_sq).const_mul _).add ((I0.norm.const_mul B).integrable_sq.const_mul C)
  obtain ⟨t, ht, e⟩ := (K.eventually_lt continuousAt_const (g := fun _ => 0) (by simpa [z] using h)).exists_gt
  --> t : ℝ;  ht : 0 < t;  e : (Es α V fun x => b (t • x) * u x) < 0
  exact ⟨_, ⟨(S.1.comp (contDiff_const_smul t)).mul hu, (S.2.comp_smul ht.ne').mul_right⟩, fun i j n m x => by
    --> i j : Fin 10;  n : i ≠ j;  m : ↑i < 5 ↔ ↑j < 5;  x : Fin 10 → Space
    --> ⊢ (fun x => (b ∘ fun p => t • p) x * u x) (x ∘ ⇑(Equiv.swap i j)) = -(fun x => (b ∘ fun p => t • p) x * u x) x
    dsimp only; rw [hp i j n m, mul_neg]; congr 2; exact sy (t • x) _, e⟩
lemma normalise {α V u} (h : Sm u) (hp : Pauli 5 u) (e : Es α V u < 0) : ∃ w, Sm w ∧ Pauli 5 w ∧ ∫ x, w x ^ 2 = 1 ∧ Es α V w < 0 := by
  obtain ⟨x, hx⟩ : ∃ x, u x ≠ 0 := by
    by_contra! z; rw [show u = fun _ => 0 from funext z] at e; /-> e : (Es α V fun x => 0) < 0;  z : ∀ (x : CF), u x = 0  ⊢ False -/ simp [Es, TT, pd] at e
  have p : 0 < ∫ x, u x ^ 2 := h.cc.sq.1.integral_pos_of_hasCompactSupport_nonneg_nonzero h.cc.sq.2 (fun _ => sq_nonneg _) (x := x) (by simpa)
  have this (c) : Es α V (fun x => c * u x) = c ^ 2 * Es α V u := by
    simp only [Es, TT_smul, ← mul_sum, ← integral_const_mul]; congr 1; ext; /-> ⊢ α * (c ^ 2 * ∑ i, TT i u x✝) + V x✝ * (c * u x✝) ^ 2 = c ^ 2 * (α * ∑ i, TT i u x✝ + V x✝ * u x✝ ^ 2) -/ ring
  refine ⟨_, h.smul (√(∫ x, u x ^ 2))⁻¹, fun i j n m x => by simp [hp i j n m], ?_, ?_⟩
  --> ⊢ ∫ (x : CF), ((√(∫ (x : CF), u x ^ 2))⁻¹ * u x) ^ 2 = 1
  · simp only [mul_pow, integral_const_mul, inv_pow, sq_sqrt p.le]; /-> ⊢ (∫ (x : CF), u x ^ 2)⁻¹ * ∫ (a : CF), u a ^ 2 = 1 -/ field_simp
  --> ⊢ (Es α V fun x => (√(∫ (x : CF), u x ^ 2))⁻¹ * u x) < 0
  · rw [this]; /-> ⊢ (√(∫ (x : CF), u x ^ 2))⁻¹ ^ 2 * Es α V u < 0 -/ exact mul_neg_of_pos_of_neg (by positivity) e

def HI {Y} [MeasureSpace Y] (f : Y → ℂ) (z : ℂ) := Integrable f ∧ ∫ x, f x = z
section
variable {Y : Type} [MeasureSpace Y] {f g : Y → ℂ} {a b : ℂ}
lemma HI.add (p : HI f a) (q : HI g b) : HI (fun x => f x + g x) (a + b) := ⟨p.1.add q.1, by rw [integral_add p.1 q.1, p.2, q.2]⟩
lemma HI.mul (p : HI f a) (c) : HI (fun x => c * f x) (c * a) := ⟨p.1.const_mul c, by rw [integral_const_mul, p.2]⟩
lemma HI.sum {ι : Type} (s : Finset ι) {f : ι → Y → ℂ} {a : ι → ℂ} (h : ∀ i ∈ s, HI (f i) (a i)) : HI (fun x => ∑ i ∈ s, f i x) (∑ i ∈ s, a i) := …  -- left out, as it's much like another proof
lemma HI.cg (p : HI f a) (h : ∀ x, f x = g x) (e : a = b) : HI g b := funext h ▸ e ▸ p
end
lemma SC.I2 (f g : SC) : Integrable fun x => f x * g x := g.integrable.bdd_mul f.continuous.aestronglyMeasurable (.of_forall f.bd)
lemma SC.ip (f g : SC) : Integrable fun x => conj (f x) * g x := g.integrable.bdd_mul (Continuous.aestronglyMeasurable (by fun_prop)) (.of_forall (by simpa using f.bd))
lemma bmul {Y : Type} [MeasureSpace Y] [TopologicalSpace Y] [OpensMeasurableSpace Y] {f : Y → ℂ} (h : Integrable f) {w : Y → ℝ} (c : Continuous w) {C} (b : ∀ x, ‖w x‖ ≤ C) :
    Integrable fun x => (w x : ℂ) * f x := h.bdd_mul (c := C) (Continuous.aestronglyMeasurable (by fun_prop)) (.of_forall (by simpa using b))
lemma prod1 {f : Fin 10 → Space → ℂ} (h : ∀ l, Integrable (f l)) (i) {g : Space → ℂ} (hg : Integrable g) :
    HI (fun x : CF => g (x i) * ∏ l ∈ univ.erase i, f l (x l)) ((∫ y, g y) * ∏ l ∈ univ.erase i, ∫ y, f l y) := by
  refine HI.cg (f := fun x : CF => ∏ l, Function.update f i g l (x l)) ⟨Integrable.fintype_prod fun l => by by_cases e : l = i <;> simp [e, h, hg], integral_fintype_prod_volume_eq_prod _⟩ (fun x => ?_) ?_ <;>
  · rw [← mul_prod_erase _ _ (mem_univ i)]; simp only [Function.update_self]; congr 1; exact prod_congr rfl fun l m => by simp [ne_of_mem_erase m]
def E2 (k : BB) (f g : Space → ℂ) := ∫ z : Space × Space, (k (z.1 - z.2) : ℂ) * (f z.1 * g z.2)
lemma E2I (k : BB) {f g : Space → ℂ} (a : Integrable f) (b : Integrable g) : Integrable fun z : Space × Space => (k (z.1 - z.2) : ℂ) * (f z.1 * g z.2) :=
  bmul (a.mul_prod b) (by fun_prop) fun _ => k.norm_coe_le_norm _
lemma prod2 {f : Fin 10 → Space → ℂ} (h : ∀ l, Integrable (f l)) (k : BB) {i j} (n : j ≠ i) :
    HI (fun x : CF => (k (x i - x j) : ℂ) * ∏ l, f l (x l)) (E2 k (f i) (f j) * ∏ l ∈ (univ.erase i).erase j, ∫ y, f l y) := by
  have I : Integrable fun x : CF => (k (x i - x j) : ℂ) * ∏ l, f l (x l) := bmul (Integrable.fintype_prod h) (by fun_prop) fun _ => k.norm_coe_le_norm _
  refine ⟨I, ?_⟩
  --> ⊢ ∫ (x : CF), … x = E2 k (f i) (f j) * …
  obtain ⟨j, rfl⟩ := Fin.exists_succAbove_eq n
  --> j : Fin 9;  n : i.succAbove j ≠ i
  --> I : Integrable (fun x => ↑(k (x i - x (i.succAbove j))) * ∏ l, f l (x l)) volume
  --> ⊢ ∫ (x : CF), (fun x => ↑(k (x i - x (i.succAbove j))) * ∏ l, f l (x l)) x = E2 k (f i) (f (i.succAbove j)) * ∏ l ∈ (univ.erase i).erase (i.succAbove j), ∫ (y : Space), f l y
  have e (g : Fin 10 → ℂ) : ∏ l ∈ (univ.erase i).erase (i.succAbove j), g l = ∏ l : Fin 8, g (i.succAbove (j.succAbove l)) := by
    rw [Fin.univ_succAbove 9 i, erase_cons, Fin.univ_succAbove 8 j, map_cons]; erw [erase_cons]; /-> ⊢ ∏ l ∈ map i.succAboveEmb (map j.succAboveEmb univ), g l = ∏ l, g (i.succAbove (j.succAbove l)) -/ simp
  rw [insR i I, insR j (insI i I).integral_prod_right, e, ← integral_fintype_prod_volume_eq_prod, ← integral_const_mul]
  --> ⊢ ∫ (r : Fin 8 → Space) (y : Space) (x : Space), ↑(k (i.insertNth (x, j.insertNth y r).1 (x, j.insertNth y r).2 i - i.insertNth (x, j.insertNth y r).1 (x, j.insertNth y r).2 (i.succAbove j))) * ∏ l, f l (i.insertNth (x, j.insertNth y r).1 (x, j.insertNth y r).2 l) = ∫ (a : Fin 8 → Space), E2 k (f i) (f (i.succAbove j)) * ∏ i_1, f (i.succAbove (j.succAbove i_1)) (a i_1)
  congr 1; ext r
  --> r : Fin 8 → Space
  --> ⊢ ∫ (y : Space) (x : Space), … = E2 k (f i) (f (i.succAbove j)) * ∏ i_1, f (i.succAbove (j.succAbove i_1)) (r i_1)
  rw [E2, Measure.volume_eq_prod, integral_prod_symm _ (E2I k (h _) (h _))]
  --> ⊢ … = (∫ (y : Space) (x : Space), ↑(k ((x, y).1 - (x, y).2)) * (f i (x, y).1 * f (i.succAbove j) (x, y).2)) * …
  simp only [← integral_mul_const, Fin.prod_univ_succAbove _ i, Fin.prod_univ_succAbove _ j, Fin.insertNth_apply_same, Fin.insertNth_apply_succAbove, mul_assoc]
open LineDeriv in
def DC (k : Fin 3) : SC →L[ℂ] SC := lineDerivOpCLM ℂ SC (ee k)
def IP (f g : SC) := ∫ x, conj (f x) * g x
def H1 (α : ℝ) (v : BB) (f g : SC) : ℂ := α * ∑ k, IP (DC k f) (DC k g) + ∫ x, (v x : ℂ) * (conj (f x) * g x)
section
open Function
variable {M : ℕ}
lemma col1 (z : Fin 10 → Fin M) (s : Finset (Fin 10)) (i) (hi : i ∈ s) (G : (Fin 10 → Fin M) → ℂ) :
    ∑ w, G w * ∏ l ∈ s.erase i, (if z l = w l then 1 else 0) = ∑ p, ∑ w, G w * ∏ l ∈ s, (if update z i p l = w l then 1 else 0) := by
  rw [sum_comm]; refine sum_congr rfl fun w _ => ?_
  --> w : Fin 10 → Fin M;  x✝ : w ∈ univ
  --> ⊢ (G w * …) = ∑ x, G w * ∏ l ∈ s, if update z i x l = w l then 1 else 0
  simp only [← mul_sum, ← mul_prod_erase _ _ hi, update_self, ite_mul, one_mul, zero_mul, sum_ite_eq', mem_univ, if_true]
  --> ⊢ … = G w * ∏ l ∈ s.erase i, if update z i (w i) l = w l then 1 else 0
  congr 1; /-> ⊢ (∏ l ∈ s.erase i, if z l = w l then 1 else 0) = ∏ l ∈ s.erase i, if update z i (w i) l = w l then 1 else 0 -/ exact prod_congr rfl fun l m => by simp [ne_of_mem_erase m]
lemma col0 (z : Fin 10 → Fin M) (G : (Fin 10 → Fin M) → ℂ) : ∑ w, G w * ∏ l, (if z l = w l then 1 else 0) = G z := by
  simp [prod_boole, ← funext_iff]
theorem trial (φ : Fin M → SC) (o : ∀ i j, IP (φ i) (φ j) = if i = j then 1 else 0) (α : ℝ) (v k : BB) (T : (Fin 10 → Fin M) → ℝ)
    (hT : ∀ i j : Fin 10, i ≠ j → (i.1 < 5 ↔ j.1 < 5) → ∀ z, T (z ∘ Equiv.swap i j) = -T z)
    (h : Fin M → Fin M → ℝ) (W : Fin M → Fin M → Fin M → Fin M → ℝ) (hh : ∀ a b, (H1 α v (φ a) (φ b)).re = h a b)
    (hW : ∀ a b c d, E2 k (fun x => conj (φ a x) * φ c x) (fun x => conj (φ b x) * φ d x) = W a b c d)
    (neg : ∑ z, T z * (∑ i, ∑ p, h (z i) p * T (update z i p) + ∑ i, ∑ j ∈ Iio i, ∑ q, ∑ p, W (z i) (z j) p q * T (update (update z j q) i p)) < 0) :
    ∃ w, Sm w ∧ Pauli 5 w ∧ ∫ x, w x ^ 2 = 1 ∧ Es α (VS v fun x y => k (x - y)) w < 0 := by
  set V := VS v fun x y => k (x - y)
  --> ⊢ ∃ w, Sm w ∧ Pauli 5 w ∧ ∫ (x : CF), w x ^ 2 = 1 ∧ Es α V w < 0
  have cV : Continuous V := by unfold V VS; /-> ⊢ Continuous fun x => ∑ i, v (x i) + ∑ i, ∑ j < i, (fun x y => k (x - y)) (x i) (x j) -/ fun_prop
  have bV (x) : ‖V x‖ ≤ ∑ i : Fin 10, ‖v‖ + ∑ i : Fin 10, ∑ j ∈ Iio i, ‖k‖ := norm_add_le_of_le (norm_sum_le_of_le _ fun _ _ => v.norm_coe_le_norm _) (norm_sum_le_of_le _ fun _ _ => norm_sum_le_of_le _ fun _ _ => k.norm_coe_le_norm _)
  let P (z : Fin 10 → Fin M) (x : CF) := ∏ l, φ (z l) (x l)
  let Q (i k) (z : Fin 10 → Fin M) (x : CF) := DC k (φ (z i)) (x i) * ∏ l ∈ univ.erase i, φ (z l) (x l)
  let S (F : (Fin 10 → Fin M) → CF → ℂ) (x) := ∑ z, (T z : ℂ) * F z x
  have o' := o; simp only [IP] at o'
  --> o' : ∀ (i j : Fin M), ∫ (x : Space), (starRingEnd ℂ) ((φ i) x) * (φ j) x = if i = j then 1 else 0
  have R (z w : Fin 10 → Fin M) (l) := (φ (z l)).ip (φ (w l))
  --> R : ∀ (z w : Fin 10 → Fin M) (l : Fin 10), Integrable (fun x => (starRingEnd ℂ) ((φ (z l)) x) * (φ (w l)) x) volume
  have SS (F) (u : CF → ℂ) (a : _ → _ → ℂ) (h : ∀ z w, HI (fun x => u x * (conj (F z x) * F w x)) (a z w)) : HI (fun x => u x * (conj (S F x) * S F x)) (∑ z, T z * ∑ w, T w * a z w) :=
    (HI.sum univ fun z _ => (HI.sum univ fun w _ => (h z w).mul _).mul _).cg (fun x => by
      --> hh : ∀ (a b : Fin M), (H1 α v (φ a) (φ b)).re = h✝ a b
      --> neg : ∑ z, T z * (∑ i, ∑ p, h✝ (z i) p * T (update z i p) + …) < 0;  F : (Fin 10 → Fin M) → CF → ℂ
      --> u : CF → ℂ;  a : (Fin 10 → Fin M) → (Fin 10 → Fin M) → ℂ
      --> h : ∀ (z w : Fin 10 → Fin M), HI (fun x => u x * ((starRingEnd ℂ) (F z x) * F w x)) (a z w);  x : CF
      --> ⊢ ∑ i, ↑(T i) * ∑ i_1, ↑(T i_1) * (u x * ((starRingEnd ℂ) (F i x) * F i_1 x)) = u x * ((starRingEnd ℂ) (S F x) * S F x)
      simp only [S, map_sum, sum_mul, map_mul, Complex.conj_ofReal]; simp only [mul_sum]; exact sum_congr rfl fun _ _ => sum_congr rfl fun _ _ => by ring) rfl
  have PP (z w x) : conj (P z x) * P w x = ∏ l, conj (φ (z l) (x l)) * φ (w l) (x l) := by simp only [P, map_prod, prod_mul_distrib]
  have A (v : BB) (i) := SS P (fun x => v (x i)) _ fun z w => (prod1 (R z w) i (bmul (R z w i) v.continuous v.norm_coe_le_norm)).cg (fun x => by rw [PP, ← mul_prod_erase _ _ (mem_univ i), mul_assoc]) rfl
  --> A : ∀ (v : BB) (i : Fin 10), HI (fun x => ↑(v (x i)) * ((starRingEnd ℂ) (S P x) * S P x)) (∑ z, ↑(T z) * ∑ w, ↑(T w) * ((∫ (y : Space), ↑(v y) * ((starRingEnd ℂ) ((φ (z i)) y) * (φ (w i)) y)) * ∏ l ∈ univ.erase i, ∫ (y : Space), (starRingEnd ℂ) ((φ (z l)) y) * (φ (w l)) y))
  have B (i k) := SS (Q i k) (fun _ => 1) _ fun z w => (prod1 (R z w) i ((DC k (φ (z i))).ip (DC k (φ (w i))))).cg (fun x => by simp only [Q, map_prod, map_mul, prod_mul_distrib]; ring) rfl
  --> B : ∀ (i : Fin 10) (k : Fin 3), HI (fun x => 1 * ((starRingEnd ℂ) (S (Q i k) x) * S (Q i k) x)) (∑ z, ↑(T z) * ∑ w, ↑(T w) * ((∫ (y : Space), (starRingEnd ℂ) (((DC k) (φ (z i))) y) * ((DC k) (φ (w i))) y) * ∏ l ∈ univ.erase i, ∫ (y : Space), (starRingEnd ℂ) ((φ (z l)) y) * (φ (w l)) y))
  have C (i j) (m : j ∈ Iio i) := SS P (fun x => k (x i - x j)) _ fun z w => (prod2 (R z w) k (mem_Iio.1 m).ne).cg (fun x => by rw [PP]) rfl
  --> C : ∀ (i j : Fin 10), j ∈ Iio i → HI (fun x => ↑(k (x i - x j)) * ((starRingEnd ℂ) (S P x) * S P x)) (∑ z, ↑(T z) * ∑ w, ↑(T w) * ((E2 k (fun x => (starRingEnd ℂ) ((φ (z i)) x) * (φ (w i)) x) fun x => (starRingEnd ℂ) ((φ (z j)) x) * (φ (w j)) x) * ∏ l ∈ (univ.erase i).erase j, ∫ (y : Space), (starRingEnd ℂ) ((φ (z l)) y) * (φ (w l)) y))
  have E := (HI.sum univ fun i _ => ((HI.sum univ fun k _ => B i k).mul α).add (A v i)).add (HI.sum univ fun i _ => HI.sum _ (C i))
  have E : HI (fun x => ((α * ∑ i, ∑ k, Complex.normSq (S (Q i k) x) + V x * Complex.normSq (S P x) : ℝ) : ℂ))
      (∑ z, T z * (∑ i, ∑ p, H1 α v (φ (z i)) (φ p) * T (update z i p) + ∑ i, ∑ j ∈ Iio i, ∑ q, ∑ p, (W (z i) (z j) p q : ℂ) * T (update (update z j q) i p))) := by
    refine E.cg (fun x => ?_) ?_
    --> x : CF
    --> ⊢ ∑ i, (↑α * ∑ i_1, 1 * ((starRingEnd ℂ) (S (Q i i_1) x) * S (Q i i_1) x) + ↑(v (x i)) * ((starRingEnd ℂ) (S P x) * S P x)) + ∑ i, ∑ i_1 < i, ↑(k (x i - x i_1)) * ((starRingEnd ℂ) (S P x) * S P x) = …
    · simp only [V, VS]; push_cast; /-> ⊢ … = ↑α * ∑ x_1, ∑ i, ↑(Complex.normSq (S (Q x_1 i) x)) + (∑ i, ↑(v (x i)) + ∑ x_1, ∑ i < x_1, ↑(k (x x_1 - x i))) * ↑(Complex.normSq (S P x)) -/ simp only [Complex.normSq_eq_conj_mul_self, sum_add_distrib, add_mul, sum_mul, mul_sum, one_mul, add_assoc]
    simp only [o', hW, ← mul_assoc, col1 _ _ _ (mem_univ _), col0, update_self]
    conv_rhs => simp only [mul_add]; rw [sum_add_distrib]; simp only [mul_sum]
    congr 1
    --> ⊢ ∑ x, ((↑α * ∑ x_1, ∑ x_2, ↑(T x_2) * ∑ x_3, ↑(T (update x_2 x x_3)) * ∫ (y : Space), (starRingEnd ℂ) (((DC x_1) (φ (x_2 x))) y) * ((DC x_1) (φ x_3)) y) + ∑ x_1, ↑(T x_1) * ∑ x_2, ↑(T (update x_1 x x_2)) * ∫ (y : Space), ↑(v y) * (starRingEnd ℂ) ((φ (x_1 x)) y) * (φ x_2) y) = ∑ x, ∑ x_1, ∑ i, ↑(T x) * (H1 α v (φ (x x_1)) (φ i) * ↑(T (update x x_1 i)))
    · rw [sum_comm]; refine sum_congr rfl fun i _ => ?_
      --> i : Fin 10;  x✝ : i ∈ univ
      --> ⊢ (↑α * ∑ x, ∑ x_1, ↑(T x_1) * ∑ x_2, ↑(T (update x_1 i x_2)) * ∫ (y : Space), (starRingEnd ℂ) (((DC x) (φ (x_1 i))) y) * ((DC x) (φ x_2)) y) + ∑ x, ↑(T x) * ∑ x_1, ↑(T (update x i x_1)) * ∫ (y : Space), ↑(v y) * (starRingEnd ℂ) ((φ (x i)) y) * (φ x_1) y = ∑ x, ∑ i_1, ↑(T x) * (H1 α v (φ (x i)) (φ i_1) * ↑(T (update x i i_1)))
      simp only [H1, IP, Fin.sum_univ_three, mul_sum, ← sum_add_distrib]
      exact sum_congr rfl fun _ _ => sum_congr rfl fun _ _ => by ring
    --> ⊢ (∑ x, ∑ x_1 < x, ∑ x_2, ↑(T x_2) * ∑ x_3, ↑(T x_3) * ↑(W (x_2 x) (x_2 x_1) (x_3 x) (x_3 x_1)) * ∏ x ∈ (univ.erase x).erase x_1, if x_2 x = x_3 x then 1 else 0) = ∑ x, ∑ x_1, ∑ x_2 < x_1, ∑ x_3, ∑ i, ↑(T x) * (↑(W (x x_1) (x x_2) i x_3) * ↑(T (update (update x x_2 x_3) x_1 i)))
    · rw [sum_comm]; refine sum_congr rfl fun i _ => ?_
      --> i : Fin 10;  x✝ : i ∈ univ
      --> ⊢ (∑ x < i, ∑ x_1, ↑(T x_1) * ∑ x_2, ↑(T x_2) * ↑(W (x_1 i) (x_1 x) (x_2 i) (x_2 x)) * ∏ x ∈ (univ.erase i).erase x, if x_1 x = x_2 x then 1 else 0) = ∑ x, ∑ x_1 < i, ∑ x_2, ∑ i_1, ↑(T x) * (↑(W (x i) (x x_1) i_1 x_2) * ↑(T (update (update x x_1 x_2) i i_1)))
      rw [sum_comm]; refine sum_congr rfl fun z _ => sum_congr rfl fun j m => ?_
      --> z : Fin 10 → Fin M;  x✝ : z ∈ univ;  j : Fin 10;  m : j ∈ Iio i
      --> ⊢ (↑(T z) * ∑ x, ↑(T x) * ↑(W (z i) (z j) (x i) (x j)) * ∏ x_1 ∈ (univ.erase i).erase j, if z x_1 = x x_1 then 1 else 0) = ∑ x, ∑ i_1, ↑(T z) * (↑(W (z i) (z j) i_1 x) * ↑(T (update (update z j x) i i_1)))
      have n := (mem_Iio.1 m).ne
      --> n : j ≠ i
      rw [col1 _ _ j (by simpa)]; simp only [col1 _ _ _ (mem_univ _), col0, update_self, update_of_ne n, mul_sum]
      --> ⊢ ∑ x, ∑ i_1, ↑(T z) * (↑(T (update (update z j x) i i_1)) * ↑(W (z i) (z j) i_1 x)) = …
      exact sum_congr rfl fun _ _ => sum_congr rfl fun _ _ => by ring
  have E := congrArg Complex.re E.2
  --> E : (∫ (x : CF), … x).re = ….re
  rw [integral_complex_ofReal] at E
  --> E : (↑(∫ (x : CF), … + V x * Complex.normSq (S P x))).re = …
  simp only [Complex.ofReal_re, Complex.re_sum, Complex.re_ofReal_mul, Complex.add_re, Complex.re_mul_ofReal, hh] at E
  --> E : ∫ (x : CF), … = ∑ x, T x * (∑ x_1, ∑ x_2, h (x x_1) x_2 * T (update x x_1 x_2) + ∑ x_1, ∑ x_2 < x_1, ∑ x_3, ∑ x_4, W (x x_1) (x x_2) x_4 x_3 * T (update (update x x_2 x_3) x_1 x_4))
  rw [← E] at neg
  --> neg : ∫ (x : CF), α * ∑ i, ∑ k, Complex.normSq (S (Q i k) x) + V x * Complex.normSq (S P x) < 0
  have cd : ContDiff ℝ (⊤ : ℕ∞) (S P) := ContDiff.sum fun z _ => contDiff_const.mul (contDiff_prod fun l _ => ((φ _).smooth _).comp (contDiff_apply ..))
  have D (L : ℂ →L[ℝ] ℝ) (i k) : pd i k (fun x => L (S P x)) = fun x => L (S (Q i k) x) := by
    ext x
    --> x : CF  ⊢ pd i k (fun x => L (S P x)) x = L (S (Q i k) x)
    have : HasFDerivAt (fun x => L (S P x)) _ x := L.hasFDerivAt.comp x (HasFDerivAt.fun_sum (u := univ) fun z _ => (HasFDerivAt.finsetProd (u := univ) fun l _ => (φ (z l)).differentiableAt.hasFDerivAt.comp x (hasFDerivAt_apply (𝕜 := ℝ) l x)).const_mul (T z : ℂ))
    --> this : HasFDerivAt (fun x => L (S P x)) (L ∘SL ∑ i, ↑(T i) • ∑ i_1, (∏ j ∈ univ.erase i_1, (⇑(φ (i j)) ∘ fun f => f j) x) • fderiv ℝ (⇑(φ (i i_1))) (x i_1) ∘SL ContinuousLinearMap.proj i_1) x
    rw [pd, this.fderiv, ContinuousLinearMap.comp_apply]; congr 1
    --> ⊢ (∑ i, ↑(T i) • ∑ i_1, (∏ j ∈ univ.erase i_1, (⇑(φ (i j)) ∘ fun f => f j) x) • fderiv ℝ (⇑(φ (i i_1))) (x i_1) ∘SL ContinuousLinearMap.proj i_1) (Pi.single i (ee k)) = S (Q i k) x
    simp only [ContinuousLinearMap.sum_apply, ContinuousLinearMap.smul_apply, smul_eq_mul]
    --> ⊢ ∑ x_1, ↑(T x_1) * ∑ x_2, (∏ j ∈ univ.erase x_2, (⇑(φ (x_1 j)) ∘ fun f => f j) x) * (fderiv ℝ (⇑(φ (x_1 x_2))) (x x_2) ∘SL ContinuousLinearMap.proj x_2) (Pi.single i (ee k)) = S (Q i k) x
    refine sum_congr rfl fun z _ => congrArg _ ?_
    --> z : Fin 10 → Fin M;  x✝ : z ∈ univ
    --> ⊢ ∑ x_1, (∏ j ∈ univ.erase x_1, (⇑(φ (z j)) ∘ fun f => f j) x) * (fderiv ℝ (⇑(φ (z x_1))) (x x_1) ∘SL ContinuousLinearMap.proj x_1) (Pi.single i (ee k)) = Q i k z x
    rw [sum_eq_single i (fun b _ n => by simp [n]) (by simp), mul_comm]; simp only [ContinuousLinearMap.comp_apply, ContinuousLinearMap.proj_apply, Pi.single_eq_same]; /-> ⊢ (fderiv ℝ (⇑(φ (z i))) (x i)) (ee k) * ∏ j ∈ univ.erase i, (⇑(φ (z j)) ∘ fun f => f j) x = Q i k z x -/ rfl
  have ML {f : CF → ℂ} (c : Continuous f) (I : Integrable fun x => 1 * (conj (f x) * f x)) : MemLp f 2 :=
    (memLp_two_iff_integrable_sq_norm c.aestronglyMeasurable).2 (by simpa [sq] using I.norm)
  have I0 (L : ℂ →L[ℝ] ℝ) : MemLp (fun x => L (S P x)) 2 := L.comp_memLp' (ML cd.continuous (A 1 0).1)
  have I1 (L : ℂ →L[ℝ] ℝ) (i k) : MemLp (pd i k fun x => L (S P x)) 2 := D L i k ▸ L.comp_memLp' (ML (by simp only [S, Q]; fun_prop) (B i k).1)
  obtain ⟨L, e⟩ : ∃ L : ℂ →L[ℝ] ℝ, Es α V (fun x => L (S P x)) < 0 := by
    by_contra! p
    --> p : ∀ (L : ℂ →L[ℝ] ℝ), 0 ≤ Es α V fun x => L (S P x)  ⊢ False
    have I (L) := ((integrable_finsetSum univ fun i _ => integrable_finsetSum univ fun k _ => (I1 L i k).integrable_sq).const_mul α).fun_add ((I0 L).integrable_sq.bdd_mul cV.aestronglyMeasurable (.of_forall bV))
    --> I : ∀ (L : ℂ →L[ℝ] ℝ), Integrable (fun i => α * ∑ i_1, ∑ i_2, pd i_1 i_2 (fun x => L (S P x)) i ^ 2 + V i * L (S P i) ^ 2) volume
    refine neg.not_ge ((add_nonneg (p Complex.reCLM) (p Complex.imCLM)).trans ((integral_add (I _) (I _)).ge.trans (le_of_eq ?_)))
    --> ⊢ ∫ (a : CF), α * ∑ i, ∑ i_1, pd i i_1 (fun x => Complex.reCLM (S P x)) a ^ 2 + V a * Complex.reCLM (S P a) ^ 2 + (α * ∑ i, ∑ i_1, pd i i_1 (fun x => Complex.imCLM (S P x)) a ^ 2 + V a * Complex.imCLM (S P a) ^ 2) = ∫ (x : CF), α * ∑ i, ∑ k, Complex.normSq (S (Q i k) x) + V x * Complex.normSq (S P x)
    simp only [D]; congr 1; ext x; simp only [Complex.reCLM_apply, Complex.imCLM_apply, Complex.normSq_apply, sq, sum_add_distrib]; /-> x : CF  ⊢ α * ∑ x_1, ∑ x_2, (S (Q x_1 x_2) x).re * (S (Q x_1 x_2) x).re + V x * ((S P x).re * (S P x).re) + (α * ∑ x_1, ∑ x_2, (S (Q x_1 x_2) x).im * (S (Q x_1 x_2) x).im + V x * ((S P x).im * (S P x).im)) = α * (∑ x_1, ∑ x_2, (S (Q x_1 x_2) x).re * (S (Q x_1 x_2) x).re + ∑ x_1, ∑ x_2, (S (Q x_1 x_2) x).im * (S (Q x_1 x_2) x).im) + V x * ((S P x).re * (S P x).re + (S P x).im * (S P x).im) -/ ring
  obtain ⟨w, a, b, c⟩ := cutoff (u := fun x => L (S P x)) (L.contDiff.comp cd) (fun i j n m x => by
    --> i j : Fin 10;  n : i ≠ j;  m : ↑i < 5 ↔ ↑j < 5;  x : Fin 10 → Space
    --> ⊢ (fun x => L (S P x)) (x ∘ ⇑(Equiv.swap i j)) = -(fun x => L (S P x)) x
    rw [← map_neg]; refine congrArg L ?_
    --> ⊢ S P (x ∘ ⇑(Equiv.swap i j)) = -S P x
    simp only [S, ← sum_neg_distrib]
    --> ⊢ ∑ z, ↑(T z) * P z (x ∘ ⇑(Equiv.swap i j)) = ∑ x_1, -(↑(T x_1) * P x_1 x)
    refine (Fintype.sum_equiv (Equiv.arrowCongr (Equiv.swap i j).symm (.refl _)) _ _ fun z => ?_).symm
    --> z : Fin 10 → Fin M
    --> ⊢ -(↑(T z) * P z x) = ↑(T (((Equiv.symm (Equiv.swap i j)).arrowCongr (Equiv.refl (Fin M))) z)) * P (((Equiv.symm (Equiv.swap i j)).arrowCongr (Equiv.refl (Fin M))) z) (x ∘ ⇑(Equiv.swap i j))
    change _ = (T (z ∘ Equiv.swap i j) : ℂ) * ∏ l, φ (z (Equiv.swap i j l)) (x (Equiv.swap i j l))
    --> ⊢ -(↑(T z) * P z x) = ↑(T (z ∘ ⇑(Equiv.swap i j))) * ∏ l, (φ (z ((Equiv.swap i j) l))) (x ((Equiv.swap i j) l))
    rw [hT i j n m, Equiv.prod_comp (Equiv.swap i j) fun l => φ (z l) (x l)]; simp [P]) cV bV (I0 L) (I1 L) e
  --> w : CF → ℝ;  a : Sm w;  b : Pauli 5 w;  c : Es α V w < 0
  exact normalise a b c
end
end PartEn

section PartSo
open Numerics
section
variable {V : Type} [AddCommGroup V] [Module ℝ V] (K : CAR M V)
lemma XG_symm (i j) : XG i j = XG j i := by
  unfold XG; by_cases h : lab i = lab j
  --> h : lab i = lab j
  --> ⊢ (if lab i = lab j ∧ 0 < lab i then sn (rsg i) * sn (rsg j) * ∑ k ∈ range (rank (lab i)), Numerics.LF (rptr i + k) * Numerics.LF (rptr j + k) else 0) = if lab j = lab i ∧ 0 < lab j then sn (rsg j) * sn (rsg i) * ∑ k ∈ range (rank (lab j)), Numerics.LF (rptr j + k) * Numerics.LF (rptr i + k) else 0
  · simp only [h, mul_comm]
  --> h : ¬lab i = lab j
  --> ⊢ (if lab i = lab j ∧ 0 < lab i then sn (rsg i) * sn (rsg j) * ∑ k ∈ range (rank (lab i)), Numerics.LF (rptr i + k) * Numerics.LF (rptr j + k) else 0) = if lab j = lab i ∧ 0 < lab j then sn (rsg j) * sn (rsg i) * ∑ k ∈ range (rank (lab j)), Numerics.LF (rptr j + k) * Numerics.LF (rptr i + k) else 0
  · simp [h, Ne.symm h]
lemma XG_psd {ι : Type} [Fintype ι] (c : ι → ℕ) (Q : ι → ι → ℝ) (h : ∀ t : ι → ℝ, 0 ≤ ∑ i, ∑ j, t i * t j * Q i j) : 0 ≤ ∑ i, ∑ j, XG (c i) (c j) * Q i j := by
  let t (l k i) := if lab (c i) = l ∧ 0 < l then sn (rsg (c i)) * Numerics.LF (rptr (c i) + k) else 0
  have this (i j) : XG (c i) (c j) = ∑ l ∈ univ.image fun i => lab (c i), ∑ k ∈ range (Numerics.rank l), t l k i * t l k j := by
    rw [sum_eq_single_of_mem (lab (c i)) (by simp) fun l _ n => by simp [t, n.symm], XG]
    --> ⊢ (if lab (c i) = lab (c j) ∧ 0 < lab (c i) then sn (rsg (c i)) * sn (rsg (c j)) * ∑ k ∈ range (rank (lab (c i))), Numerics.LF (rptr (c i) + k) * Numerics.LF (rptr (c j) + k) else 0) = ∑ k ∈ range (rank (lab (c i))), t (lab (c i)) k i * t (lab (c i)) k j
    split_ifs with e
    --> e : lab (c i) = lab (c j) ∧ 0 < lab (c i)
    --> ⊢ sn (rsg (c i)) * sn (rsg (c j)) * ∑ k ∈ range (rank (lab (c i))), Numerics.LF (rptr (c i) + k) * Numerics.LF (rptr (c j) + k) = ∑ k ∈ range (rank (lab (c i))), t (lab (c i)) k i * t (lab (c i)) k j
    · simp only [t, ← e.1, e.2, mul_sum, and_self, if_true]; /-> ⊢ ∑ i_1 ∈ range (rank (lab (c i))), sn (rsg (c i)) * sn (rsg (c j)) * (Numerics.LF (rptr (c i) + i_1) * Numerics.LF (rptr (c j) + i_1)) = ∑ x ∈ range (rank (lab (c i))), sn (rsg (c i)) * Numerics.LF (rptr (c i) + x) * (sn (rsg (c j)) * Numerics.LF (rptr (c j) + x)) -/ exact sum_congr rfl fun _ _ => by ring
    --> e : ¬(lab (c i) = lab (c j) ∧ 0 < lab (c i))
    --> ⊢ 0 = ∑ k ∈ range (rank (lab (c i))), t (lab (c i)) k i * t (lab (c i)) k j
    · exact (sum_eq_zero fun k _ => mul_eq_zero_of_right _ (if_neg (by omega))).symm
  simp only [this, sum_mul]; rw [sum_comm_cycle]; refine sum_nonneg fun l _ => ?_
  --> l : ℕ;  x✝ : l ∈ image (fun i => lab (c i)) univ
  --> ⊢ 0 ≤ ∑ x, ∑ y, ∑ i ∈ range (rank l), t l i x * t l i y * Q x y
  rw [sum_comm_cycle]; /-> ⊢ 0 ≤ ∑ z ∈ range (rank l), ∑ x, ∑ y, t l z x * t l z y * Q x y -/ exact sum_nonneg fun k _ => h _
lemma Bsum {ι : Type} [Fintype ι] (t : ι → ℝ) (v : ι → V) : K.B (∑ i, t i • v i) (∑ i, t i • v i) = ∑ i, ∑ j, t i * t j * K.B (v i) (v j) := by
  simp only [LinearMap.map_sum₂]; /-> ⊢ ∑ i, (K.B (t i • v i)) (∑ i, t i • v i) = ∑ i, ∑ j, t i * t j * (K.B (v i)) (v j) -/ simp [mul_assoc, mul_left_comm]
lemma XB {ι : Type} [Fintype ι] (c : ι → ℕ) (v : ι → V) : 0 ≤ ∑ i, ∑ j, XG (c i) (c j) * K.B (v i) (v j) := XG_psd _ _ fun t => Bsum K t v ▸ K.pos _
lemma XB2 {ι κ : Type} [Fintype ι] [Fintype κ] (c : ι → ℕ) (v : ι → V) (d : κ → ℕ) (w : κ → V) :
    0 ≤ ∑ i, ∑ j, XG (c i) (c j) * K.B (v i) (v j) + 2 * ∑ i, ∑ j, XG (c i) (d j) * K.B (v i) (w j) + ∑ i, ∑ j, XG (d i) (d j) * K.B (w i) (w j) := by
  have := XB K (Sum.elim c d) (Sum.elim v w)
  --> this : 0 ≤ ∑ i, ∑ j, XG (Sum.elim c d i) (Sum.elim c d j) * (K.B (Sum.elim v w i)) (Sum.elim v w j)
  simp only [Fintype.sum_sum_type, Sum.elim_inl, Sum.elim_inr, sum_add_distrib, fun i j => XG_symm (d i) (c j), fun i j => K.symm (w i) (v j)] at this
  --> this : 0 ≤ ∑ a₁, ∑ a₁_1, XG (c a₁) (c a₁_1) * (K.B (v a₁)) (v a₁_1) + ∑ x, ∑ x_1, XG (c x_1) (d x) * (K.B (v x_1)) (w x) + (∑ a₁, ∑ a₂, XG (c a₁) (d a₂) * (K.B (v a₁)) (w a₂) + ∑ a₂, ∑ a₂_1, XG (d a₂) (d a₂_1) * (K.B (w a₂)) (w a₂_1))
  rw [sum_comm (s := (univ : Finset κ)) (t := (univ : Finset ι))] at this; /-> this : 0 ≤ … + ∑ y, ∑ x, XG (c y) (d x) * (K.B (v y)) (w x) + … -/ linarith
def dl (a b : Fin M) : ℝ := if a = b then 1 else 0
lemma dl_symm (a b) : dl a b = dl b a := by simp [dl, eq_comm]
lemma ac1 (i j s f) : K.a i s (K.c j s f) = dl i j • f - K.c j s (K.a i s f) := by rw [K.ac, if_pos rfl, dl]
lemma ac2 (i j f) : K.a i true (K.c j false f) = -K.c j false (K.a i true f) := by simp [K.ac]
lemma ac3 (i j f) : K.a i false (K.c j true f) = -K.c j true (K.a i false f) := by simp [K.ac]
def EX (a b s t) := K.c a s (K.a b t K.v)
def TC (a b c s) := ∑ t, K.c a t (K.a b t (K.a c s K.v))
def TD (a b c s) := ∑ t, K.c c s (K.c b t (K.a a t K.v))
lemma c3z (F : Facts) {a b c} (i) (h : ¬(a < Mv ∧ b < Mv ∧ c < Mv)) : XG (c3 a b c) i = 0 ∧ XG i (c3 a b c) = 0 := by
  rw [XG_symm i]; /-> ⊢ XG (c3 a b c) i = 0 ∧ XG (c3 a b c) i = 0 -/ simp [c3, h, XG, F.sos0.1]
lemma wGa (a b c d : Fin M) : K.B (EX K a b true true + EX K a b false false) (EX K c d true true + EX K c d false false) = (1) * (K.g2 b c a d) + (1) * (dl a c * K.g1 b d) := by
  simp only [EX, TC, TD, CAR.g0, CAR.g1, CAR.g2, Fintype.sum_bool, map_add, map_sub, map_neg, map_smul, LinearMap.add_apply, LinearMap.sub_apply, LinearMap.neg_apply, LinearMap.smul_apply, smul_eq_mul, K.adj, ac1, ac2, ac3] <;>
  (try simp only [map_neg, LinearMap.neg_apply, K.adj', K.aa b a, dl_symm b a, K.aa c a, dl_symm c a, K.aa c b, dl_symm c b, K.aa d a, dl_symm d a, K.aa d b, dl_symm d b, K.aa d c, dl_symm d c]) <;> (try simp only [K.symm]) <;> ring
lemma sGa (F : Facts) : ∑ a : Fin M, ∑ b : Fin M, ∑ c : Fin M, ∑ d : Fin M, XG (cp 0 a b) (cp 0 c d) * (K.B (EX K a b true true + EX K a b false false) (EX K c d true true + EX K c d false false)) = (1) * (∑ b : Fin M, ∑ c : Fin M, ∑ a : Fin M, ∑ d : Fin M, (XG (cp 0 a b) (cp 0 c d)) * K.g2 b c a d) + (1) * (∑ b : Fin M, ∑ d : Fin M, (∑ a : Fin M, XG (cp 0 a b) (cp 0 a d)) * K.g1 b d) := by
  have h0 : ∑ a : Fin M, ∑ b : Fin M, ∑ c : Fin M, ∑ d : Fin M, XG (cp 0 a b) (cp 0 c d) * (K.g2 b c a d) = ∑ b : Fin M, ∑ c : Fin M, ∑ a : Fin M, ∑ d : Fin M, (XG (cp 0 a b) (cp 0 c d)) * K.g2 b c a d := by
    (try simp only [dl, mul_ite, ite_mul, one_mul, mul_one, zero_mul, mul_zero, sum_ite_irrel, sum_const_zero, sum_ite_eq, mem_univ, if_true, sum_mul]) <;> (conv_lhs => rw [sum_comm]) <;> (conv_lhs => enter [2, _]; rw [sum_comm]) <;> rfl
  have h1 : ∑ a : Fin M, ∑ b : Fin M, ∑ c : Fin M, ∑ d : Fin M, XG (cp 0 a b) (cp 0 c d) * (dl a c * K.g1 b d) = ∑ b : Fin M, ∑ d : Fin M, (∑ a : Fin M, XG (cp 0 a b) (cp 0 a d)) * K.g1 b d := by
    (try simp only [dl, mul_ite, ite_mul, one_mul, mul_one, zero_mul, mul_zero, sum_ite_irrel, sum_const_zero, sum_ite_eq, mem_univ, if_true, sum_mul]) <;> (conv_lhs => rw [sum_comm]) <;> (conv_lhs => enter [2, _]; rw [sum_comm]) <;> rfl
  have lc (x y c : ℝ) : x * (c * y) = c * (x * y) := by ring
  rw [← h0, ← h1]
  --> ⊢ … = 1 * ∑ a, ∑ b, ∑ c, … + 1 * ∑ a, ∑ b, ∑ c, ∑ d, XG (cp 0 ↑a ↑b) (cp 0 ↑c ↑d) * (dl a c * K.g1 b d)
  (try simp only [wGa]) <;> simp only [mul_add, sum_add_distrib, mul_sum, lc _ _ (1)]
lemma wGb (a b c d : Fin M) : K.B (EX K a b true true - EX K a b false false) (EX K c d true true - EX K c d false false) + K.B (EX K a b true false) (EX K c d true false) + K.B (EX K a b true false) (EX K c d true false) + K.B (EX K a b false true) (EX K c d false true) + K.B (EX K a b false true) (EX K c d false true) = (-2) * (K.g2 b c d a) + (-1) * (K.g2 b c a d) + (3) * (dl a c * K.g1 b d) := by
  simp only [EX, TC, TD, CAR.g0, CAR.g1, CAR.g2, Fintype.sum_bool, map_add, map_sub, map_neg, map_smul, LinearMap.add_apply, LinearMap.sub_apply, LinearMap.neg_apply, LinearMap.smul_apply, smul_eq_mul, K.adj, ac1, ac2, ac3] <;>
  (try simp only [map_neg, LinearMap.neg_apply, K.adj', K.aa b a, dl_symm b a, K.aa c a, dl_symm c a, K.aa c b, dl_symm c b, K.aa d a, dl_symm d a, K.aa d b, dl_symm d b, K.aa d c, dl_symm d c]) <;> (try simp only [K.symm]) <;> ring
lemma sGb (F : Facts) : ∑ a : Fin M, ∑ b : Fin M, ∑ c : Fin M, ∑ d : Fin M, XG (cp 1 a b) (cp 1 c d) * (K.B (EX K a b true true - EX K a b false false) (EX K c d true true - EX K c d false false) + K.B (EX K a b true false) (EX K c d true false) + K.B (EX K a b true false) (EX K c d true false) + K.B (EX K a b false true) (EX K c d false true) + K.B (EX K a b false true) (EX K c d false true)) = (-2) * (∑ b : Fin M, ∑ c : Fin M, ∑ d : Fin M, ∑ a : Fin M, (XG (cp 1 a b) (cp 1 c d)) * K.g2 b c d a) + (-1) * (∑ b : Fin M, ∑ c : Fin M, ∑ a : Fin M, ∑ d : Fin M, (XG (cp 1 a b) (cp 1 c d)) * K.g2 b c a d) + (3) * (∑ b : Fin M, ∑ d : Fin M, (∑ a : Fin M, XG (cp 1 a b) (cp 1 a d)) * K.g1 b d) := by
  have h0 : ∑ a : Fin M, ∑ b : Fin M, ∑ c : Fin M, ∑ d : Fin M, XG (cp 1 a b) (cp 1 c d) * (K.g2 b c d a) = ∑ b : Fin M, ∑ c : Fin M, ∑ d : Fin M, ∑ a : Fin M, (XG (cp 1 a b) (cp 1 c d)) * K.g2 b c d a := by
    (try simp only [dl, mul_ite, ite_mul, one_mul, mul_one, zero_mul, mul_zero, sum_ite_irrel, sum_const_zero, sum_ite_eq, mem_univ, if_true, sum_mul]) <;> (conv_lhs => rw [sum_comm]) <;> (conv_lhs => enter [2, _]; rw [sum_comm]) <;> (conv_lhs => enter [2, _, 2, _]; rw [sum_comm]) <;> rfl
  have h1 : ∑ a : Fin M, ∑ b : Fin M, ∑ c : Fin M, ∑ d : Fin M, XG (cp 1 a b) (cp 1 c d) * (K.g2 b c a d) = ∑ b : Fin M, ∑ c : Fin M, ∑ a : Fin M, ∑ d : Fin M, (XG (cp 1 a b) (cp 1 c d)) * K.g2 b c a d := by
    (try simp only [dl, mul_ite, ite_mul, one_mul, mul_one, zero_mul, mul_zero, sum_ite_irrel, sum_const_zero, sum_ite_eq, mem_univ, if_true, sum_mul]) <;> (conv_lhs => rw [sum_comm]) <;> (conv_lhs => enter [2, _]; rw [sum_comm]) <;> rfl
  have h2 : ∑ a : Fin M, ∑ b : Fin M, ∑ c : Fin M, ∑ d : Fin M, XG (cp 1 a b) (cp 1 c d) * (dl a c * K.g1 b d) = ∑ b : Fin M, ∑ d : Fin M, (∑ a : Fin M, XG (cp 1 a b) (cp 1 a d)) * K.g1 b d := by
    (try simp only [dl, mul_ite, ite_mul, one_mul, mul_one, zero_mul, mul_zero, sum_ite_irrel, sum_const_zero, sum_ite_eq, mem_univ, if_true, sum_mul]) <;> (conv_lhs => rw [sum_comm]) <;> (conv_lhs => enter [2, _]; rw [sum_comm]) <;> rfl
  have lc (x y c : ℝ) : x * (c * y) = c * (x * y) := by ring
  rw [← h0, ← h1, ← h2]
  --> ⊢ … = -2 * ∑ a, ∑ b, ∑ c, ∑ d, … + -1 * ∑ a, ∑ b, ∑ c, … + 3 * ∑ a, ∑ b, ∑ c, ∑ d, XG (cp 1 ↑a ↑b) (cp 1 ↑c ↑d) * (dl a c * K.g1 b d)
  (try simp only [wGb]) <;> simp only [mul_add, sum_add_distrib, mul_sum, lc _ _ (3), lc _ _ (-2), lc _ _ (-1)]
lemma wQq (a b c d : Fin M) : ∑ s, ∑ t, K.B (K.c a s (K.c b t K.v)) (K.c c s (K.c d t K.v)) = (1) * (K.g2 c d a b) + (-2) * (dl b d * K.g1 c a) + (1) * (dl a d * K.g1 c b) + (1) * (dl b c * K.g1 d a) + (-2) * (dl a d * dl b c * K.g0) + (-2) * (dl a c * K.g1 d b) + (4) * (dl a c * dl b d * K.g0) := by
  simp only [EX, TC, TD, CAR.g0, CAR.g1, CAR.g2, Fintype.sum_bool, map_add, map_sub, map_neg, map_smul, LinearMap.add_apply, LinearMap.sub_apply, LinearMap.neg_apply, LinearMap.smul_apply, smul_eq_mul, K.adj, ac1, ac2, ac3] <;>
  (try simp only [map_neg, LinearMap.neg_apply, K.adj', K.aa b a, dl_symm b a, K.aa c a, dl_symm c a, K.aa c b, dl_symm c b, K.aa d a, dl_symm d a, K.aa d b, dl_symm d b, K.aa d c, dl_symm d c]) <;> (try simp only [K.symm]) <;> ring
lemma sQq (F : Facts) : ∑ a : Fin M, ∑ b : Fin M, ∑ c : Fin M, ∑ d : Fin M, XG (cp 2 a b) (cp 2 c d) * (∑ s, ∑ t, K.B (K.c a s (K.c b t K.v)) (K.c c s (K.c d t K.v))) = (1) * (∑ c : Fin M, ∑ d : Fin M, ∑ a : Fin M, ∑ b : Fin M, (XG (cp 2 a b) (cp 2 c d)) * K.g2 c d a b) + (-2) * (∑ c : Fin M, ∑ a : Fin M, (∑ b : Fin M, XG (cp 2 a b) (cp 2 c b)) * K.g1 c a) + (1) * (∑ c : Fin M, ∑ b : Fin M, (∑ a : Fin M, XG (cp 2 a b) (cp 2 c a)) * K.g1 c b) + (1) * (∑ d : Fin M, ∑ a : Fin M, (∑ b : Fin M, XG (cp 2 a b) (cp 2 b d)) * K.g1 d a) + (-2) * ((∑ a : Fin M, ∑ b : Fin M, XG (cp 2 a b) (cp 2 b a)) * K.g0) + (-2) * (∑ d : Fin M, ∑ b : Fin M, (∑ a : Fin M, XG (cp 2 a b) (cp 2 a d)) * K.g1 d b) + (4) * ((∑ a : Fin M, ∑ b : Fin M, XG (cp 2 a b) (cp 2 a b)) * K.g0) := by
  have h0 : ∑ a : Fin M, ∑ b : Fin M, ∑ c : Fin M, ∑ d : Fin M, XG (cp 2 a b) (cp 2 c d) * (K.g2 c d a b) = ∑ c : Fin M, ∑ d : Fin M, ∑ a : Fin M, ∑ b : Fin M, (XG (cp 2 a b) (cp 2 c d)) * K.g2 c d a b := by
    (try simp only [dl, mul_ite, ite_mul, one_mul, mul_one, zero_mul, mul_zero, sum_ite_irrel, sum_const_zero, sum_ite_eq, mem_univ, if_true, sum_mul]) <;> (conv_lhs => enter [2, _]; rw [sum_comm]) <;> (conv_lhs => rw [sum_comm]) <;> (conv_lhs => enter [2, _, 2, _]; rw [sum_comm]) <;> (conv_lhs => enter [2, _]; rw [sum_comm]) <;> rfl
  have h1 : ∑ a : Fin M, ∑ b : Fin M, ∑ c : Fin M, ∑ d : Fin M, XG (cp 2 a b) (cp 2 c d) * (dl b d * K.g1 c a) = ∑ c : Fin M, ∑ a : Fin M, (∑ b : Fin M, XG (cp 2 a b) (cp 2 c b)) * K.g1 c a := by
    (try simp only [dl, mul_ite, ite_mul, one_mul, mul_one, zero_mul, mul_zero, sum_ite_irrel, sum_const_zero, sum_ite_eq, mem_univ, if_true, sum_mul]) <;> (conv_lhs => enter [2, _]; rw [sum_comm]) <;> (conv_lhs => rw [sum_comm]) <;> rfl
  have h2 : ∑ a : Fin M, ∑ b : Fin M, ∑ c : Fin M, ∑ d : Fin M, XG (cp 2 a b) (cp 2 c d) * (dl a d * K.g1 c b) = ∑ c : Fin M, ∑ b : Fin M, (∑ a : Fin M, XG (cp 2 a b) (cp 2 c a)) * K.g1 c b := by
    (try simp only [dl, mul_ite, ite_mul, one_mul, mul_one, zero_mul, mul_zero, sum_ite_irrel, sum_const_zero, sum_ite_eq, mem_univ, if_true, sum_mul]) <;> (conv_lhs => enter [2, _]; rw [sum_comm]) <;> (conv_lhs => rw [sum_comm]) <;> (conv_lhs => enter [2, _]; rw [sum_comm]) <;> rfl
  have h3 : ∑ a : Fin M, ∑ b : Fin M, ∑ c : Fin M, ∑ d : Fin M, XG (cp 2 a b) (cp 2 c d) * (dl b c * K.g1 d a) = ∑ d : Fin M, ∑ a : Fin M, (∑ b : Fin M, XG (cp 2 a b) (cp 2 b d)) * K.g1 d a := by
    (try simp only [dl, mul_ite, ite_mul, one_mul, mul_one, zero_mul, mul_zero, sum_ite_irrel, sum_const_zero, sum_ite_eq, mem_univ, if_true, sum_mul]) <;> (conv_lhs => enter [2, _]; rw [sum_comm]) <;> (conv_lhs => rw [sum_comm]) <;> rfl
  have h4 : ∑ a : Fin M, ∑ b : Fin M, ∑ c : Fin M, ∑ d : Fin M, XG (cp 2 a b) (cp 2 c d) * (dl a d * dl b c * K.g0) = (∑ a : Fin M, ∑ b : Fin M, XG (cp 2 a b) (cp 2 b a)) * K.g0 := by
    (try simp only [dl, mul_ite, ite_mul, one_mul, mul_one, zero_mul, mul_zero, sum_ite_irrel, sum_const_zero, sum_ite_eq, mem_univ, if_true, sum_mul]) <;> rfl
  have h5 : ∑ a : Fin M, ∑ b : Fin M, ∑ c : Fin M, ∑ d : Fin M, XG (cp 2 a b) (cp 2 c d) * (dl a c * K.g1 d b) = ∑ d : Fin M, ∑ b : Fin M, (∑ a : Fin M, XG (cp 2 a b) (cp 2 a d)) * K.g1 d b := by
    (try simp only [dl, mul_ite, ite_mul, one_mul, mul_one, zero_mul, mul_zero, sum_ite_irrel, sum_const_zero, sum_ite_eq, mem_univ, if_true, sum_mul]) <;> (conv_lhs => enter [2, _]; rw [sum_comm]) <;> (conv_lhs => rw [sum_comm]) <;> (conv_lhs => enter [2, _]; rw [sum_comm]) <;> rfl
  have h6 : ∑ a : Fin M, ∑ b : Fin M, ∑ c : Fin M, ∑ d : Fin M, XG (cp 2 a b) (cp 2 c d) * (dl a c * dl b d * K.g0) = (∑ a : Fin M, ∑ b : Fin M, XG (cp 2 a b) (cp 2 a b)) * K.g0 := by
    (try simp only [dl, mul_ite, ite_mul, one_mul, mul_one, zero_mul, mul_zero, sum_ite_irrel, sum_const_zero, sum_ite_eq, mem_univ, if_true, sum_mul]) <;> rfl
  have lc (x y c : ℝ) : x * (c * y) = c * (x * y) := by ring
  rw [← h0, ← h1, ← h2, ← h3, ← h4, ← h5, ← h6]
  (try simp only [wQq]) <;> simp only [mul_add, sum_add_distrib, mul_sum, lc _ _ (1), lc _ _ (4), lc _ _ (-2)]
lemma wTt (a b c d e f : Fin M) : ∑ s, (K.B (TC K a b c s) (TC K d e f s) + K.B (TD K a b c s) (TD K d e f s)) = (1) * (dl a d * K.g2 b c e f) + (-1) * (dl b e * K.g2 c d f a) + (-1) * (dl b f * K.g2 c d a e) + (-1) * (dl c e * K.g2 b d a f) + (-1) * (dl b f * dl c e * K.g1 d a) + (2) * (dl c f * K.g2 b d a e) + (2) * (dl b e * dl c f * K.g1 d a) := by
  simp only [EX, TC, TD, CAR.g0, CAR.g1, CAR.g2, Fintype.sum_bool, map_add, map_sub, map_neg, map_smul, LinearMap.add_apply, LinearMap.sub_apply, LinearMap.neg_apply, LinearMap.smul_apply, smul_eq_mul, K.adj, ac1, ac2, ac3] <;>
  (try simp only [map_neg, LinearMap.neg_apply, K.adj', K.aa b a, dl_symm b a, K.aa c a, dl_symm c a, K.aa c b, dl_symm c b, K.aa d a, dl_symm d a, K.aa d b, dl_symm d b, K.aa d c, dl_symm d c, K.aa e a, dl_symm e a, K.aa e b, dl_symm e b, K.aa e c, dl_symm e c, K.aa e d, dl_symm e d, K.aa f a, dl_symm f a, K.aa f b, dl_symm f b, K.aa f c, dl_symm f c, K.aa f d, dl_symm f d, K.aa f e, dl_symm f e]) <;> (try simp only [K.symm]) <;> ring
lemma sTt (F : Facts) : ∑ a : Fin M, ∑ b : Fin M, ∑ c : Fin M, ∑ d : Fin M, ∑ e : Fin M, ∑ f : Fin M, XG (c3 a b c) (c3 d e f) * (∑ s, (K.B (TC K a b c s) (TC K d e f s) + K.B (TD K a b c s) (TD K d e f s))) = (1) * (∑ b : Fin M, ∑ c : Fin M, ∑ e : Fin M, ∑ f : Fin M, (if b.1 < Mv ∧ c.1 < Mv ∧ e.1 < Mv ∧ f.1 < Mv then ∑ a : Fin M, XG (c3 a b c) (c3 a e f) else 0) * K.g2 b c e f) + (-1) * (∑ c : Fin M, ∑ d : Fin M, ∑ f : Fin M, ∑ a : Fin M, (if c.1 < Mv ∧ d.1 < Mv ∧ f.1 < Mv ∧ a.1 < Mv then ∑ b : Fin M, XG (c3 a b c) (c3 d b f) else 0) * K.g2 c d f a) + (-1) * (∑ c : Fin M, ∑ d : Fin M, ∑ a : Fin M, ∑ e : Fin M, (if c.1 < Mv ∧ d.1 < Mv ∧ a.1 < Mv ∧ e.1 < Mv then ∑ b : Fin M, XG (c3 a b c) (c3 d e b) else 0) * K.g2 c d a e) + (-1) * (∑ b : Fin M, ∑ d : Fin M, ∑ a : Fin M, ∑ f : Fin M, (if b.1 < Mv ∧ d.1 < Mv ∧ a.1 < Mv ∧ f.1 < Mv then ∑ c : Fin M, XG (c3 a b c) (c3 d c f) else 0) * K.g2 b d a f) + (-1) * (∑ d : Fin M, ∑ a : Fin M, (∑ b : Fin M, ∑ c : Fin M, XG (c3 a b c) (c3 d c b)) * K.g1 d a) + (2) * (∑ b : Fin M, ∑ d : Fin M, ∑ a : Fin M, ∑ e : Fin M, (if b.1 < Mv ∧ d.1 < Mv ∧ a.1 < Mv ∧ e.1 < Mv then ∑ c : Fin M, XG (c3 a b c) (c3 d e c) else 0) * K.g2 b d a e) + (2) * (∑ d : Fin M, ∑ a : Fin M, (∑ b : Fin M, ∑ c : Fin M, XG (c3 a b c) (c3 d b c)) * K.g1 d a) := by
  have h0 : ∑ a : Fin M, ∑ b : Fin M, ∑ c : Fin M, ∑ d : Fin M, ∑ e : Fin M, ∑ f : Fin M, XG (c3 a b c) (c3 d e f) * (dl a d * K.g2 b c e f) = ∑ b : Fin M, ∑ c : Fin M, ∑ e : Fin M, ∑ f : Fin M, (if b.1 < Mv ∧ c.1 < Mv ∧ e.1 < Mv ∧ f.1 < Mv then ∑ a : Fin M, XG (c3 a b c) (c3 a e f) else 0) * K.g2 b c e f := by
    have g (b c e f : Fin M) : (if b.1 < Mv ∧ c.1 < Mv ∧ e.1 < Mv ∧ f.1 < Mv then ∑ a : Fin M, XG (c3 a b c) (c3 a e f) else 0) = ∑ a : Fin M, XG (c3 a b c) (c3 a e f) := ite_eq_left_iff.2 fun h => (sum_eq_zero fun x _ => by
      --> b c e f : Fin M;  h : ¬(↑b < Mv ∧ ↑c < Mv ∧ ↑e < Mv ∧ ↑f < Mv);  x : Fin M;  x✝ : x ∈ univ
      --> ⊢ XG (c3 ↑x ↑b ↑c) (c3 ↑x ↑e ↑f) = 0
      by_contra n; exact h (by have := mt (fun h => (c3z F _ h).1) n; have := mt (fun h => (c3z F _ h).2) n; omega)).symm
    simp only [g]
    --> ⊢ … = ∑ x, ∑ x_1, ∑ x_2, ∑ x_3, (∑ a, XG (c3 ↑a ↑x ↑x_1) (c3 ↑a ↑x_2 ↑x_3)) * K.g2 x x_1 x_2 x_3
    (try simp only [dl, mul_ite, ite_mul, one_mul, mul_one, zero_mul, mul_zero, sum_ite_irrel, sum_const_zero, sum_ite_eq, mem_univ, if_true, sum_mul]) <;> (conv_lhs => rw [sum_comm]) <;> (conv_lhs => enter [2, _]; rw [sum_comm]) <;> (conv_lhs => enter [2, _, 2, _]; rw [sum_comm]) <;> (conv_lhs => enter [2, _, 2, _, 2, _]; rw [sum_comm]) <;> rfl
  have h1 : ∑ a : Fin M, ∑ b : Fin M, ∑ c : Fin M, ∑ d : Fin M, ∑ e : Fin M, ∑ f : Fin M, XG (c3 a b c) (c3 d e f) * (dl b e * K.g2 c d f a) = ∑ c : Fin M, ∑ d : Fin M, ∑ f : Fin M, ∑ a : Fin M, (if c.1 < Mv ∧ d.1 < Mv ∧ f.1 < Mv ∧ a.1 < Mv then ∑ b : Fin M, XG (c3 a b c) (c3 d b f) else 0) * K.g2 c d f a := by
    have g (c d f a : Fin M) : (if c.1 < Mv ∧ d.1 < Mv ∧ f.1 < Mv ∧ a.1 < Mv then ∑ b : Fin M, XG (c3 a b c) (c3 d b f) else 0) = ∑ b : Fin M, XG (c3 a b c) (c3 d b f) := ite_eq_left_iff.2 fun h => (sum_eq_zero fun x _ => by
      --> c d f a : Fin M;  h : ¬(↑c < Mv ∧ ↑d < Mv ∧ ↑f < Mv ∧ ↑a < Mv);  x : Fin M;  x✝ : x ∈ univ
      --> ⊢ XG (c3 ↑a ↑x ↑c) (c3 ↑d ↑x ↑f) = 0
      by_contra n; exact h (by have := mt (fun h => (c3z F _ h).1) n; have := mt (fun h => (c3z F _ h).2) n; omega)).symm
    simp only [g]
    --> ⊢ … = ∑ x, ∑ x_1, ∑ x_2, ∑ x_3, (∑ b, XG (c3 ↑x_3 ↑b ↑x) (c3 ↑x_1 ↑b ↑x_2)) * K.g2 x x_1 x_2 x_3
    (try simp only [dl, mul_ite, ite_mul, one_mul, mul_one, zero_mul, mul_zero, sum_ite_irrel, sum_const_zero, sum_ite_eq, mem_univ, if_true, sum_mul]) <;> (conv_lhs => enter [2, _]; rw [sum_comm]) <;> (conv_lhs => rw [sum_comm]) <;> (conv_lhs => enter [2, _, 2, _]; rw [sum_comm]) <;> (conv_lhs => enter [2, _]; rw [sum_comm]) <;> (conv_lhs => enter [2, _, 2, _, 2, _]; rw [sum_comm]) <;> (conv_lhs => enter [2, _, 2, _]; rw [sum_comm]) <;> rfl
  have h2 : ∑ a : Fin M, ∑ b : Fin M, ∑ c : Fin M, ∑ d : Fin M, ∑ e : Fin M, ∑ f : Fin M, XG (c3 a b c) (c3 d e f) * (dl b f * K.g2 c d a e) = ∑ c : Fin M, ∑ d : Fin M, ∑ a : Fin M, ∑ e : Fin M, (if c.1 < Mv ∧ d.1 < Mv ∧ a.1 < Mv ∧ e.1 < Mv then ∑ b : Fin M, XG (c3 a b c) (c3 d e b) else 0) * K.g2 c d a e := by
    have g (c d a e : Fin M) : (if c.1 < Mv ∧ d.1 < Mv ∧ a.1 < Mv ∧ e.1 < Mv then ∑ b : Fin M, XG (c3 a b c) (c3 d e b) else 0) = ∑ b : Fin M, XG (c3 a b c) (c3 d e b) := ite_eq_left_iff.2 fun h => (sum_eq_zero fun x _ => by
      --> c d a e : Fin M;  h : ¬(↑c < Mv ∧ ↑d < Mv ∧ ↑a < Mv ∧ ↑e < Mv);  x : Fin M;  x✝ : x ∈ univ
      --> ⊢ XG (c3 ↑a ↑x ↑c) (c3 ↑d ↑e ↑x) = 0
      by_contra n; exact h (by have := mt (fun h => (c3z F _ h).1) n; have := mt (fun h => (c3z F _ h).2) n; omega)).symm
    simp only [g]
    --> ⊢ … = ∑ x, ∑ x_1, ∑ x_2, ∑ x_3, (∑ b, XG (c3 ↑x_2 ↑b ↑x) (c3 ↑x_1 ↑x_3 ↑b)) * K.g2 x x_1 x_2 x_3
    (try simp only [dl, mul_ite, ite_mul, one_mul, mul_one, zero_mul, mul_zero, sum_ite_irrel, sum_const_zero, sum_ite_eq, mem_univ, if_true, sum_mul]) <;> (conv_lhs => enter [2, _]; rw [sum_comm]) <;> (conv_lhs => rw [sum_comm]) <;> (conv_lhs => enter [2, _, 2, _]; rw [sum_comm]) <;> (conv_lhs => enter [2, _]; rw [sum_comm]) <;> (conv_lhs => enter [2, _, 2, _, 2, _]; rw [sum_comm]) <;> rfl
  have h3 : ∑ a : Fin M, ∑ b : Fin M, ∑ c : Fin M, ∑ d : Fin M, ∑ e : Fin M, ∑ f : Fin M, XG (c3 a b c) (c3 d e f) * (dl c e * K.g2 b d a f) = ∑ b : Fin M, ∑ d : Fin M, ∑ a : Fin M, ∑ f : Fin M, (if b.1 < Mv ∧ d.1 < Mv ∧ a.1 < Mv ∧ f.1 < Mv then ∑ c : Fin M, XG (c3 a b c) (c3 d c f) else 0) * K.g2 b d a f := by
    have g (b d a f : Fin M) : (if b.1 < Mv ∧ d.1 < Mv ∧ a.1 < Mv ∧ f.1 < Mv then ∑ c : Fin M, XG (c3 a b c) (c3 d c f) else 0) = ∑ c : Fin M, XG (c3 a b c) (c3 d c f) := ite_eq_left_iff.2 fun h => (sum_eq_zero fun x _ => by
      --> b d a f : Fin M;  h : ¬(↑b < Mv ∧ ↑d < Mv ∧ ↑a < Mv ∧ ↑f < Mv);  x : Fin M;  x✝ : x ∈ univ
      --> ⊢ XG (c3 ↑a ↑b ↑x) (c3 ↑d ↑x ↑f) = 0
      by_contra n; exact h (by have := mt (fun h => (c3z F _ h).1) n; have := mt (fun h => (c3z F _ h).2) n; omega)).symm
    simp only [g]
    --> ⊢ … = ∑ x, ∑ x_1, ∑ x_2, ∑ x_3, (∑ c, XG (c3 ↑x_2 ↑x ↑c) (c3 ↑x_1 ↑c ↑x_3)) * K.g2 x x_1 x_2 x_3
    (try simp only [dl, mul_ite, ite_mul, one_mul, mul_one, zero_mul, mul_zero, sum_ite_irrel, sum_const_zero, sum_ite_eq, mem_univ, if_true, sum_mul]) <;> (conv_lhs => rw [sum_comm]) <;> (conv_lhs => enter [2, _, 2, _]; rw [sum_comm]) <;> (conv_lhs => enter [2, _]; rw [sum_comm]) <;> (conv_lhs => enter [2, _, 2, _, 2, _]; rw [sum_comm]) <;> rfl
  have h4 : ∑ a : Fin M, ∑ b : Fin M, ∑ c : Fin M, ∑ d : Fin M, ∑ e : Fin M, ∑ f : Fin M, XG (c3 a b c) (c3 d e f) * (dl b f * dl c e * K.g1 d a) = ∑ d : Fin M, ∑ a : Fin M, (∑ b : Fin M, ∑ c : Fin M, XG (c3 a b c) (c3 d c b)) * K.g1 d a := by
    (try simp only [dl, mul_ite, ite_mul, one_mul, mul_one, zero_mul, mul_zero, sum_ite_irrel, sum_const_zero, sum_ite_eq, mem_univ, if_true, sum_mul]) <;> (conv_lhs => enter [2, _, 2, _]; rw [sum_comm]) <;> (conv_lhs => enter [2, _]; rw [sum_comm]) <;> (conv_lhs => rw [sum_comm]) <;> rfl
  have h5 : ∑ a : Fin M, ∑ b : Fin M, ∑ c : Fin M, ∑ d : Fin M, ∑ e : Fin M, ∑ f : Fin M, XG (c3 a b c) (c3 d e f) * (dl c f * K.g2 b d a e) = ∑ b : Fin M, ∑ d : Fin M, ∑ a : Fin M, ∑ e : Fin M, (if b.1 < Mv ∧ d.1 < Mv ∧ a.1 < Mv ∧ e.1 < Mv then ∑ c : Fin M, XG (c3 a b c) (c3 d e c) else 0) * K.g2 b d a e := by
    have g (b d a e : Fin M) : (if b.1 < Mv ∧ d.1 < Mv ∧ a.1 < Mv ∧ e.1 < Mv then ∑ c : Fin M, XG (c3 a b c) (c3 d e c) else 0) = ∑ c : Fin M, XG (c3 a b c) (c3 d e c) := ite_eq_left_iff.2 fun h => (sum_eq_zero fun x _ => by
      --> b d a e : Fin M;  h : ¬(↑b < Mv ∧ ↑d < Mv ∧ ↑a < Mv ∧ ↑e < Mv);  x : Fin M;  x✝ : x ∈ univ
      --> ⊢ XG (c3 ↑a ↑b ↑x) (c3 ↑d ↑e ↑x) = 0
      by_contra n; exact h (by have := mt (fun h => (c3z F _ h).1) n; have := mt (fun h => (c3z F _ h).2) n; omega)).symm
    simp only [g]
    --> ⊢ … = ∑ x, ∑ x_1, ∑ x_2, ∑ x_3, (∑ c, XG (c3 ↑x_2 ↑x ↑c) (c3 ↑x_1 ↑x_3 ↑c)) * K.g2 x x_1 x_2 x_3
    (try simp only [dl, mul_ite, ite_mul, one_mul, mul_one, zero_mul, mul_zero, sum_ite_irrel, sum_const_zero, sum_ite_eq, mem_univ, if_true, sum_mul]) <;> (conv_lhs => rw [sum_comm]) <;> (conv_lhs => enter [2, _, 2, _]; rw [sum_comm]) <;> (conv_lhs => enter [2, _]; rw [sum_comm]) <;> (conv_lhs => enter [2, _, 2, _, 2, _]; rw [sum_comm]) <;> rfl
  have h6 : ∑ a : Fin M, ∑ b : Fin M, ∑ c : Fin M, ∑ d : Fin M, ∑ e : Fin M, ∑ f : Fin M, XG (c3 a b c) (c3 d e f) * (dl b e * dl c f * K.g1 d a) = ∑ d : Fin M, ∑ a : Fin M, (∑ b : Fin M, ∑ c : Fin M, XG (c3 a b c) (c3 d b c)) * K.g1 d a := by
    (try simp only [dl, mul_ite, ite_mul, one_mul, mul_one, zero_mul, mul_zero, sum_ite_irrel, sum_const_zero, sum_ite_eq, mem_univ, if_true, sum_mul]) <;> (conv_lhs => enter [2, _, 2, _]; rw [sum_comm]) <;> (conv_lhs => enter [2, _]; rw [sum_comm]) <;> (conv_lhs => rw [sum_comm]) <;> rfl
  have lc (x y c : ℝ) : x * (c * y) = c * (x * y) := by ring
  rw [← h0, ← h1, ← h2, ← h3, ← h4, ← h5, ← h6]
  (try simp only [wTt]) <;> simp only [mul_add, sum_add_distrib, mul_sum, lc _ _ (1), lc _ _ (2), lc _ _ (-1)]
lemma wTa (a b c d : Fin M) : ∑ s, K.B (TC K a b c s) (K.a d s K.v) = (1) * (K.g2 b c a d) := by
  simp only [EX, TC, TD, CAR.g0, CAR.g1, CAR.g2, Fintype.sum_bool, map_add, map_sub, map_neg, map_smul, LinearMap.add_apply, LinearMap.sub_apply, LinearMap.neg_apply, LinearMap.smul_apply, smul_eq_mul, K.adj, ac1, ac2, ac3] <;>
  (try simp only [map_neg, LinearMap.neg_apply, K.adj', K.aa b a, dl_symm b a, K.aa c a, dl_symm c a, K.aa c b, dl_symm c b, K.aa d a, dl_symm d a, K.aa d b, dl_symm d b, K.aa d c, dl_symm d c]) <;> (try simp only [K.symm]) <;> ring
lemma sTa (F : Facts) : ∑ a : Fin M, ∑ b : Fin M, ∑ c : Fin M, ∑ d : Fin M, XG (c3 a b c) (cs 0 d) * (∑ s, K.B (TC K a b c s) (K.a d s K.v)) = (1) * (∑ b : Fin M, ∑ c : Fin M, ∑ a : Fin M, ∑ d : Fin M, (XG (c3 a b c) (cs 0 d)) * K.g2 b c a d) := by
  have h0 : ∑ a : Fin M, ∑ b : Fin M, ∑ c : Fin M, ∑ d : Fin M, XG (c3 a b c) (cs 0 d) * (K.g2 b c a d) = ∑ b : Fin M, ∑ c : Fin M, ∑ a : Fin M, ∑ d : Fin M, (XG (c3 a b c) (cs 0 d)) * K.g2 b c a d := by
    (try simp only [dl, mul_ite, ite_mul, one_mul, mul_one, zero_mul, mul_zero, sum_ite_irrel, sum_const_zero, sum_ite_eq, mem_univ, if_true, sum_mul]) <;> (conv_lhs => rw [sum_comm]) <;> (conv_lhs => enter [2, _]; rw [sum_comm]) <;> rfl
  have lc (x y c : ℝ) : x * (c * y) = c * (x * y) := by ring
  rw [← h0]
  --> ⊢ … = 1 * ∑ a, ∑ b, ∑ c, …
  (try simp only [wTa]) <;> simp only [mul_add, sum_add_distrib, mul_sum, lc _ _ (1)]
lemma wTb (a b c d : Fin M) : ∑ s, K.B (TD K a b c s) (K.c d s K.v) = (-1) * (K.g2 b c a d) + (-1) * (dl b d * K.g1 c a) + (2) * (dl c d * K.g1 b a) := by
  simp only [EX, TC, TD, CAR.g0, CAR.g1, CAR.g2, Fintype.sum_bool, map_add, map_sub, map_neg, map_smul, LinearMap.add_apply, LinearMap.sub_apply, LinearMap.neg_apply, LinearMap.smul_apply, smul_eq_mul, K.adj, ac1, ac2, ac3] <;>
  (try simp only [map_neg, LinearMap.neg_apply, K.adj', K.aa b a, dl_symm b a, K.aa c a, dl_symm c a, K.aa c b, dl_symm c b, K.aa d a, dl_symm d a, K.aa d b, dl_symm d b, K.aa d c, dl_symm d c]) <;> (try simp only [K.symm]) <;> ring
lemma sTb (F : Facts) : ∑ a : Fin M, ∑ b : Fin M, ∑ c : Fin M, ∑ d : Fin M, XG (c3 a b c) (cs 1 d) * (∑ s, K.B (TD K a b c s) (K.c d s K.v)) = (-1) * (∑ b : Fin M, ∑ c : Fin M, ∑ a : Fin M, ∑ d : Fin M, (XG (c3 a b c) (cs 1 d)) * K.g2 b c a d) + (-1) * (∑ c : Fin M, ∑ a : Fin M, (∑ b : Fin M, XG (c3 a b c) (cs 1 b)) * K.g1 c a) + (2) * (∑ b : Fin M, ∑ a : Fin M, (∑ c : Fin M, XG (c3 a b c) (cs 1 c)) * K.g1 b a) := by
  have h0 : ∑ a : Fin M, ∑ b : Fin M, ∑ c : Fin M, ∑ d : Fin M, XG (c3 a b c) (cs 1 d) * (K.g2 b c a d) = ∑ b : Fin M, ∑ c : Fin M, ∑ a : Fin M, ∑ d : Fin M, (XG (c3 a b c) (cs 1 d)) * K.g2 b c a d := by
    (try simp only [dl, mul_ite, ite_mul, one_mul, mul_one, zero_mul, mul_zero, sum_ite_irrel, sum_const_zero, sum_ite_eq, mem_univ, if_true, sum_mul]) <;> (conv_lhs => rw [sum_comm]) <;> (conv_lhs => enter [2, _]; rw [sum_comm]) <;> rfl
  have h1 : ∑ a : Fin M, ∑ b : Fin M, ∑ c : Fin M, ∑ d : Fin M, XG (c3 a b c) (cs 1 d) * (dl b d * K.g1 c a) = ∑ c : Fin M, ∑ a : Fin M, (∑ b : Fin M, XG (c3 a b c) (cs 1 b)) * K.g1 c a := by
    (try simp only [dl, mul_ite, ite_mul, one_mul, mul_one, zero_mul, mul_zero, sum_ite_irrel, sum_const_zero, sum_ite_eq, mem_univ, if_true, sum_mul]) <;> (conv_lhs => enter [2, _]; rw [sum_comm]) <;> (conv_lhs => rw [sum_comm]) <;> rfl
  have h2 : ∑ a : Fin M, ∑ b : Fin M, ∑ c : Fin M, ∑ d : Fin M, XG (c3 a b c) (cs 1 d) * (dl c d * K.g1 b a) = ∑ b : Fin M, ∑ a : Fin M, (∑ c : Fin M, XG (c3 a b c) (cs 1 c)) * K.g1 b a := by
    (try simp only [dl, mul_ite, ite_mul, one_mul, mul_one, zero_mul, mul_zero, sum_ite_irrel, sum_const_zero, sum_ite_eq, mem_univ, if_true, sum_mul]) <;> (conv_lhs => rw [sum_comm]) <;> rfl
  have lc (x y c : ℝ) : x * (c * y) = c * (x * y) := by ring
  rw [← h0, ← h1, ← h2]
  --> ⊢ … = -1 * ∑ a, ∑ b, ∑ c, … + -1 * ∑ a, ∑ b, ∑ c, ∑ d, XG (c3 ↑a ↑b ↑c) (cs 1 ↑d) * (dl b d * K.g1 c a) + 2 * ∑ a, ∑ b, ∑ c, ∑ d, XG (c3 ↑a ↑b ↑c) (cs 1 ↑d) * (dl c d * K.g1 b a)
  (try simp only [wTb]) <;> simp only [mul_add, sum_add_distrib, mul_sum, lc _ _ (2), lc _ _ (-1)]
lemma wAa (a b : Fin M) : ∑ s, K.B (K.a a s K.v) (K.a b s K.v) = (1) * (K.g1 a b) := by
  simp only [EX, TC, TD, CAR.g0, CAR.g1, CAR.g2, Fintype.sum_bool, map_add, map_sub, map_neg, map_smul, LinearMap.add_apply, LinearMap.sub_apply, LinearMap.neg_apply, LinearMap.smul_apply, smul_eq_mul, K.adj, ac1, ac2, ac3] <;>
  (try simp only [map_neg, LinearMap.neg_apply, K.adj', K.aa b a, dl_symm b a]) <;> (try simp only [K.symm]) <;> ring
lemma sAa (F : Facts) : ∑ a : Fin M, ∑ b : Fin M, XG (cs 0 a) (cs 0 b) * (∑ s, K.B (K.a a s K.v) (K.a b s K.v)) = (1) * (∑ a : Fin M, ∑ b : Fin M, (XG (cs 0 a) (cs 0 b)) * K.g1 a b) := by
  have h0 : ∑ a : Fin M, ∑ b : Fin M, XG (cs 0 a) (cs 0 b) * (K.g1 a b) = ∑ a : Fin M, ∑ b : Fin M, (XG (cs 0 a) (cs 0 b)) * K.g1 a b := by
    (try simp only [dl, mul_ite, ite_mul, one_mul, mul_one, zero_mul, mul_zero, sum_ite_irrel, sum_const_zero, sum_ite_eq, mem_univ, if_true, sum_mul]) <;> rfl
  have lc (x y c : ℝ) : x * (c * y) = c * (x * y) := by ring
  rw [← h0]
  (try simp only [wAa]) <;> simp only [mul_add, sum_add_distrib, mul_sum, lc _ _ (1)]
lemma wBb (a b : Fin M) : ∑ s, K.B (K.c a s K.v) (K.c b s K.v) = (2) * (dl a b * K.g0) + (-1) * (K.g1 b a) := by
  simp only [EX, TC, TD, CAR.g0, CAR.g1, CAR.g2, Fintype.sum_bool, map_add, map_sub, map_neg, map_smul, LinearMap.add_apply, LinearMap.sub_apply, LinearMap.neg_apply, LinearMap.smul_apply, smul_eq_mul, K.adj, ac1, ac2, ac3] <;>
  (try simp only [map_neg, LinearMap.neg_apply, K.adj', K.aa b a, dl_symm b a]) <;> (try simp only [K.symm]) <;> ring
lemma sBb (F : Facts) : ∑ a : Fin M, ∑ b : Fin M, XG (cs 1 a) (cs 1 b) * (∑ s, K.B (K.c a s K.v) (K.c b s K.v)) = (2) * ((∑ a : Fin M, XG (cs 1 a) (cs 1 a)) * K.g0) + (-1) * (∑ b : Fin M, ∑ a : Fin M, (XG (cs 1 a) (cs 1 b)) * K.g1 b a) := by
  have h0 : ∑ a : Fin M, ∑ b : Fin M, XG (cs 1 a) (cs 1 b) * (dl a b * K.g0) = (∑ a : Fin M, XG (cs 1 a) (cs 1 a)) * K.g0 := by
    (try simp only [dl, mul_ite, ite_mul, one_mul, mul_one, zero_mul, mul_zero, sum_ite_irrel, sum_const_zero, sum_ite_eq, mem_univ, if_true, sum_mul]) <;> rfl
  have h1 : ∑ a : Fin M, ∑ b : Fin M, XG (cs 1 a) (cs 1 b) * (K.g1 b a) = ∑ b : Fin M, ∑ a : Fin M, (XG (cs 1 a) (cs 1 b)) * K.g1 b a := by
    (try simp only [dl, mul_ite, ite_mul, one_mul, mul_one, zero_mul, mul_zero, sum_ite_irrel, sum_const_zero, sum_ite_eq, mem_univ, if_true, sum_mul]) <;> (conv_lhs => rw [sum_comm]) <;> rfl
  have lc (x y c : ℝ) : x * (c * y) = c * (x * y) := by ring
  rw [← h0, ← h1]
  --> ⊢ … = 2 * ∑ a, ∑ b, XG (cs 1 ↑a) (cs 1 ↑b) * (dl a b * K.g0) + -1 * ∑ a, ∑ b, XG (cs 1 ↑a) (cs 1 ↑b) * K.g1 b a
  (try simp only [wBb]) <;> simp only [mul_add, sum_add_distrib, mul_sum, lc _ _ (2), lc _ _ (-1)]
lemma wGc (a b : Fin M) : K.B (EX K a b true true + EX K a b false false) K.v = (1) * (K.g1 b a) := …  -- left out, as it's much like another proof
lemma sGc (F : Facts) : ∑ a : Fin M, ∑ b : Fin M, XG (cp 0 a b) (cs 3 0) * (K.B (EX K a b true true + EX K a b false false) K.v) = (1) * (∑ b : Fin M, ∑ a : Fin M, (XG (cp 0 a b) (cs 3 0)) * K.g1 b a) := by
  have h0 : ∑ a : Fin M, ∑ b : Fin M, XG (cp 0 a b) (cs 3 0) * (K.g1 b a) = ∑ b : Fin M, ∑ a : Fin M, (XG (cp 0 a b) (cs 3 0)) * K.g1 b a := by
    (try simp only [dl, mul_ite, ite_mul, one_mul, mul_one, zero_mul, mul_zero, sum_ite_irrel, sum_const_zero, sum_ite_eq, mem_univ, if_true, sum_mul]) <;> (conv_lhs => rw [sum_comm]) <;> rfl
  have lc (x y c : ℝ) : x * (c * y) = c * (x * y) := by ring
  rw [← h0]
  --> ⊢ … = 1 * ∑ a, ∑ b, XG (cp 0 ↑a ↑b) (cs 3 0) * K.g1 b a
  (try simp only [wGc]) <;> simp only [mul_add, sum_add_distrib, mul_sum, lc _ _ (1)]
lemma wCa (a b : Fin M) : 9 * K.g1 a b = (9) * (K.g1 a b) := …  -- left out, as it's much like another proof
lemma sCa (F : Facts) : ∑ a : Fin M, ∑ b : Fin M, XG (cs 2 a) (cs 2 b) * (9 * K.g1 a b) = (9) * (∑ a : Fin M, ∑ b : Fin M, (XG (cs 2 a) (cs 2 b)) * K.g1 a b) := …  -- left out, as it's much like another proof
theorem sos (F : Facts) : 0 ≤ S0 * K.g0 + ∑ p : Fin M, ∑ q : Fin M, S1 p q * K.g1 p q + ∑ p : Fin M, ∑ q : Fin M, ∑ r : Fin M, ∑ s : Fin M, S2 p q r s * K.g2 p q r s := by
  have a := XB2 K (fun i : Fin M × Fin M => cp 0 i.1 i.2) (fun i => EX K i.1 i.2 true true + EX K i.1 i.2 false false) (fun _ : Unit => cs 3 0) fun _ => K.v
  --> a : 0 ≤ ∑ i, ∑ j, XG (cp 0 ↑i.1 ↑i.2) (cp 0 ↑j.1 ↑j.2) * (K.B (EX K i.1 i.2 true true + EX K i.1 i.2 false false)) (EX K j.1 j.2 true true + EX K j.1 j.2 false false) + 2 * ∑ i, ∑ j, XG (cp 0 ↑i.1 ↑i.2) (cs 3 0) * (K.B (EX K i.1 i.2 true true + EX K i.1 i.2 false false)) K.v + ∑ i, ∑ j, XG (cs 3 0) (cs 3 0) * (K.B K.v) K.v
  have b := XB K (fun i : Fin M × Fin M => cp 1 i.1 i.2) fun i => EX K i.1 i.2 true true - EX K i.1 i.2 false false
  --> b : 0 ≤ ∑ i, ∑ j, XG (cp 1 ↑i.1 ↑i.2) (cp 1 ↑j.1 ↑j.2) * (K.B (EX K i.1 i.2 true true - EX K i.1 i.2 false false)) (EX K j.1 j.2 true true - EX K j.1 j.2 false false)
  have c (s t) := XB K (fun i : Fin M × Fin M => cp 1 i.1 i.2) fun i => EX K i.1 i.2 s t
  --> c : ∀ (s t : Bool), 0 ≤ ∑ i, ∑ j, XG (cp 1 ↑i.1 ↑i.2) (cp 1 ↑j.1 ↑j.2) * (K.B (EX K i.1 i.2 s t)) (EX K j.1 j.2 s t)
  have d (s t) := XB K (fun i : Fin M × Fin M => cp 2 i.1 i.2) fun i => K.c i.1 s (K.c i.2 t K.v)
  --> d : ∀ (s t : Bool), 0 ≤ ∑ i, ∑ j, XG (cp 2 ↑i.1 ↑i.2) (cp 2 ↑j.1 ↑j.2) * (K.B ((K.c i.1 s) ((K.c i.2 t) K.v))) ((K.c j.1 s) ((K.c j.2 t) K.v))
  have e (s) := XB2 K (fun i : Fin M × Fin M × Fin M => c3 i.1 i.2.1 i.2.2) (fun i => TC K i.1 i.2.1 i.2.2 s) (fun i : Fin M => cs 0 i) fun i => K.a i s K.v
  --> e : ∀ (s : Bool), 0 ≤ ∑ i, ∑ j, XG (c3 ↑i.1 ↑i.2.1 ↑i.2.2) (c3 ↑j.1 ↑j.2.1 ↑j.2.2) * (K.B (TC K i.1 i.2.1 i.2.2 s)) (TC K j.1 j.2.1 j.2.2 s) + 2 * ∑ i, ∑ j, XG (c3 ↑i.1 ↑i.2.1 ↑i.2.2) (cs 0 ↑j) * (K.B (TC K i.1 i.2.1 i.2.2 s)) ((K.a j s) K.v) + ∑ i, ∑ j, XG (cs 0 ↑i) (cs 0 ↑j) * (K.B ((K.a i s) K.v)) ((K.a j s) K.v)
  have f (s) := XB2 K (fun i : Fin M × Fin M × Fin M => c3 i.1 i.2.1 i.2.2) (fun i => TD K i.1 i.2.1 i.2.2 s) (fun i : Fin M => cs 1 i) fun i => K.c i s K.v
  --> f : ∀ (s : Bool), 0 ≤ ∑ i, ∑ j, XG (c3 ↑i.1 ↑i.2.1 ↑i.2.2) (c3 ↑j.1 ↑j.2.1 ↑j.2.2) * (K.B (TD K i.1 i.2.1 i.2.2 s)) (TD K j.1 j.2.1 j.2.2 s) + 2 * ∑ i, ∑ j, XG (c3 ↑i.1 ↑i.2.1 ↑i.2.2) (cs 1 ↑j) * (K.B (TD K i.1 i.2.1 i.2.2 s)) ((K.c j s) K.v) + ∑ i, ∑ j, XG (cs 1 ↑i) (cs 1 ↑j) * (K.B ((K.c i s) K.v)) ((K.c j s) K.v)
  have g := XG_psd (fun i : Fin M => cs 2 i) (fun i j => 9 * K.g1 i j - ∑ b, K.g2 i b j b) fun t => by
    --> t : Fin M → ℝ  ⊢ 0 ≤ ∑ i, ∑ j, t i * t j * (9 * K.g1 i j - ∑ b, K.g2 i b j b)
    have h := K.b1 t
    --> h : ∀ (r : Bool), let f := ∑ j, t j • (K.a j r) K.v; ∑ i, ∑ s, (K.B ((K.a i s) f)) ((K.a i s) f) ≤ 9 * (K.B f) f
    simp only [map_sum (K.a _ _), map_smul, Bsum, Fintype.sum_bool, sum_add_distrib] at h
    --> h : ∀ (r : Bool), ∑ x, ∑ i, ∑ j, t i * t j * (K.B ((K.a x true) ((K.a i r) K.v))) ((K.a x true) ((K.a j r) K.v)) + ∑ x, ∑ i, ∑ j, t i * t j * (K.B ((K.a x false) ((K.a i r) K.v))) ((K.a x false) ((K.a j r) K.v)) ≤ 9 * ∑ i, ∑ j, t i * t j * (K.B ((K.a i r) K.v)) ((K.a j r) K.v)
    simp only [mul_sub, sum_sub_distrib, mul_left_comm _ (9 : ℝ), ← mul_sum _ _ (9 : ℝ)]
    --> ⊢ 0 ≤ 9 * ∑ i, ∑ i_1, t i * t i_1 * K.g1 i i_1 - ∑ x, ∑ x_1, t x * t x_1 * ∑ b, K.g2 x b x_1 b
    simp only [mul_sum _ _ (t _ * t _)]; rw [sum_comm_cycle]
    --> ⊢ 0 ≤ 9 * ∑ i, ∑ i_1, t i * t i_1 * K.g1 i i_1 - ∑ z, ∑ x, ∑ y, t x * t y * K.g2 x z y z
    simp only [CAR.g1, CAR.g2, Fintype.sum_bool, mul_add, sum_add_distrib]; linarith [h true, h false]
  --> g : 0 ≤ ∑ i, ∑ j, XG (cs 2 ↑i) (cs 2 ↑j) * (9 * K.g1 i j - ∑ b, K.g2 i b j b)
  simp only [mul_sub, sum_sub_distrib, mul_sum] at g
  --> g : 0 ≤ ∑ x, ∑ x_1, XG (cs 2 ↑x) (cs 2 ↑x_1) * (9 * K.g1 x x_1) - ∑ x, ∑ x_1, ∑ i, XG (cs 2 ↑x) (cs 2 ↑x_1) * K.g2 x i x_1 i
  rw [sub_nonneg, sum_congr rfl fun _ _ => sum_comm] at g
  --> g : ∑ x, ∑ y, ∑ x_1, XG (cs 2 ↑x) (cs 2 ↑x_1) * K.g2 x y x_1 y ≤ …
  have n1 : ∑ i, K.g1 i i ≤ 10 * K.g0 := K.b0
  have n2 := K.NN
  --> n2 : 0 ≤ 90 * K.g0 - 18 * ∑ i, K.g1 i i + ∑ i, ∑ j, K.g2 i j i j
  obtain ⟨-, m0, m1⟩ := F.sos0
  --> m0 : 0 ≤ mN 0;  m1 : 0 ≤ mN 1
  simp only [Fintype.sum_prod_type, Fintype.sum_unique] at a b c d e f
  --> a : 0 ≤ ∑ x, ∑ x_1, ∑ x_2, ∑ x_3, XG (cp 0 ↑x ↑x_1) (cp 0 ↑x_2 ↑x_3) * (K.B (EX K x x_1 true true + EX K x x_1 false false)) (EX K x_2 x_3 true true + EX K x_2 x_3 false false) + 2 * ∑ x, ∑ x_1, XG (cp 0 ↑x ↑x_1) (cs 3 0) * (K.B (EX K x x_1 true true + EX K x x_1 false false)) K.v + …
  --> b : 0 ≤ ∑ x, ∑ x_1, ∑ x_2, ∑ x_3, XG (cp 1 ↑x ↑x_1) (cp 1 ↑x_2 ↑x_3) * (K.B (EX K x x_1 true true - EX K x x_1 false false)) (EX K x_2 x_3 true true - EX K x_2 x_3 false false)
  --> c : ∀ (s t : Bool), 0 ≤ ∑ x, ∑ x_1, ∑ x_2, ∑ x_3, XG (cp 1 ↑x ↑x_1) (cp 1 ↑x_2 ↑x_3) * (K.B (EX K x x_1 s t)) (EX K x_2 x_3 s t)
  --> d : ∀ (s t : Bool), 0 ≤ ∑ x, ∑ x_1, ∑ x_2, ∑ x_3, XG (cp 2 ↑x ↑x_1) (cp 2 ↑x_2 ↑x_3) * (K.B ((K.c x s) ((K.c x_1 t) K.v))) ((K.c x_2 s) ((K.c x_3 t) K.v))
  --> e : ∀ (s : Bool), 0 ≤ ∑ x, ∑ x_1, ∑ x_2, ∑ x_3, ∑ x_4, ∑ x_5, XG (c3 ↑x ↑x_1 ↑x_2) (c3 ↑x_3 ↑x_4 ↑x_5) * (K.B (TC K x x_1 x_2 s)) (TC K x_3 x_4 x_5 s) + 2 * ∑ x, ∑ x_1, ∑ x_2, ∑ x_3, XG (c3 ↑x ↑x_1 ↑x_2) (cs 0 ↑x_3) * (K.B (TC K x x_1 x_2 s)) ((K.a x_3 s) K.v) + …
  --> f : ∀ (s : Bool), 0 ≤ ∑ x, ∑ x_1, ∑ x_2, ∑ x_3, ∑ x_4, ∑ x_5, XG (c3 ↑x ↑x_1 ↑x_2) (c3 ↑x_3 ↑x_4 ↑x_5) * (K.B (TD K x x_1 x_2 s)) (TD K x_3 x_4 x_5 s) + 2 * ∑ x, ∑ x_1, ∑ x_2, ∑ x_3, XG (c3 ↑x ↑x_1 ↑x_2) (cs 1 ↑x_3) * (K.B (TD K x x_1 x_2 s)) ((K.c x_3 s) K.v) + …
  have Ga := sGa K F
  --> Ga : ∑ a, ∑ b, ∑ c, ∑ d, XG (cp 0 ↑a ↑b) (cp 0 ↑c ↑d) * (K.B (EX K a b true true + EX K a b false false)) (EX K c d true true + EX K c d false false) = 1 * ∑ b, ∑ c, ∑ a, ∑ d, XG (cp 0 ↑a ↑b) (cp 0 ↑c ↑d) * K.g2 b c a d + 1 * ∑ b, ∑ d, (∑ a, XG (cp 0 ↑a ↑b) (cp 0 ↑a ↑d)) * K.g1 b d
  have Gb := sGb K F
  have Qq := sQq K F
  have Tt := sTt K F
  have Ta := sTa K F
  --> Ta : ∑ a, ∑ b, ∑ c, ∑ d, XG (c3 ↑a ↑b ↑c) (cs 0 ↑d) * ∑ s, (K.B (TC K a b c s)) ((K.a d s) K.v) = 1 * ∑ b, ∑ c, ∑ a, ∑ d, XG (c3 ↑a ↑b ↑c) (cs 0 ↑d) * K.g2 b c a d
  have Tb := sTb K F
  --> Tb : ∑ a, ∑ b, ∑ c, ∑ d, XG (c3 ↑a ↑b ↑c) (cs 1 ↑d) * ∑ s, (K.B (TD K a b c s)) ((K.c d s) K.v) = -1 * ∑ b, ∑ c, ∑ a, ∑ d, XG (c3 ↑a ↑b ↑c) (cs 1 ↑d) * K.g2 b c a d + -1 * ∑ c, ∑ a, (∑ b, XG (c3 ↑a ↑b ↑c) (cs 1 ↑b)) * K.g1 c a + 2 * ∑ b, ∑ a, (∑ c, XG (c3 ↑a ↑b ↑c) (cs 1 ↑c)) * K.g1 b a
  have Aa := sAa K F
  --> Aa : ∑ a, ∑ b, XG (cs 0 ↑a) (cs 0 ↑b) * ∑ s, (K.B ((K.a a s) K.v)) ((K.a b s) K.v) = 1 * ∑ a, ∑ b, XG (cs 0 ↑a) (cs 0 ↑b) * K.g1 a b
  have Bb := sBb K F
  --> Bb : ∑ a, ∑ b, XG (cs 1 ↑a) (cs 1 ↑b) * ∑ s, (K.B ((K.c a s) K.v)) ((K.c b s) K.v) = 2 * ((∑ a, XG (cs 1 ↑a) (cs 1 ↑a)) * K.g0) + -1 * ∑ b, ∑ a, XG (cs 1 ↑a) (cs 1 ↑b) * K.g1 b a
  have Gc := sGc K F
  --> Gc : ∑ a, ∑ b, XG (cp 0 ↑a ↑b) (cs 3 0) * (K.B (EX K a b true true + EX K a b false false)) K.v = 1 * ∑ b, ∑ a, XG (cp 0 ↑a ↑b) (cs 3 0) * K.g1 b a
  have Ca := sCa K F
  --> Ca : ∑ a, ∑ b, XG (cs 2 ↑a) (cs 2 ↑b) * (9 * K.g1 a b) = 9 * ∑ a, ∑ b, XG (cs 2 ↑a) (cs 2 ↑b) * K.g1 a b
  simp only [Fintype.sum_bool, mul_add (XG _ _), sum_add_distrib] at Gb Qq Tt Ta Tb Aa Bb
  --> Ta : ∑ x, ∑ x_1, ∑ x_2, ∑ x_3, XG (c3 ↑x ↑x_1 ↑x_2) (cs 0 ↑x_3) * (K.B (TC K x x_1 x_2 true)) ((K.a x_3 true) K.v) + ∑ x, ∑ x_1, ∑ x_2, ∑ x_3, XG (c3 ↑x ↑x_1 ↑x_2) (cs 0 ↑x_3) * (K.B (TC K x x_1 x_2 false)) ((K.a x_3 false) K.v) = …
  --> Tb : ∑ x, ∑ x_1, ∑ x_2, ∑ x_3, XG (c3 ↑x ↑x_1 ↑x_2) (cs 1 ↑x_3) * (K.B (TD K x x_1 x_2 true)) ((K.c x_3 true) K.v) + ∑ x, ∑ x_1, ∑ x_2, ∑ x_3, XG (c3 ↑x ↑x_1 ↑x_2) (cs 1 ↑x_3) * (K.B (TD K x x_1 x_2 false)) ((K.c x_3 false) K.v) = …
  --> Aa : ∑ x, ∑ x_1, XG (cs 0 ↑x) (cs 0 ↑x_1) * (K.B ((K.a x true) K.v)) ((K.a x_1 true) K.v) + ∑ x, ∑ x_1, XG (cs 0 ↑x) (cs 0 ↑x_1) * (K.B ((K.a x false) K.v)) ((K.a x_1 false) K.v) = …
  --> Bb : ∑ x, ∑ x_1, XG (cs 1 ↑x) (cs 1 ↑x_1) * (K.B ((K.c x true) K.v)) ((K.c x_1 true) K.v) + ∑ x, ∑ x_1, XG (cs 1 ↑x) (cs 1 ↑x_1) * (K.B ((K.c x false) K.v)) ((K.c x_1 false) K.v) = …
  have z : K.B K.v K.v = K.g0 := rfl
  rw [z] at a
  --> a : 0 ≤ … + XG (cs 3 0) (cs 3 0) * K.g0
  have i1 (p q : Fin M) (x y : ℝ) : (if p.1 = q.1 then x else 0) * y = if p = q then x * y else 0 := by simp [Fin.ext_iff]
  simp only [S0, S1, S2, sum_range, add_mul, sub_mul, neg_mul, mul_assoc, i1, sum_add_distrib, sum_sub_distrib, sum_neg_distrib, sum_ite_irrel, sum_const_zero, sum_ite_eq, mem_univ, if_true,
    ← mul_sum _ _ (2 : ℝ), ← mul_sum _ _ (3 : ℝ), ← mul_sum _ _ (4 : ℝ), ← mul_sum _ _ (9 : ℝ), ← mul_sum _ _ (18 : ℝ), ← mul_sum _ _ (mN _)]
  linear_combination a + b + 2 * c true false + 2 * c false true + d true true + d true false + d false true + d false false + e true + e false + f true + f false + g + mN 0 * n1 + mN 1 * n2 + 1 * Ga + 1 * Gb + 1 * Qq + 1 * Tt + 2 * Ta + 2 * Tb + 1 * Aa + 1 * Bb + 2 * Gc + 1 * Ca
end

end PartSo

section PartBa
open Numerics
def KS (k : ℕ) (s : ℝ) := ∑ j ∈ range (kn k), kc k j * exp (-kt k j * s)
lemma grid_mono (i) : grid i ≤ grid (i + 1) := by unfold grid; gcongr; /-> ⊢ i ≤ i + 1 -/ omega
lemma grid0 : grid 0 = 0 := by simp [grid]
lemma grid_pos (i) : 0 ≤ grid i := grid0 ▸ monotone_nat_of_le_succ grid_mono (Nat.zero_le i)
lemma findc (f : ℕ → ℝ) {s n} (a : f 0 ≤ s) (b : s < f n) : ∃ i < n, f i ≤ s ∧ s < f (i + 1) := by
  induction n with
  | zero => linarith
  | succ n ih => rcases le_or_gt (f n) s with h | h; exacts [⟨n, by omega, h, b⟩, (ih h).imp fun _ h => ⟨by omega, h.2⟩]
lemma cover (F : Facts) {s} (h : 0 ≤ s) : ∃ i u s0 y, ok1 i u s0 y = 1 ∧ (0 ≤ s0 ∧ s0 ≤ s) ∧ 0 ≤ y ∧ (0 < s → y ≤ (√s)⁻¹) ∧ ∀ k < 8, |KS k s - (K0 i k - u * K1 i k)| ≤ K2 i k := by
  rcases le_or_gt (grid NG) s with g | g
  --> g : grid NG ≤ s
  · refine ⟨_, _, _, _, F.base1.2.1, ⟨grid_pos _, g⟩, le_rfl, fun _ => by positivity, fun k hk => ?_⟩
    --> k : ℕ;  hk : k < 8  ⊢ |KS k s - (K0 NG k - 0 * K1 NG k)| ≤ K2 NG k
    simp only [K0, K2, KS, lt_irrefl, if_false, zero_mul, sub_zero, ← sum_sub_distrib]
    --> ⊢ |∑ x ∈ range (kn k), (kc k x * rexp (-kt k x * s) - if kt k x = 0 then kc k x else 0)| ≤ ∑ j ∈ range (kn k), if kt k j = 0 then 0 else |kc k j| * rexp (-kt k j * grid NG)
    refine (abs_sum_le_sum_abs ..).trans (sum_le_sum fun j m => ?_)
    --> j : ℕ;  m : j ∈ range (kn k)  ⊢ |kc k j * rexp (-kt k j * s) - if kt k j = 0 then kc k j else 0| ≤ …
    have := F.base0.2.1 k hk j (mem_range.1 m)
    --> this : 0 ≤ kt k j
    split_ifs with e <;> simp [e]; /-> e : ¬kt k j = 0  ⊢ |kc k j| * rexp (-(kt k j * s)) ≤ |kc k j| * rexp (-(kt k j * grid NG)) -/ gcongr
  --> g : s < grid NG
  obtain ⟨i, hi, a, b⟩ := findc grid (grid0.le.trans h) g
  --> i : ℕ;  hi : i < NG;  a : grid i ≤ s;  b : s < grid (i + 1)
  obtain ⟨j, hj, c, d⟩ := findc (gsub i) (s := s) (n := 40) (by simpa [gsub]) (by simp only [gsub]; push_cast; /-> ⊢ s < grid i + 40 * ((grid (i + 1) - grid i) / 40) -/ linarith)
  --> j : ℕ;  hj : j < 40;  c : gsub i j ≤ s;  d : s < gsub i (j + 1)
  refine ⟨_, _, _, _, F.base1.2.2 i hi j hj, ⟨by have := grid_pos i; have := sub_nonneg.2 (grid_mono i); unfold gsub; positivity, c⟩, by positivity, fun _ => by rw [one_div]; gcongr, fun k hk => ?_⟩
  --> k : ℕ;  hk : k < 8  ⊢ |KS k s - (K0 i k - (↑j + 0.5) * K1 i k)| ≤ K2 i k
  simp only [K0, K1, K2, hi, if_true]
  --> ⊢ |KS k s - (∑ j ∈ range (kn k), kc k j * rexp (-kt k j * grid i) - (↑j + 0.5) * ((grid (i + 1) - grid i) / 40 * ∑ j ∈ range (kn k), kc k j * kt k j * rexp (-kt k j * grid i)))| ≤ |(grid (i + 1) - grid i) / 40 * ∑ j ∈ range (kn k), kc k j * kt k j * rexp (-kt k j * grid i)| / 2 + (grid (i + 1) - grid i) ^ 2 * ∑ j ∈ range (kn k), |kc k j| * kt k j ^ 2 * rexp (-kt k j * grid i)
  set D := ∑ j ∈ range (kn k), kc k j * kt k j * exp (-kt k j * grid i)
  --> ⊢ |KS k s - (… - (↑j + 0.5) * ((grid (i + 1) - grid i) / 40 * D))| ≤ |(grid (i + 1) - grid i) / 40 * D| / 2 + …
  have A : |KS k s - ∑ j ∈ range (kn k), kc k j * exp (-kt k j * grid i) + (s - grid i) * D| ≤ (grid (i + 1) - grid i) ^ 2 * ∑ j ∈ range (kn k), |kc k j| * kt k j ^ 2 * exp (-kt k j * grid i) := by
    simp only [D, KS, mul_sum, ← sum_sub_distrib, ← sum_add_distrib]
    --> ⊢ |∑ x ∈ range (kn k), (kc k x * rexp (-kt k x * s) - kc k x * rexp (-kt k x * grid i) + (s - grid i) * (kc k x * kt k x * rexp (-kt k x * grid i)))| ≤ ∑ i_1 ∈ range (kn k), (grid (i + 1) - grid i) ^ 2 * (|kc k i_1| * kt k i_1 ^ 2 * rexp (-kt k i_1 * grid i))
    refine (abs_sum_le_sum_abs ..).trans (sum_le_sum fun j m => ?_)
    --> hj : j✝ < 40;  c : gsub i j✝ ≤ s;  d : s < gsub i (j✝ + 1);  m : j ∈ range (kn k)
    --> ⊢ |kc k j * rexp (-kt k j * s) - kc k j * rexp (-kt k j * grid i) + (s - grid i) * (kc k j * kt k j * rexp (-kt k j * grid i))| ≤ (grid (i + 1) - grid i) ^ 2 * (|kc k j| * kt k j ^ 2 * rexp (-kt k j * grid i))
    have t := F.base0.2.1 k hk j (mem_range.1 m)
    --> t : 0 ≤ kt k j
    have p := sub_nonneg.2 a
    --> p : 0 ≤ s - grid i
    have E (x : ℝ) (h : 0 ≤ x) : |exp (-x) - 1 + x| ≤ x ^ 2 := by
      have := mul_le_mul_of_nonneg_left (add_one_le_exp x) (exp_pos (-x)).le
      --> this : rexp (-x) * (x + 1) ≤ rexp (-x) * rexp x
      simp [← exp_add] at this
      --> this : rexp (-x) * (x + 1) ≤ 1
      rw [abs_of_nonneg] <;> nlinarith [add_one_le_exp (-x)]
    calc _ = |kc k j * exp (-kt k j * grid i) * (exp (-(kt k j * (s - grid i))) - 1 + kt k j * (s - grid i))| := by
          rw [show -kt k j * s = -kt k j * grid i + -(kt k j * (s - grid i)) by ring, exp_add]; congr 1; /-> ⊢ kc k j * (rexp (-kt k j * grid i) * rexp (-(kt k j * (s - grid i)))) - kc k j * rexp (-kt k j * grid i) + … = … -/ ring
      _ ≤ |kc k j| * exp (-kt k j * grid i) * (kt k j * (grid (i + 1) - grid i)) ^ 2 := by
          rw [abs_mul, abs_mul, abs_exp]; gcongr _ * ?_; /-> ⊢ |rexp (-(kt k j * (s - grid i))) - 1 + kt k j * (s - grid i)| ≤ (kt k j * (grid (i + 1) - grid i)) ^ 2 -/ exact (E _ (by positivity)).trans (by gcongr)
      _ = _ := by ring
  have B : |((j + 0.5) * ((grid (i + 1) - grid i) / 40) - (s - grid i)) * D| ≤ |(grid (i + 1) - grid i) / 40 * D| / 2 := by
    rw [abs_mul, abs_mul, mul_div_right_comm]; gcongr ?_ * _
    --> ⊢ |(↑j + 0.5) * ((grid (i + 1) - grid i) / 40) - (s - grid i)| ≤ |(grid (i + 1) - grid i) / 40| / 2
    rw [abs_of_nonneg (a := _ / 40) (by linarith), abs_le]; simp only [gsub] at c d; push_cast at d; norm_num only; /-> c : grid i + ↑j * ((grid (i + 1) - grid i) / 40) ≤ s;  d : s < grid i + (↑j + 1) * ((grid (i + 1) - grid i) / 40)  ⊢ -((grid (i + 1) - grid i) / 40 / 2) ≤ (↑j + 1 / 2) * ((grid (i + 1) - grid i) / 40) - (s - grid i) ∧ (↑j + 1 / 2) * ((grid (i + 1) - grid i) / 40) - (s - grid i) ≤ (grid (i + 1) - grid i) / 40 / 2 -/ constructor <;> linarith
  exact le_trans (le_of_eq (by congr 1; ring)) ((abs_add_le ..).trans (add_le_add B A))
lemma eps_pos : 0 < eps := by norm_num [eps]
lemma alp_pos : 0 < alp := by norm_num [eps, alp]
structure Rad (r : ℝ) : Prop where
  nuc : 0 < r → r⁻¹ ≤ KS 0 (r ^ 2) + chg * KS 4 (r ^ 2) + eps * (r ^ 2)⁻¹
  eeu : 0 < r → r⁻¹ ≤ KS 6 (r ^ 2) + eps * (r ^ 2)⁻¹
  vp : 0 < KS 0 (r ^ 2)
  vf : 1 ≤ KS 0 (r ^ 2) * KS 1 (r ^ 2)
  gr : 1 ≤ (alp * r ^ 2 + kap) * KS 2 (r ^ 2)
  vc : KS 0 (r ^ 2) ≤ KS 3 (r ^ 2)
  fp : 0 < KS 5 (r ^ 2)
  eel : 0 < r → (KS 5 (r ^ 2))⁻¹ + KS 4 (r ^ 2) ≤ r⁻¹ + dlt
  nul : 0 < r → KS 7 (r ^ 2) ≤ r⁻¹
lemma ite1 {p} [Decidable p] : (if p then 1 else 0) = 1 ↔ p := by simp
lemma rad (F : Facts) (r) : Rad r := by
  obtain ⟨i, u, s, y, o, ⟨s0, hs⟩, y0, hy, H⟩ := cover F (sq_nonneg r)
  --> i : ℕ;  u s y : ℝ;  o : ok1 i u s y = 1;  s0 : 0 ≤ s;  hs : s ≤ r ^ 2;  y0 : 0 ≤ y
  --> hy : 0 < r ^ 2 → y ≤ (√(r ^ 2))⁻¹;  H : ∀ k < 8, |KS k (r ^ 2) - (K0 i k - u * K1 i k)| ≤ K2 i k
  have lo (k) (h : k < 8 := by omega) : klo i k u ≤ KS k (r ^ 2) := by unfold klo; /-> ⊢ K0 i k - u * K1 i k - K2 i k ≤ KS k (r ^ 2) -/ linarith [(abs_le.1 (H k h)).1]
  have hi (k) (h : k < 8 := by omega) : KS k (r ^ 2) ≤ khi i k u := by unfold khi; /-> ⊢ KS k (r ^ 2) ≤ K0 i k - u * K1 i k + K2 i k -/ linarith [(abs_le.1 (H k h)).2]
  have hy (h : 0 < r) : y ≤ r⁻¹ := by simpa [sqrt_sq h.le] using hy (by positivity)
  obtain ⟨a, b, c, d, e, f, g, h, j⟩ := ite1.1 o
  --> a : okc (klo i 0 u + chg * klo i 4 u) s y = 1;  b : okc (klo i 6 u) s y = 1;  c : 0 < klo i 0 u
  --> d : 1 ≤ klo i 0 u * klo i 1 u;  e : 1 ≤ (alp * s + kap) * klo i 2 u;  f : khi i 0 u ≤ klo i 3 u
  --> g : 0 < klo i 5 u;  h : 1 ≤ (y + dlt - khi i 4 u) * klo i 5 u;  j : khi i 7 u ≤ y
  have ep := eps_pos
  --> ep : 0 < eps
  have M {a b c d : ℝ} (h : 1 ≤ a * b) (p : 0 ≤ a) (x : a ≤ c) (y : b ≤ d) : 1 ≤ c * d := h.trans (mul_le_mul x y (by nlinarith) (by linarith))
  have C {g G} (o : okc g s y = 1) (l : g ≤ G) (h : 0 < r) : r⁻¹ ≤ G + eps * (r ^ 2)⁻¹ := by
    rw [← inv_pow]
    --> ⊢ r⁻¹ ≤ G + eps * r⁻¹ ^ 2
    rcases ite1.1 o with o | o
    --> o : 1 ≤ (g + eps * y ^ 2) * √s
    · rw [inv_le_iff_one_le_mul₀' h]; /-> ⊢ 1 ≤ r * (G + eps * r⁻¹ ^ 2) -/ exact M (o.trans (mul_comm ..).le) (sqrt_nonneg _) (sqrt_le_iff.2 ⟨h.le, hs⟩) (by have := hy h; /-> this : y ≤ r⁻¹  ⊢ g + eps * y ^ 2 ≤ G + eps * r⁻¹ ^ 2 -/ gcongr)
    --> o : 1 ≤ 4 * eps * g
    · apply le_of_mul_le_mul_left _ ep; /-> ⊢ eps * r⁻¹ ≤ eps * (G + eps * r⁻¹ ^ 2) -/ nlinarith [sq_nonneg (2 * eps * r⁻¹ - 1)]
  have fp := g.trans_le (lo 5)
  --> fp : 0 < KS 5 (r ^ 2)
  refine ⟨C a (add_le_add (lo 0) (mul_le_mul_of_nonneg_left (lo 4) F.base1.1)), C b (lo 6), c.trans_le (lo 0), M d c.le (lo 0) (lo 1),
    M e ?_ (by have := alp_pos; gcongr) (lo 2), (hi 0).trans (f.trans (lo 3)), fp, fun p => ?_, fun p => (hi 7).trans (j.trans (hy p))⟩
  --> ⊢ 0 ≤ alp * s + kap
  · have := alp_pos; have := F.base0.1; /-> this✝ : 0 < alp;  this : 0 < kap -/ positivity
  --> p : 0 < r  ⊢ (KS 5 (r ^ 2))⁻¹ + KS 4 (r ^ 2) ≤ r⁻¹ + dlt
  · rw [← le_sub_iff_add_le, inv_le_iff_one_le_mul₀' fp]; /-> ⊢ 1 ≤ KS 5 (r ^ 2) * (r⁻¹ + dlt - KS 4 (r ^ 2)) -/ exact M (h.trans (mul_comm ..).le) g.le (lo 5) (by linarith [hy p, hi 4])
def KB (k : ℕ) (A : Space) : BB := ∑ j ∈ range (kn k), kc k j • gaB (kt k j) A
lemma KB_ap (F : Facts) (k) (A x) (h : k < 8 := by omega) : KB k A x = KS k (‖x - A‖ ^ 2) := by
  simp only [KB, KS, BoundedContinuousFunction.sum_apply]
  --> ⊢ ∑ i ∈ range (kn k), (kc k i • gaB (kt k i) A) x = ∑ j ∈ range (kn k), kc k j * rexp (-kt k j * ‖x - A‖ ^ 2)
  exact sum_congr rfl fun j m => by simp [gaB_ap (F.base0.2.1 k h j (mem_range.1 m)), ga]
def P3 (x y z : ℝ) : Space := !₂[x, y, z]
@[simp] lemma P3_0 (x y z) : P3 x y z 0 = x := rfl
@[simp] lemma P3_1 (x y z) : P3 x y z 1 = y := rfl
@[simp] lemma P3_2 (x y z) : P3 x y z 2 = z := rfl
lemma dsq (A B : Space) : ‖A - B‖ ^ 2 = d2 (A 0 - B 0) (A 1 - B 1) (A 2 - B 2) := by rw [nsq]; simp [d2, sq]
def NP (k : ℕ) : Space := P3 0 (ny k) (nz k)
lemma pw_eq : pw = p32 := rfl
section
variable {a b : ℝ} (ha : 0 < a) (hb : 0 < b) (A B : Space)
include ha hb
lemma OV_n : OV (gaS a A) (gaS b B) = ovl a b (‖A - B‖ ^ 2) := OV_ga ha hb A B
lemma KI_n : KI (gaS a A) (gaS b B) = kin a b (‖A - B‖ ^ 2) := KI_ga ha hb A B
lemma PV_n (F : Facts) (k n) (h : k < 8) : PV (KB k (NP n)) (gaS a A) (gaS b B) = pot k n a (A 0) (A 1) (A 2) b (B 0) (B 1) (B 2) := by
  simp only [KB, map_sum, map_smul, LinearMap.sum_apply, LinearMap.smul_apply, smul_eq_mul, pot, mul_sum]
  refine sum_congr rfl fun j m => ?_
  --> j : ℕ;  m : j ∈ range (kn k)
  --> ⊢ kc k j * ((PV (gaB (kt k j) (NP n))) (gaS a A)) (gaS b B) = pw π * rexp (-(a * b / (a + b)) * d2 (A.ofLp 0 - B.ofLp 0) (A.ofLp 1 - B.ofLp 1) (A.ofLp 2 - B.ofLp 2)) * (kc k j * pw (1 / (a + b + kt k j)) * rexp (kt k j * (1 / (a + b + kt k j)) * (-(a + b) * d2 ((a * A.ofLp 0 + b * B.ofLp 0) / (a + b)) ((a * A.ofLp 1 + b * B.ofLp 1) / (a + b) - ny n) ((a * A.ofLp 2 + b * B.ofLp 2) / (a + b) - nz n))))
  rw [PV_ga ha hb (F.base0.2.1 k h j (mem_range.1 m)), ov, div_eq_mul_one_div π, ← p32_mul pi_pos.le]
  --> ⊢ kc k j * (ga (a * b / (a + b)) B A * (p32 π * p32 (1 / (a + b + kt k j)) * ga ((a + b) * kt k j / (a + b + kt k j)) (NP n) (mid a b A B))) = …
  simp only [ga, dsq, mid_ap, NP, P3_0, P3_1, P3_2, sub_zero, pw_eq]
  rw [show ∀ d : ℝ, kt k j * (1 / (a + b + kt k j)) * (-(a + b) * d) = -((a + b) * kt k j / (a + b + kt k j)) * d from fun _ => by ring]; ring
end
def GW : BB := ∑ j ∈ range (kn 2), kc 2 j • gaB (4 * π ^ 2 * kt 2 j) 0
lemma FV_n (F : Facts) {a b} (ha : 0 < a) (hb : 0 < b) (A B) : FV GW (gaS a A) (gaS b B) = grn a b (‖A - B‖ ^ 2) := by
  have this (f g) : FV GW f g = ∑ j ∈ range (kn 2), kc 2 j * FV (gaB (4 * π ^ 2 * kt 2 j) 0) f g := by simp [FV, GW, mul_add, sum_add_distrib]
  simp only [this, grn, mul_sum]; refine sum_congr rfl fun j m => ?_
  --> j : ℕ;  m : j ∈ range (kn 2)
  --> ⊢ kc 2 j * ((FV (gaB (4 * π ^ 2 * kt 2 j) 0)) (gaS a A)) (gaS b B) = pw π * (kc 2 j * pw (1 / (a + b + 4 * (a * b) * kt 2 j)) * rexp (1 / (a + b + 4 * (a * b) * kt 2 j) * (-(a * b) * ‖A - B‖ ^ 2)))
  rw [FV_ga ha hb (F.base0.2.1 2 (by omega) j (mem_range.1 m)), div_eq_mul_one_div π, ← p32_mul pi_pos.le, ga, pw_eq]; /-> ⊢ kc 2 j * (p32 π * p32 … * rexp (-(a * b / (a + b + 4 * (a * b) * kt 2 j)) * ‖A - B‖ ^ 2)) = p32 π * (kc 2 j * p32 (1 / (a + b + 4 * (a * b) * kt 2 j)) * …) -/ ring_nf
def AF : BF := alp • KI + kap • OV
lemma AF_ap (f g) : AF f g = alp * KI f g + kap * OV f g := rfl
lemma AF_symm (f g) : AF f g = AF g f := by rw [AF_ap, AF_ap, KI_symm, OV_symm]
lemma green_n (F : Facts) (f g) : 2 * OV f g ≤ AF g g + FV GW f f := green GW _ _ alp_pos.le F.base0.1 (fun x => by
  --> ⊢ 1 ≤ (alp * (4 * π ^ 2 * ‖x‖ ^ 2) + kap) * GW x
  refine (rad F (2 * π * ‖x‖)).gr.trans (le_of_eq ?_); congr 1; /-> ⊢ alp * (2 * π * ‖x‖) ^ 2 + kap = alp * (4 * π ^ 2 * ‖x‖ ^ 2) + kap -/ ring
  --> ⊢ KS 2 ((2 * π * ‖x‖) ^ 2) = GW x
  simp only [GW, KS, BoundedContinuousFunction.sum_apply]; refine sum_congr rfl fun j m => ?_
  --> j : ℕ;  m : j ∈ range (kn 2)
  --> ⊢ kc 2 j * rexp (-kt 2 j * (2 * π * ‖x‖) ^ 2) = (kc 2 j • gaB (4 * π ^ 2 * kt 2 j) 0) x
  have := F.base0.2.1 2 (by omega) j (mem_range.1 m)
  --> this : 0 ≤ kt 2 j
  rw [BoundedContinuousFunction.smul_apply, gaB_ap (by positivity), ga, sub_zero, smul_eq_mul]; congr 2; ring) f g
lemma sum_mul_range {E} [AddCommMonoid E] (a b : ℕ) (f : ℕ → ℕ → E) : ∑ i ∈ range (a * b), f (i / b) (i % b) = ∑ i ∈ range a, ∑ j ∈ range b, f i j := by
  induction a with
  | zero => simp
  | succ a ih =>
    rw [Nat.succ_mul, sum_range_add, ih, sum_range_succ]; congr 1; refine sum_congr rfl fun j m => ?_
    have := mem_range.1 m
    rw [add_comm, Nat.add_mul_div_right _ _ (by omega)]; simp [Nat.div_eq_of_lt this, Nat.mod_eq_of_lt this]
def otm (w i : ℕ) (x y z : ℝ) := oc w i * exp (-oa i * d2 (x - ox i 0) (y - ox i 1) (z - ox i 2))
def OF (w : ℕ) (x y z : ℝ) := oz w + ∑ i ∈ range (nt w), otm w i x y z
lemma oct_pos (F : Facts) {w} (hw : w < 2) {x y z} (x0 : 0 ≤ x) (y0 : 0 ≤ y) (z0 : 0 ≤ z) : 0 ≤ OF w x y z := by
  obtain ⟨T, P⟩ := F.oct1.1 w hw
  --> T : 0 ≤ oz w + ∑ i ∈ range (nt w), osk w i
  --> P : ∀ i < nt w, ∀ k < 3, 0 ≤ orad w i ∧ 0 ≤ oa i ∧ ohi w i k ≤ 20 * (2 * hr)
  have sk (i) (m : i < nt w) (h : x ≤ olo w i 0 ∨ ohi w i 0 ≤ x ∨ y ≤ olo w i 1 ∨ ohi w i 1 ≤ y ∨ z ≤ olo w i 2 ∨ ohi w i 2 ≤ z) : osk w i ≤ otm w i x y z := by
    obtain ⟨a, b, -⟩ := P i m 0 (by omega)
    --> a : 0 ≤ orad w i;  b : 0 ≤ oa i
    have : orad w i ^ 2 ≤ d2 (x - ox i 0) (y - ox i 1) (z - ox i 2) := by
      simp only [olo, ohi, d2] at h ⊢; clear T P x0 y0 z0 b
      --> h : x ≤ ox i 0 - orad w i ∨ ox i 0 + orad w i ≤ x ∨ y ≤ ox i 1 - orad w i ∨ ox i 1 + orad w i ≤ y ∨ z ≤ ox i 2 - orad w i ∨ ox i 2 + orad w i ≤ z
      --> ⊢ orad w i ^ 2 ≤ (x - ox i 0) * (x - ox i 0) + (y - ox i 1) * (y - ox i 1) + (z - ox i 2) * (z - ox i 2)
      rcases h with h | h | h | h | h | h <;> nlinarith [sq_nonneg (x - ox i 0), sq_nonneg (y - ox i 1), sq_nonneg (z - ox i 2)]
    exact (mul_le_mul_of_nonpos_left (exp_le_exp.2 (by nlinarith)) (min_le_right ..)).trans (mul_le_mul_of_nonneg_right (min_le_left ..) (exp_pos _).le)
  have C (a b c h) (ha : |x - a| ≤ h) (hb : |y - b| ≤ h) (hc : |z - c| ≤ h) : cell w a b c h ≤ OF w x y z := by
    have L (p q r : ℝ) : |(x - a) * p + (y - b) * q + (z - c) * r| ≤ h * (|p| + |q| + |r|) :=
      (abs_add_three ..).trans (by simp only [abs_mul, mul_add]; /-> p q r : ℝ  ⊢ |x - a| * |p| + |y - b| * |q| + |z - c| * |r| ≤ h * |p| + h * |q| + h * |r| -/ gcongr)
    have L2 (p q r s t : ℝ) (e : s - 2 * ((x - a) * p + (y - b) * q + (z - c) * r) ≤ t) : oz w + s - 2 * h * (|p| + |q| + |r|) ≤ oz w + t := by linarith [(abs_le.1 (L p q r)).2]
    apply L2; simp only [mul_sum, ← sum_add_distrib, ← sum_sub_distrib]; refine sum_le_sum fun i m => ?_
    --> i : ℕ;  m : i ∈ range (nt w)  ⊢ (long)
    rw [mem_range] at m; rw [abs_le] at ha hb hc
    --> ha : -h ≤ x - a ∧ x - a ≤ h;  hb : -h ≤ y - b ∧ y - b ≤ h;  hc : -h ≤ z - c ∧ z - c ≤ h;  m : i < nt w
    --> ⊢ (long)
    split_ifs with f
    --> f : far w i (a - h) (a + h) (b - h) (b + h) (c - h) (c + h) = 1
    --> ⊢ osk w i - 2 * ((x - a) * 0 + (y - b) * 0 + (z - c) * 0) ≤ otm w i x y z
    · have f := ite1.1 f
      --> f : a + h < olo w i 0 ∨ ohi w i 0 < a - h ∨ b + h < olo w i 1 ∨ ohi w i 1 < b - h ∨ c + h < olo w i 2 ∨ ohi w i 2 < c - h
      simpa using sk i m (by clear L L2 P sk T; /-> ⊢ x ≤ olo w i 0 ∨ ohi w i 0 ≤ x ∨ y ≤ olo w i 1 ∨ ohi w i 1 ≤ y ∨ z ≤ olo w i 2 ∨ ohi w i 2 ≤ z -/ grind)
    --> f : ¬far w i (a - h) (a + h) (b - h) (b + h) (c - h) (c + h) = 1  ⊢ (long)
    have p := (P i m 0 (by omega)).2.1
    --> p : 0 ≤ oa i  ⊢ (long)
    obtain ⟨s, hs⟩ : ∃ s, s = -2 * oa i * ((x - a) * (a - ox i 0) + (y - b) * (b - ox i 1) + (z - c) * (c - ox i 2)) := ⟨_, rfl⟩
    have : oc w i * (fac w i (a - ox i 0) (b - ox i 1) (c - ox i 2) h + s) ≤ oc w i * exp (s - oa i * ((x - a) ^ 2 + (y - b) ^ 2 + (z - c) ^ 2)) := by
      simp only [fac]; split_ifs with o
      --> o : 0 ≤ oc w i
      --> ⊢ oc w i * (1 - 3 * oa i * h ^ 2 + s) ≤ oc w i * rexp (s - oa i * ((x - a) ^ 2 + (y - b) ^ 2 + (z - c) ^ 2))
      · refine mul_le_mul_of_nonneg_left (le_trans ?_ (add_one_le_exp _)) o
        --> ⊢ 1 - 3 * oa i * h ^ 2 + s ≤ s - oa i * ((x - a) ^ 2 + (y - b) ^ 2 + (z - c) ^ 2) + 1
        linear_combination oa i * (sq_le_sq' ha.1 ha.2 + sq_le_sq' hb.1 hb.2 + sq_le_sq' hc.1 hc.2)
      --> o : ¬0 ≤ oc w i
      --> ⊢ oc w i * (rexp (2 * oa i * h * (|a - ox i 0| + |b - ox i 1| + |c - ox i 2|)) - 2 * oa i * h * (|a - ox i 0| + |b - ox i 1| + |c - ox i 2|) + s) ≤ …
      refine mul_le_mul_of_nonpos_left ((exp_le_exp.2 (sub_le_self _ (by positivity))).trans ?_) (not_le.1 o).le
      --> ⊢ rexp s ≤ … + s
      have E (u m : ℝ) (a : -m ≤ u) (b : u ≤ m) : exp u ≤ exp m - m + u := by
        have this (v) : exp u * (v - u + 1) ≤ exp v := by simpa [← exp_add] using mul_le_mul_of_nonneg_left (add_one_le_exp (v - u)) (exp_pos u).le
        rcases le_total 0 u with q | q
        --> q : 0 ≤ u
        · nlinarith [this m, one_le_exp q]
        --> q : u ≤ 0
        have k := self_le_sinh_iff.2 (by linarith : 0 ≤ m); rw [sinh_eq] at k
        --> k : m ≤ (rexp m - rexp (-m)) / 2
        nlinarith [this (-m), exp_le_one_iff.2 q]
      have := abs_le.1 (L (a - ox i 0) (b - ox i 1) (c - ox i 2))
      --> this : -(h * (|a - ox i 0| + |b - ox i 1| + |c - ox i 2|)) ≤ (x - a) * (a - ox i 0) + (y - b) * (b - ox i 1) + (z - c) * (c - ox i 2) ∧ (x - a) * (a - ox i 0) + (y - b) * (b - ox i 1) + (z - c) * (c - ox i 2) ≤ h * (|a - ox i 0| + |b - ox i 1| + |c - ox i 2|)
      exact E _ _ (by linear_combination 2 * oa i * this.2 - hs) (by linear_combination 2 * oa i * this.1 + hs)
    rw [otm, show -oa i * d2 (x - ox i 0) (y - ox i 1) (z - ox i 2) = -oa i * d2 (a - ox i 0) (b - ox i 1) (c - ox i 2) + (s - oa i * ((x - a) ^ 2 + (y - b) ^ 2 + (z - c) ^ 2)) by simp only [hs, d2]; ring, exp_add]
    linear_combination exp (-oa i * d2 (a - ox i 0) (b - ox i 1) (c - ox i 2)) * (this - oc w i * hs)
  have S {x a h : ℝ} (e : |x - a| ≤ h) : ∃ i ∈ range 2, |x - (a + sn i * (h / 2))| ≤ h / 2 := by
    simp [Nat.exists_lt_succ_right, sn, abs_le] at e ⊢
    --> e : a ≤ x + h ∧ x ≤ h + a
    --> ⊢ ∃ i ≤ 1, (a + if i % 2 = 0 then h / 2 else -(h / 2)) ≤ x + h / 2 ∧ x ≤ h / 2 + (a + if i % 2 = 0 then h / 2 else -(h / 2))
    rcases le_total x a with q | q
    --> q : x ≤ a
    · refine ⟨1, by omega, ?_⟩; norm_num; /-> ⊢ a ≤ x + h / 2 + h / 2 ∧ x ≤ a -/ constructor <;> linarith
    --> q : a ≤ x
    · refine ⟨0, by omega, ?_⟩; norm_num; /-> ⊢ a ≤ x ∧ x ≤ h / 2 + (a + h / 2) -/ constructor <;> linarith
  have R (d) : ∀ a b c h, tree d w a b c h ≠ 0 → |x - a| ≤ h → |y - b| ≤ h → |z - c| ≤ h → 0 ≤ OF w x y z := by
    induction d with
    --> ⊢ ∀ (a b c h : ℝ), tree 0 w a b c h ≠ 0 → |x - a| ≤ h → |y - b| ≤ h → |z - c| ≤ h → 0 ≤ OF w x y z
    | zero => intro a b c h t; rw [tree] at t; /-> a b c h : ℝ;  t : (if 0 = 0 then 0 else if 0 < cell w a b c h then 1 else ∏ i ∈ range 2, ∏ j ∈ range 2, ∏ k ∈ range 2, tree (0 - 1) w (a + sn i * (h / 2)) (b + sn j * (h / 2)) (c + sn k * (h / 2)) (h / 2)) ≠ 0 -/ simp at t
    | succ d ih =>
      --> ih : ∀ (a b c h : ℝ), tree d w a b c h ≠ 0 → |x - a| ≤ h → |y - b| ≤ h → |z - c| ≤ h → 0 ≤ OF w x y z
      --> ⊢ ∀ (a b c h : ℝ), tree (d + 1) w a b c h ≠ 0 → |x - a| ≤ h → |y - b| ≤ h → |z - c| ≤ h → 0 ≤ OF w x y z
      intro a b c h t ha hb hc
      --> a b c h : ℝ;  t : tree (d + 1) w a b c h ≠ 0;  ha : |x - a| ≤ h;  hb : |y - b| ≤ h;  hc : |z - c| ≤ h
      rw [tree, if_neg (by omega)] at t; split_ifs at t with e
      --> e : 0 < cell w a b c h;  t : 1 ≠ 0
      · exact e.le.trans (C _ _ _ _ ha hb hc)
      --> e : ¬0 < cell w a b c h
      --> t : ∏ i ∈ range 2, ∏ j ∈ range 2, ∏ k ∈ range 2, tree (d + 1 - 1) w (a + sn i * (h / 2)) (b + sn j * (h / 2)) (c + sn k * (h / 2)) (h / 2) ≠ 0
      obtain ⟨i, i2, hi⟩ := S ha; obtain ⟨j, j2, hj⟩ := S hb; obtain ⟨k, k2, hk⟩ := S hc
      --> i : ℕ;  i2 : i ∈ range 2;  hi : |x - (a + sn i * (h / 2))| ≤ h / 2;  j : ℕ;  j2 : j ∈ range 2
      --> hj : |y - (b + sn j * (h / 2))| ≤ h / 2;  k : ℕ;  k2 : k ∈ range 2
      --> hk : |z - (c + sn k * (h / 2))| ≤ h / 2
      simp only [prod_ne_zero_iff] at t
      --> t : ∀ a_1 ∈ range 2, ∀ a_3 ∈ range 2, ∀ a_5 ∈ range 2, tree (d + 1 - 1) w (a + sn a_1 * (h / 2)) (b + sn a_3 * (h / 2)) (c + sn a_5 * (h / 2)) (h / 2) ≠ 0
      exact ih _ _ _ _ (t i i2 j j2 k k2) hi hj hk
  by_cases B : x < 20 * (2 * hr) ∧ y < 20 * (2 * hr) ∧ z < 20 * (2 * hr)
  --> B : x < 20 * (2 * hr) ∧ y < 20 * (2 * hr) ∧ z < 20 * (2 * hr)
  · have Q {x : ℝ} (a : 0 ≤ x) (b : x < 20 * (2 * hr)) : ∃ i < 20, |x - (2 * i + 1 : ℕ) * hr| ≤ hr := by
      obtain ⟨i, a, b, c⟩ := findc (fun i => i * (2 * hr)) (s := x) (n := 20) (by simpa) (by simpa)
      --> i : ℕ;  a : i < 20;  b : ↑i * (2 * hr) ≤ x;  c : x < ↑(i + 1) * (2 * hr)
      refine ⟨i, a, abs_le.2 ?_⟩; push_cast at *; /-> c : x < (↑i + 1) * (2 * hr)  ⊢ -hr ≤ x - (2 * ↑i + 1) * hr ∧ x - (2 * ↑i + 1) * hr ≤ hr -/ constructor <;> linarith
    obtain ⟨i, _, hi⟩ := Q x0 B.1; obtain ⟨j, _, hj⟩ := Q y0 B.2.1; obtain ⟨k, _, hk⟩ := Q z0 B.2.2
    --> i : ℕ;  left✝² : i < 20;  hi : |x - ↑(2 * i + 1) * hr| ≤ hr;  j : ℕ;  left✝¹ : j < 20
    --> hj : |y - ↑(2 * j + 1) * hr| ≤ hr;  k : ℕ;  left✝ : k < 20;  hk : |z - ↑(2 * k + 1) * hr| ≤ hr
    obtain ⟨n, h, rfl, rfl, rfl⟩ : ∃ n < 8000, n / 400 = i ∧ n / 20 % 20 = j ∧ n % 20 = k := ⟨400 * i + 20 * j + k, by omega⟩
    exact R _ _ _ _ _ (F.oct1.2 n h w hw).ne' hi hj hk
  --> B : ¬(x < 20 * (2 * hr) ∧ y < 20 * (2 * hr) ∧ z < 20 * (2 * hr))
  · refine T.trans (add_le_add le_rfl (sum_le_sum fun i m => sk i (mem_range.1 m) ?_))
    --> i : ℕ;  m : i ∈ range (nt w)
    --> ⊢ x ≤ olo w i 0 ∨ ohi w i 0 ≤ x ∨ y ≤ olo w i 1 ∨ ohi w i 1 ≤ y ∨ z ≤ olo w i 2 ∨ ohi w i 2 ≤ z
    have p := fun k h => (P i (mem_range.1 m) k h).2.2
    --> p : ∀ k < 3, ohi w i k ≤ 20 * (2 * hr)
    have := p 0 (by omega); have := p 1 (by omega); have := p 2 (by omega); clear p R S C sk P T; /-> this✝¹ : ohi w i 0 ≤ 20 * (2 * hr);  this✝ : ohi w i 1 ≤ 20 * (2 * hr);  this : ohi w i 2 ≤ 20 * (2 * hr) -/ grind
def PP (i : ℕ) := P3 (px i 0) (px i 1) (px i 2)
def VT : BB := ∑ A ∈ range 12, KB 0 (NP A)
lemma oct_all (F : Facts) (x : Space) : (∑ i ∈ range nc, (pm i / (2 * pa i)) • gaB (pa i) (PP i)) x ≤ (((1 - fe) * alp) • 1 : BB) x ∧
    ((1 + ft) • VT) x ≤ (((1 - fe) * kap) • 1 + ∑ i ∈ range nc, pm i • gaB (pa i) (PP i) : BB) x := by
  let G (f : ℝ → ℝ → ℝ) (x y z : ℝ) := ∑ i ∈ range nc, f (pm i) (pa i) * exp (-pa i * d2 (x - px i 0) (y - px i 1) (z - px i 2))
  let V (x y z : ℝ) := ∑ A ∈ range 12, KS 3 (d2 x (y - ny A) (z - nz A))
  have A (g : ℝ → ℝ → ℝ → ℝ) (h : ∀ x y z, g (-x) y z = g x y z ∧ g x (-y) z = g x y z ∧ g x y (-z) = g x y z) (x y z) : g |x| |y| |z| = g x y z := by
    rcases abs_choice x with a | a <;> rcases abs_choice y with b | b <;> rcases abs_choice z with c | c <;> simp only [a, b, c, h]
  have sG (f : ℝ → ℝ → ℝ) : ∀ x y z, G f |x| |y| |z| = G f x y z := A (G f) fun x y z => by
    --> f : ℝ → ℝ → ℝ;  x y z : ℝ
    --> ⊢ G f (-x) y z = G f x y z ∧ G f x (-y) z = G f x y z ∧ G f x y (-z) = G f x y z
    have this (k) (hk : k < 3) : G f (if 0 = k then -x else x) (if 1 = k then -y else y) (if 2 = k then -z else z) = G f x y z := by
      have H (i) (m : i ∈ range nc) := F.oct0.2.2.2 k hk i (mem_range.1 m)
      --> H : ∀ i ∈ range nc, pq k i < nc ∧ pq k (pq k i) = i ∧ pa (pq k i) = pa i ∧ pm (pq k i) = pm i ∧ ∀ l < 3, px (pq k i) l = if l = k then -px i l else px i l
      refine sum_nbij' (pq k) (pq k) (fun i m => mem_range.2 (H i m).1) (fun i m => mem_range.2 (H i m).1) (fun i m => (H i m).2.1) (fun i m => (H i m).2.1) fun i m => ?_
      --> i : ℕ;  m : i ∈ range nc
      --> ⊢ f (pm i) (pa i) * rexp (-pa i * d2 ((if 0 = k then -x else x) - px i 0) ((if 1 = k then -y else y) - px i 1) ((if 2 = k then -z else z) - px i 2)) = f (pm (pq k i)) (pa (pq k i)) * rexp (-pa (pq k i) * d2 (x - px (pq k i) 0) (y - px (pq k i) 1) (z - px (pq k i) 2))
      obtain ⟨-, -, a, b, c⟩ := H i m
      --> a : pa (pq k i) = pa i;  b : pm (pq k i) = pm i
      --> c : ∀ l < 3, px (pq k i) l = if l = k then -px i l else px i l
      rw [a, b, c 0 (by omega), c 1 (by omega), c 2 (by omega)]; congr 3; unfold d2; /-> ⊢ … * ((if 0 = k then -x else x) - px i 0) + … * ((if 1 = k then -y else y) - px i 1) + … * ((if 2 = k then -z else z) - px i 2) = (x - if 0 = k then -px i 0 else px i 0) * (x - if 0 = k then -px i 0 else px i 0) + (y - if 1 = k then -px i 1 else px i 1) * (y - if 1 = k then -px i 1 else px i 1) + (z - if 2 = k then -px i 2 else px i 2) * (z - if 2 = k then -px i 2 else px i 2) -/ split_ifs <;> ring
    exact ⟨this 0 (by omega), this 1 (by omega), this 2 (by omega)⟩
  have sV := A V fun x y z => by
    --> x y z : ℝ  ⊢ V (-x) y z = V x y z ∧ V x (-y) z = V x y z ∧ V x y (-z) = V x y z
    have this (a b c) : d2 a b c = a ^ 2 + b ^ 2 + c ^ 2 := by unfold d2; /-> ⊢ a * a + b * b + c * c = a ^ 2 + b ^ 2 + c ^ 2 -/ ring
    simp [V, sum_range_succ, this, nz, ny, nh]; constructor <;> ring_nf
  --> sV : ∀ (x y z : ℝ), V |x| |y| |z| = V x y z
  have H (w) (h : w < 2) := oct_pos F h (abs_nonneg (x 0)) (abs_nonneg (x 1)) (abs_nonneg (x 2))
  --> H : ∀ w < 2, 0 ≤ OF w |x.ofLp 0| |x.ofLp 1| |x.ofLp 2|
  have e0 (x y z) : OF 0 x y z = (1 - fe) * alp - G (fun m a => m / (2 * a)) x y z := by
    simp only [OF, oz, nt, zero_mul, add_zero, if_true, G]; rw [sub_eq_add_neg (_ * _), ← sum_neg_distrib]
    --> ⊢ (1 - fe) * alp + ∑ x_1 ∈ range nc, otm 0 x_1 x y z = (1 - fe) * alp + ∑ x_1 ∈ range nc, -(pm x_1 / (2 * pa x_1) * rexp (-pa x_1 * d2 (x - px x_1 0) (y - px x_1 1) (z - px x_1 2)))
    congr 1; /-> ⊢ ∑ x_1 ∈ range nc, otm 0 x_1 x y z = … -/ exact sum_congr rfl fun i m => by simp [otm, oc, oa, ox, mem_range.1 m]
  have e1 (x y z) : OF 1 x y z = (1 - fe) * kap + (G (fun m a => m) x y z + -(1 + ft) * V x y z) := by
    simp only [OF, oz, nt, one_mul, sum_range_add, G]; congr 2
    --> ⊢ ∑ x_1 ∈ range nc, otm 1 x_1 x y z = ∑ x_1 ∈ range nc, pm x_1 * rexp (-pa x_1 * d2 (x - px x_1 0) (y - px x_1 1) (z - px x_1 2))
    · exact sum_congr rfl fun i m => by simp [otm, oc, oa, ox, mem_range.1 m]
    --> ⊢ ∑ x_1 ∈ range (12 * kn 3), otm 1 (nc + x_1) x y z = -(1 + ft) * V x y z
    simp only [V, KS]; rw [← sum_mul_range, mul_sum]; /-> ⊢ … = ∑ i ∈ range (12 * kn 3), -(1 + ft) * (kc 3 (i % kn 3) * rexp (-kt 3 (i % kn 3) * d2 x (y - ny (i / kn 3)) (z - nz (i / kn 3)))) -/ exact sum_congr rfl fun i m => by simp [otm, oc, oa, ox]; /-> i : ℕ;  m : i ∈ range (12 * kn 3)  ⊢ -((1 + ft) * kc 3 (i % kn 3) * rexp (-(kt 3 (i % kn 3) * …))) = (-ft + -1) * (kc 3 (i % kn 3) * rexp (-(kt 3 (i % kn 3) * d2 x (y - ny (i / kn 3)) (z - nz (i / kn 3))))) -/ ring
  have h0 := H 0 (by omega); have h1 := H 1 (by omega)
  --> h0 : 0 ≤ OF 0 |x.ofLp 0| |x.ofLp 1| |x.ofLp 2|;  h1 : 0 ≤ OF 1 |x.ofLp 0| |x.ofLp 1| |x.ofLp 2|
  rw [e0] at h0; rw [e1] at h1
  --> h0 : 0 ≤ (1 - fe) * alp - G (fun m a => m / (2 * a)) |x.ofLp 0| |x.ofLp 1| |x.ofLp 2|
  --> h1 : 0 ≤ (1 - fe) * kap + (G (fun m a => m) |x.ofLp 0| |x.ofLp 1| |x.ofLp 2| + -(1 + ft) * V |x.ofLp 0| |x.ofLp 1| |x.ofLp 2|)
  rw [sG (fun m a => m / (2 * a)) (x 0) (x 1) (x 2)] at h0; rw [sG (fun m a => m) (x 0) (x 1) (x 2), sV] at h1
  --> h0 : 0 ≤ (1 - fe) * alp - G (fun m a => m / (2 * a)) (x.ofLp 0) (x.ofLp 1) (x.ofLp 2)
  --> h1 : 0 ≤ (1 - fe) * kap + (G (fun m a => m) (x.ofLp 0) (x.ofLp 1) (x.ofLp 2) + -(1 + ft) * V (x.ofLp 0) (x.ofLp 1) (x.ofLp 2))
  have eG (f : ℝ → ℝ → ℝ) : G f (x 0) (x 1) (x 2) = ∑ i ∈ range nc, f (pm i) (pa i) * gaB (pa i) (PP i) x :=
    sum_congr rfl fun i m => by rw [gaB_ap (F.oct0.2.2.1 i (mem_range.1 m)).1.le, ga, dsq]; /-> f : ℝ → ℝ → ℝ;  i : ℕ;  m : i ∈ range nc  ⊢ f (pm i) (pa i) * rexp (-pa i * d2 (x.ofLp 0 - px i 0) (x.ofLp 1 - px i 1) (x.ofLp 2 - px i 2)) = f (pm i) (pa i) * rexp (-pa i * d2 (x.ofLp 0 - (PP i).ofLp 0) (x.ofLp 1 - (PP i).ofLp 1) (x.ofLp 2 - (PP i).ofLp 2)) -/ rfl
  have : VT x ≤ V (x 0) (x 1) (x 2) := by
    rw [VT, BoundedContinuousFunction.sum_apply]; refine sum_le_sum fun A _ => ?_
    --> A : ℕ;  x✝ : A ∈ range 12
    --> ⊢ (KB 0 (NP A)) x ≤ KS 3 (d2 (x.ofLp 0) (x.ofLp 1 - ny A) (x.ofLp 2 - nz A))
    rw [KB_ap F 0]; refine (rad F _).vc.trans ?_; /-> ⊢ KS 3 (‖x - NP A‖ ^ 2) ≤ KS 3 (d2 (x.ofLp 0) (x.ofLp 1 - ny A) (x.ofLp 2 - nz A)) -/ simp [dsq, NP]
  have t := F.oct0.2.1
  --> t : 0 < ft
  rw [eG (fun m a => m / (2 * a))] at h0; rw [eG (fun m a => m)] at h1; simp; /-> h0 : 0 ≤ (1 - fe) * alp - ∑ i ∈ range nc, pm i / (2 * pa i) * (gaB (pa i) (PP i)) x;  h1 : 0 ≤ (1 - fe) * kap + (∑ i ∈ range nc, pm i * (gaB (pa i) (PP i)) x + …)  ⊢ ∑ c ∈ range nc, pm c / (2 * pa c) * (gaB (pa c) (PP c)) x ≤ (1 - fe) * alp ∧ (1 + ft) * VT x ≤ (1 - fe) * kap + ∑ c ∈ range nc, pm c * (gaB (pa c) (PP c)) x -/ constructor <;> nlinarith
lemma crude (F : Facts) (f) : (1 + ft) * PV VT f f ≤ (1 - fe) * AF f f + ∑ i ∈ range nc, pb i * OV (gaS (pa i) (PP i)) f ^ 2 := by
  have a (k) := PV_mono (fun x => (oct_all F x).1) (DD k f)
  --> a : ∀ (k : Fin 3), ((PV (∑ i ∈ range nc, (pm i / (2 * pa i)) • gaB (pa i) (PP i))) ((DD k) f)) ((DD k) f) ≤ ((PV (((1 - fe) * alp) • 1)) ((DD k) f)) ((DD k) f)
  have b := PV_mono (fun x => (oct_all F x).2) f
  --> b : ((PV ((1 + ft) • VT)) f) f ≤ ((PV (((1 - fe) * kap) • 1 + ∑ i ∈ range nc, pm i • gaB (pa i) (PP i))) f) f
  have c := sum_le_sum (s := range nc) fun i m => let h := F.oct0.2.2.1 i (mem_range.1 m); mul_le_mul_of_nonneg_left (poinc h.1 (PP i) f) h.2
  --> c : ∑ i ∈ range nc, pm i * ((PV (gaB (pa i) (PP i))) f) f ≤ ∑ i ∈ range nc, pm i * ((2 * pa i)⁻¹ * ∑ k, ((PV (gaB (pa i) (PP i))) ((DD k) f)) ((DD k) f) + (OV (gaS (pa i) (PP i))) f ^ 2 / p32 (π / pa i))
  simp only [map_sum, map_smul, map_add, LinearMap.add_apply, LinearMap.sum_apply, LinearMap.smul_apply, smul_eq_mul] at a b
  --> a : ∀ (k : Fin 3), ∑ x ∈ range nc, pm x / (2 * pa x) * ((PV (gaB (pa x) (PP x))) ((DD k) f)) ((DD k) f) ≤ (1 - fe) * alp * ((PV 1) ((DD k) f)) ((DD k) f)
  --> b : (1 + ft) * ((PV VT) f) f ≤ (1 - fe) * kap * ((PV 1) f) f + ∑ x ∈ range nc, pm x * ((PV (gaB (pa x) (PP x))) f) f
  simp only [Fin.sum_univ_three, mul_add, sum_add_distrib, ← mul_assoc, ← div_eq_mul_inv] at c
  --> c : … ≤ ∑ x ∈ range nc, pm x / (2 * pa x) * ((PV (gaB (pa x) (PP x))) ((DD 0) f)) ((DD 0) f) + ∑ x ∈ range nc, pm x / (2 * pa x) * ((PV (gaB (pa x) (PP x))) ((DD 1) f)) ((DD 1) f) + ∑ x ∈ range nc, pm x / (2 * pa x) * ((PV (gaB (pa x) (PP x))) ((DD 2) f)) ((DD 2) f) + ∑ x ∈ range nc, pm x * ((OV (gaS (pa x) (PP x))) f ^ 2 / p32 (π / pa x))
  simp only [AF_ap, KI_ap, Fin.sum_univ_three, pb, pw_eq, div_mul_eq_mul_div _ (p32 _), mul_div_assoc _ _ (p32 _)]
  --> ⊢ (1 + ft) * ((PV VT) f) f ≤ (1 - fe) * (alp * ((OV ((DD 0) f)) ((DD 0) f) + (OV ((DD 1) f)) ((DD 1) f) + (OV ((DD 2) f)) ((DD 2) f)) + kap * (OV f) f) + ∑ i ∈ range nc, pm i * ((OV (gaS (pa i) (PP i))) f ^ 2 / p32 (π / pa i))
  rw [show PV 1 = OV from rfl] at a b
  --> a : ∀ (k : Fin 3), … ≤ (1 - fe) * alp * (OV ((DD k) f)) ((DD k) f)
  --> b : (1 + ft) * ((PV VT) f) f ≤ (1 - fe) * kap * (OV f) f + ∑ x ∈ range nc, pm x * ((PV (gaB (pa x) (PP x))) f) f
  linear_combination a 0 + a 1 + a 2 + b + c
end PartBa

section PartEr
open Numerics
def ei (t : ℝ) : ℂ := Complex.exp (t * Complex.I)
lemma ei_add (a b) : ei (a + b) = ei a * ei b := by simp [ei, add_mul, Complex.exp_add]
@[simp] lemma ei_re (a) : (ei a).re = cos a := Complex.exp_ofReal_mul_I_re a
@[simp] lemma ei_im (a) : (ei a).im = sin a := Complex.exp_ofReal_mul_I_im a
lemma ei_conj (a) : conj (ei a) = ei (-a) := by apply Complex.ext <;> simp
lemma ei_per (k : ℤ) {a b} (h : a = b + k * (2 * π)) : ei a = ei b := by apply Complex.ext <;> simp [h]
@[simp] lemma ei_zero : ei 0 = 1 := by simp [ei]
lemma sn_pow (k) : sn k = (-1) ^ k := by simp [sn, neg_one_pow_eq_ite, Nat.even_iff]
lemma sn_add (a b) : sn (a + b) = sn a * sn b := by simp [sn_pow, pow_add]
def iso (σ τ : ℝ) (φ : ℝ) (x : Space) := P3 (σ * x 0) (cos φ * x 1 - sin φ * x 2) (τ * (sin φ * x 1 + cos φ * x 2))
lemma iso_ex {σ τ : ℝ} (φ) (a : σ ^ 2 = 1) (b : τ ^ 2 = 1) : ∃ T : Space ≃ₗᵢ[ℝ] Space, ⇑T = iso σ τ φ := by
  refine ⟨LinearIsometry.toLinearIsometryEquiv ⟨⟨⟨iso σ τ φ, fun x y => ?_⟩, fun c x => ?_⟩, fun x => ?_⟩ rfl, rfl⟩
  --> x y : Space  ⊢ iso σ τ φ (x + y) = iso σ τ φ x + iso σ τ φ y
  · ext i; /-> i : Fin 3  ⊢ (iso σ τ φ (x + y)).ofLp i = (iso σ τ φ x + iso σ τ φ y).ofLp i -/ fin_cases i <;> simp [iso] <;> ring
  --> c : ℝ;  x : Space
  --> ⊢ { toFun := iso σ τ φ, map_add' := ⋯ }.toFun (c • x) = (RingHom.id ℝ) c • { toFun := iso σ τ φ, map_add' := ⋯ }.toFun x
  · ext i; /-> i : Fin 3  ⊢ (… (c • x)).ofLp i = ((RingHom.id ℝ) c • …).ofLp i -/ fin_cases i <;> simp [iso] <;> ring
  --> x : Space  ⊢ ‖{ toFun := iso σ τ φ, map_add' := ⋯, map_smul' := ⋯ } x‖ = ‖x‖
  · rw [← sq_eq_sq₀ (norm_nonneg _) (norm_nonneg _), nsq, nsq]; simp [iso, mul_pow, a, b]; /-> ⊢ x.ofLp 0 ^ 2 + (cos φ * x.ofLp 1 - sin φ * x.ofLp 2) ^ 2 + (sin φ * x.ofLp 1 + cos φ * x.ofLp 2) ^ 2 = x.ofLp 0 ^ 2 + x.ofLp 1 ^ 2 + x.ofLp 2 ^ 2 -/ linear_combination (x 1 ^ 2 + x 2 ^ 2) * cos_sq_add_sin_sq φ
lemma KB_iso (k) (T : Space ≃ₗᵢ[ℝ] Space) (x) : KB k 0 (T x) = KB k 0 x := by simp [KB, gaB, ga]
lemma E2_iso (k) {σ τ : ℝ} (φ) (a : σ ^ 2 = 1) (b : τ ^ 2 = 1) (f g) : E2 (KB k 0) (fun x => f (iso σ τ φ x)) (fun x => g (iso σ τ φ x)) = E2 (KB k 0) f g := by
  obtain ⟨T, e⟩ := iso_ex φ a b
  --> T : Space ≃ₗᵢ[ℝ] Space;  e : ⇑T = iso σ τ φ
  refine Eq.trans ?_ ((T.measurePreserving.prod T.measurePreserving).integral_comp (T.toHomeomorph.prodCongr T.toHomeomorph).measurableEmbedding _)
  --> ⊢ … = ∫ (x : Space × Space), ↑((KB k 0) ((Prod.map (⇑T) (⇑T) x).1 - (Prod.map (⇑T) (⇑T) x).2)) * (f (Prod.map (⇑T) (⇑T) x).1 * g (Prod.map (⇑T) (⇑T) x).2) ∂volume.prod volume
  simp only [← e, Prod.map, ← map_sub, KB_iso]; /-> ⊢ (E2 (KB k 0) (fun x => f (T x)) fun x => g (T x)) = ∫ (x : Space × Space), ↑((KB k 0) (x.1 - x.2)) * (f (T x.1) * g (T x.2)) ∂volume.prod volume -/ rfl
lemma E2_mul (k) (a b : ℂ) (f g) : E2 k (fun x => a * f x) (fun x => b * g x) = a * b * E2 k f g := by
  simp only [E2, ← integral_const_mul]; congr 1; ext; /-> x✝ : Space × Space  ⊢ ↑(k (x✝.1 - x✝.2)) * (a * f x✝.1 * (b * g x✝.2)) = a * b * (↑(k (x✝.1 - x✝.2)) * (f x✝.1 * g x✝.2)) -/ ring
lemma E2_swap (k f g) : E2 (KB k 0) f g = E2 (KB k 0) g f := by
  refine (integral_prod_swap _).symm.trans (integral_congr_ae (.of_forall fun z => ?_))
  --> z : Space × Space
  --> ⊢ (fun z => ↑((KB k 0) (z.swap.1 - z.swap.2)) * (f z.swap.1 * g z.swap.2)) z = (fun z => ↑((KB k 0) (z.1 - z.2)) * (g z.1 * f z.2)) z
  simp only [Prod.swap, mul_comm (f _)]; congr 2; /-> ⊢ (KB k 0) (z.2 - z.1) = (KB k 0) (z.1 - z.2) -/ simpa using KB_iso k (.neg ℝ) (z.1 - z.2)
structure Eig (m p : ℕ) (f : Space → ℂ) : Prop where
  r : ∀ (s : ℕ) x, f (iso 1 1 (s * (π / 6)) x) = ei (m * (s * (π / 6))) * f x
  z : ∀ x, f (iso 1 (-1) 0 x) = conj (f x)
  x : ∀ x, f (iso (-1) 1 0 x) = sn p * f x
section
variable {m n p q : ℕ} {f g : Space → ℂ}
lemma Eig.mul (a : Eig m p f) (b : Eig n q g) : Eig (m + n) (p + q) fun x => f x * g x :=
  ⟨fun s x => by simp [a.r, b.r, add_mul, ei_add]; ring, by simp [a.z, b.z], fun x => by simp [a.x, b.x, sn_add]; /-> ⊢ ↑(sn p) * f x * (↑(sn q) * g x) = ↑(sn p) * ↑(sn q) * (f x * g x) -/ ring⟩
lemma Eig.cj (a : Eig m p f) : Eig (11 * m) p fun x => conj (f x) :=
  ⟨fun s x => by rw [a.r, map_mul, ei_conj]; congr 1; exact ei_per (-(m * s)) (by push_cast; ring), by simp [a.z], by simp [a.x]⟩
lemma Eig.sum (s : Finset ℕ) (c : ℕ → ℝ) {f : ℕ → SC} (h : ∀ i ∈ s, Eig m p (f i)) : Eig m p ⇑(∑ i ∈ s, (c i : ℂ) • f i) := by
  constructor <;> intros <;> simp only [SchwartzMap.sum_apply, SchwartzMap.smul_apply, smul_eq_mul, mul_sum, map_sum] <;> refine sum_congr rfl fun i m => ?_ <;>
    simp only [(h i m).r, (h i m).z, (h i m).x, map_mul, Complex.conj_ofReal] <;> ring
lemma selrule {z : ℂ} (a : ei (m * (π / 6)) * z = z) (b : sn p * z = z) (h : ¬(m % 12 = 0 ∧ p % 2 = 0)) : z = 0 := by
  by_contra n
  --> n : ¬z = 0  ⊢ False
  rw [mul_eq_right₀ n] at a b
  --> a : ei (↑m * (π / 6)) = 1;  b : ↑(sn p) = 1
  obtain ⟨k, e⟩ := (cos_eq_one_iff _).1 (by simpa using congrArg Complex.re a)
  --> k : ℤ;  e : ↑k * (2 * π) = ↑m * (π / 6)
  have : (m : ℝ) = 12 * k := mul_right_cancel₀ pi_ne_zero (by linarith)
  have : (m : ℤ) = 12 * k := mod_cast this
  rw [sn, if_neg (by omega)] at b; /-> b : ↑(-1) = 1 -/ norm_num at b
lemma Eig.e2 (a : Eig m p f) (b : Eig n q g) (k) : E2 (KB k 0) f g = if (m + n) % 12 = 0 ∧ (p + q) % 2 = 0 then ((E2 (KB k 0) f g).re : ℂ) else 0 := by
  split_ifs with h
  --> h : (m + n) % 12 = 0 ∧ (p + q) % 2 = 0  ⊢ E2 (KB k 0) f g = ↑(E2 (KB k 0) f g).re
  · refine (Complex.conj_eq_iff_re.1 (Eq.trans ?_ (E2_iso k 0 (σ := 1) (τ := -1) (by simp) (by simp) f g))).symm
    --> ⊢ (starRingEnd ℂ) (E2 (KB k 0) f g) = E2 (KB k 0) (fun x => f (iso 1 (-1) 0 x)) fun x => g (iso 1 (-1) 0 x)
    simp [a.z, b.z, E2, ← integral_conj]
  --> h : ¬((m + n) % 12 = 0 ∧ (p + q) % 2 = 0)  ⊢ E2 (KB k 0) f g = 0
  refine selrule (Eq.trans ?_ (E2_iso k ((1 : ℕ) * (π / 6)) (σ := 1) (τ := 1) (by simp) (by simp) f g)) (Eq.trans ?_ (E2_iso k 0 (σ := -1) (τ := 1) (by simp) (by simp) f g)) h
  --> ⊢ ei (↑(m + n) * (π / 6)) * E2 (KB k 0) f g = E2 (KB k 0) (fun x => f (iso 1 1 (↑1 * (π / 6)) x)) fun x => g (iso 1 1 (↑1 * (π / 6)) x)
  · simp only [a.r, b.r, E2_mul]; /-> ⊢ … = ei (↑m * (↑1 * (π / 6))) * ei (↑n * (↑1 * (π / 6))) * E2 (KB k 0) f g -/ simp [add_mul, ei_add]
  --> ⊢ ↑(sn (p + q)) * E2 (KB k 0) f g = E2 (KB k 0) (fun x => f (iso (-1) 1 0 x)) fun x => g (iso (-1) 1 0 x)
  · simp only [a.x, b.x, E2_mul]; /-> ⊢ ↑(sn (p + q)) * E2 (KB k 0) f g = ↑(sn p) * ↑(sn q) * E2 (KB k 0) f g -/ simp [sn_add]
lemma Eig.e1 (a : Eig m p f) : ∫ x, f x = if m % 12 = 0 ∧ p % 2 = 0 then ((∫ x, f x).re : ℂ) else 0 := by
  have I (σ τ φ) (a : σ ^ 2 = (1 : ℝ)) (b : τ ^ 2 = (1 : ℝ)) : ∫ x, f (iso σ τ φ x) = ∫ x, f x := by
    obtain ⟨T, e⟩ := iso_ex φ a b; rw [← e]; /-> T : Space ≃ₗᵢ[ℝ] Space;  e : ⇑T = iso σ τ φ  ⊢ ∫ (x : Space), f (T x) = ∫ (x : Space), f x -/ exact MeasureTheory.integral_comp T f
  split_ifs with h
  --> h : m % 12 = 0 ∧ p % 2 = 0  ⊢ ∫ (x : Space), f x = ↑(∫ (x : Space), f x).re
  · refine (Complex.conj_eq_iff_re.1 (Eq.trans ?_ (I 1 (-1) 0 (by simp) (by simp)))).symm
    --> ⊢ (starRingEnd ℂ) (∫ (x : Space), f x) = ∫ (x : Space), f (iso 1 (-1) 0 x)
    simp [a.z, ← integral_conj]
  --> h : ¬(m % 12 = 0 ∧ p % 2 = 0)  ⊢ ∫ (x : Space), f x = 0
  refine selrule (Eq.trans ?_ (I 1 1 ((1 : ℕ) * (π / 6)) (by simp) (by simp))) (Eq.trans ?_ (I (-1) 1 0 (by simp) (by simp))) h
  --> ⊢ ei (↑m * (π / 6)) * ∫ (x : Space), f x = ∫ (x : Space), f (iso 1 1 (↑1 * (π / 6)) x)
  · simp only [a.r]; /-> ⊢ ei (↑m * (π / 6)) * ∫ (x : Space), f x = ∫ (x : Space), ei (↑m * (↑1 * (π / 6))) * f x -/ simp [integral_const_mul]
  --> ⊢ ↑(sn p) * ∫ (x : Space), f x = ∫ (x : Space), f (iso (-1) 1 0 x)
  · simp [a.x, integral_const_mul]
end
def th (o s : ℕ) : ℝ := (2 * s + o : ℕ) * (π / 12)
def RG (a r h : ℝ) (p : ℕ) (θ : ℝ) : SC := ∑ e ∈ range 2, (sn (p * e) : ℂ) • cx (gaS a (P3 (sn e * h) (r * cos θ) (r * sin θ)))
def RB (a r h : ℝ) (p o m : ℕ) : SC := ∑ s ∈ range 12, ei (m * th o s) • RG a r h p (th o s)
section
variable {a r h : ℝ} {p o : ℕ} (ha : 0 < a)
lemma RG_conj (θ x) : conj (RG a r h p θ x) = RG a r h p θ x := by simp [RG, cx_ap]
include ha
lemma RG_ap (θ x) : RG a r h p θ x = ga a (P3 h (r * cos θ) (r * sin θ)) x + sn p * ga a (P3 (-h) (r * cos θ) (r * sin θ)) x := by
  simp [RG, sum_range_succ, cx_ap, gaS_eq ha, sn_pow]
lemma RG_rot (θ φ x) : RG a r h p (θ + φ) (iso 1 1 φ x) = RG a r h p θ x := by
  have this (h) : ga a (P3 h (r * cos (θ + φ)) (r * sin (θ + φ))) (iso 1 1 φ x) = ga a (P3 h (r * cos θ) (r * sin θ)) x := by
    unfold ga; congr 2; simp [dsq, d2, iso, cos_add, sin_add]; linear_combination ((x 1 - r * cos θ) ^ 2 + (x 2 - r * sin θ) ^ 2) * cos_sq_add_sin_sq φ
  simp only [RG_ap ha, this]
lemma RB_eig (ho : o < 2) (m) : Eig m p (RB a r h p o m) := by
  let f (x θ) := ei (m * θ) * RG a r h p θ x
  have e (x) : RB a r h p o m x = ∑ s ∈ range 12, f x (th o s) := by simp [RB, f]
  have P (x) (k : ℤ) {θ φ} (h : θ = φ + k * (2 * π)) : f x θ = f x φ := by
    simp only [f]; rw [ei_per (m * k) (b := m * φ) (by rw [h]; push_cast; ring)]; /-> ⊢ ei (↑m * φ) * (RG a r h✝ p θ) x = ei (↑m * φ) * (RG a r h✝ p φ) x -/ simp [RG, h]
  have S (x) (k : ℕ) : ∑ s ∈ range 12, f x (th o s + k * (π / 6)) = ∑ s ∈ range 12, f x (th o s) := by
    induction k with
    --> ⊢ ∑ s ∈ range 12, f x (th o s + ↑0 * (π / 6)) = ∑ s ∈ range 12, f x (th o s)
    | zero => simp
    | succ k ih =>
      --> ih : ∑ s ∈ range 12, f x (th o s + ↑k * (π / 6)) = ∑ s ∈ range 12, f x (th o s)
      --> ⊢ ∑ s ∈ range 12, f x (th o s + ↑(k + 1) * (π / 6)) = ∑ s ∈ range 12, f x (th o s)
      rw [← ih, sum_range_succ, sum_range_succ' _ 11]; congr 1
      --> ⊢ ∑ x_1 ∈ range 11, f x (th o x_1 + ↑(k + 1) * (π / 6)) = ∑ k_1 ∈ range 11, f x (th o (k_1 + 1) + ↑k * (π / 6))
      exacts [sum_congr rfl fun s _ => P _ 0 (by simp [th]; ring), P _ 1 (by simp [th]; /-> ⊢ (22 + ↑o) * (π / 12) + (↑k + 1) * (π / 6) = ↑o * (π / 12) + ↑k * (π / 6) + 2 * π -/ ring)]
  refine ⟨fun k x => ?_, fun x => ?_, fun x => ?_⟩ <;> rw [e, e]
  --> k : ℕ;  x : Space
  --> ⊢ ∑ s ∈ range 12, f (iso 1 1 (↑k * (π / 6)) x) (th o s) = ei (↑m * (↑k * (π / 6))) * ∑ s ∈ range 12, f x (th o s)
  · rw [← S _ k, mul_sum]; refine sum_congr rfl fun s _ => ?_
    --> s : ℕ;  x✝ : s ∈ range 12
    --> ⊢ f (iso 1 1 (↑k * (π / 6)) x) (th o s + ↑k * (π / 6)) = ei (↑m * (↑k * (π / 6))) * f x (th o s)
    simp only [f, RG_rot ha, mul_add, ei_add]; /-> ⊢ ei (↑m * th o s) * ei (↑m * (↑k * (π / 6))) * (RG a r h p (th o s)) x = ei (↑m * (↑k * (π / 6))) * (ei (↑m * th o s) * (RG a r h p (th o s)) x) -/ ring
  --> x : Space
  --> ⊢ ∑ s ∈ range 12, f (iso 1 (-1) 0 x) (th o s) = (starRingEnd ℂ) (∑ s ∈ range 12, f x (th o s))
  · rw [← S _ (1 - o), ← sum_range_reflect, map_sum]; refine sum_congr rfl fun s ms => ?_
    --> s : ℕ;  ms : s ∈ range 12
    --> ⊢ f (iso 1 (-1) 0 x) (th o (12 - 1 - s) + ↑(1 - o) * (π / 6)) = (starRingEnd ℂ) (f x (th o s))
    have := mem_range.1 ms
    --> this : s < 12
    rw [P _ 1 (φ := -th o s) (by simp only [th]; push_cast [show s ≤ 11 by omega, show o ≤ 1 by omega]; /-> ⊢ (2 * (11 - ↑s) + ↑o) * (π / 12) + (1 - ↑o) * (π / 6) = -((2 * ↑s + ↑o) * (π / 12)) + 1 * (2 * π) -/ ring)]
    --> ⊢ f (iso 1 (-1) 0 x) (-th o s) = (starRingEnd ℂ) (f x (th o s))
    simp only [f, map_mul, RG_conj, ei_conj, mul_neg]; congr 1
    --> ⊢ (RG a r h p (-th o s)) (iso 1 (-1) 0 x) = (RG a r h p (th o s)) x
    simp only [RG_ap ha, ga, dsq, d2, iso]; simp; ring_nf
  --> x : Space  ⊢ ∑ s ∈ range 12, f (iso (-1) 1 0 x) (th o s) = ↑(sn p) * ∑ s ∈ range 12, f x (th o s)
  · rw [mul_sum]; refine sum_congr rfl fun s _ => ?_
    --> s : ℕ;  x✝ : s ∈ range 12  ⊢ f (iso (-1) 1 0 x) (th o s) = ↑(sn p) * f x (th o s)
    simp only [f, RG_ap ha, ga, dsq, d2, iso, sn]; split_ifs <;> simp [-mul_eq_mul_left_iff] <;> ring_nf
omit ha in
lemma RB_conj {m} (hm : m < 12) (x) : conj (RB a r h p o m x) = sn ((m + ng m) / 12 * o) * RB a r h p o (ng m) x := by
  obtain ⟨k, e⟩ : 12 ∣ m + ng m := by unfold ng; /-> ⊢ 12 ∣ m + (12 - m) % 12 -/ omega
  have s (n : ℕ) : (sn n : ℂ) = ei (n * π) := by apply Complex.ext <;> simp only [ei_re, ei_im, Complex.ofReal_re, Complex.ofReal_im, sn_pow, cos_nat_mul_pi, sin_nat_mul_pi]
  simp only [RB, SchwartzMap.sum_apply, SchwartzMap.smul_apply, smul_eq_mul, mul_sum, map_sum, map_mul, RG_conj, ei_conj, s, ← mul_assoc, ← ei_add, e]
  --> ⊢ ∑ x_1 ∈ range 12, ei (-(↑m * th o x_1)) * (RG a r h p (th o x_1)) x = ∑ x_1 ∈ range 12, ei (↑(12 * k / 12 * o) * π + ↑(ng m) * th o x_1) * (RG a r h p (th o x_1)) x
  refine sum_congr rfl fun t _ => congrArg (· * _) (ei_per (-(k * (t + o))) ?_)
  --> t : ℕ;  x✝ : t ∈ range 12
  --> ⊢ -(↑m * th o t) = ↑(12 * k / 12 * o) * π + ↑(ng m) * th o t + ↑(-(↑k * (↑t + ↑o))) * (2 * π)
  have : (m + ng m : ℝ) = 12 * k := mod_cast e
  simp [th]; /-> ⊢ -(↑m * ((2 * ↑t + ↑o) * (π / 12))) = ↑k * ↑o * π + ↑(ng m) * ((2 * ↑t + ↑o) * (π / 12)) + -(↑k * (↑t + ↑o) * (2 * π)) -/ linear_combination -((2 * t + o) * (π / 12)) * this
end
def Q4 (k : ℕ) (a b c d : SC) := E2 (KB k 0) (fun x => a x * b x) fun x => c x * d x
lemma Q4_a (k a b c d) : Q4 k a b c d = Q4 k b a c d := by simp only [Q4, mul_comm]
lemma Q4_b (k a b c d) : Q4 k a b c d = Q4 k a b d c := by simp only [Q4, mul_comm]
lemma Q4_c (k a b c d) : Q4 k a b c d = Q4 k c d a b := E2_swap ..
section
variable (k : ℕ) (s : Finset ℕ) (w : ℕ → ℂ) (f : ℕ → SC) (a b c : SC)
lemma Q4_1 : Q4 k (∑ i ∈ s, w i • f i) a b c = ∑ i ∈ s, w i * Q4 k (f i) a b c :=
  ((HI.sum s fun i _ => HI.mul ⟨E2I (KB k 0) ((f i).I2 a) (b.I2 c), rfl⟩ (w i)).cg (fun z => by
    --> ⊢ ∑ i ∈ s, w i * (↑((KB k 0) (z.1 - z.2)) * ((f i) z.1 * a z.1 * (b z.2 * c z.2))) = ↑((KB k 0) (z.1 - z.2)) * ((fun x => (∑ i ∈ s, w i • f i) x * a x) z.1 * (fun x => b x * c x) z.2)
    simp only [SchwartzMap.sum_apply, SchwartzMap.smul_apply, smul_eq_mul, mul_sum, sum_mul]; exact sum_congr rfl fun _ _ => by ring) rfl).2
lemma Q4_2 : Q4 k a (∑ i ∈ s, w i • f i) b c = ∑ i ∈ s, w i * Q4 k a (f i) b c := by rw [Q4_a, Q4_1]; /-> ⊢ ∑ i ∈ s, w i * Q4 k (f i) a b c = ∑ i ∈ s, w i * Q4 k a (f i) b c -/ exact sum_congr rfl fun _ _ => by rw [Q4_a]
lemma Q4_3 : Q4 k a b (∑ i ∈ s, w i • f i) c = ∑ i ∈ s, w i * Q4 k a b (f i) c := by rw [Q4_c, Q4_1]; /-> ⊢ ∑ i ∈ s, w i * Q4 k (f i) c a b = ∑ i ∈ s, w i * Q4 k a b (f i) c -/ exact sum_congr rfl fun _ _ => by rw [Q4_c]
lemma Q4_4 : Q4 k a b c (∑ i ∈ s, w i • f i) = ∑ i ∈ s, w i * Q4 k a b c (f i) := by rw [Q4_b, Q4_3]; /-> ⊢ ∑ i ∈ s, w i * Q4 k a b (f i) c = ∑ i ∈ s, w i * Q4 k a b c (f i) -/ exact sum_congr rfl fun _ _ => by rw [Q4_b]
end
lemma gg2 {p q t : ℝ} (hp : 0 < p) (hq : 0 < q) (ht : 0 ≤ t) (P Q) : E2 (gaB t 0) (fun x => ga p P x) (fun x => ga q Q x) =
    ((p32 (π ^ 2 / (p * q + t * (p + q))) * ga (p * q * t / (p * q + t * (p + q))) Q P : ℝ) : ℂ) := by
  rw [E2, Measure.volume_eq_prod, integral_prod _ (E2I _ (f := fun x => ga p P x) (g := fun x => ga q Q x) (ga_I hp P).ofReal (ga_I hq Q).ofReal)]
  --> ⊢ ∫ (x : Space) (y : Space), ↑((gaB t 0) ((x, y).1 - (x, y).2)) * (↑(ga p P (x, y).1) * ↑(ga q Q (x, y).2)) = …
  simp only [← Complex.ofReal_mul, integral_complex_ofReal]; congr 1
  --> ⊢ ∫ (x : Space) (x_1 : Space), (gaB t 0) (x - x_1) * (ga p P x * ga q Q x_1) = p32 (π ^ 2 / (p * q + t * (p + q))) * …
  have this (x y) : gaB t 0 (x - y) * (ga p P x * ga q Q y) = ga p P x * (ga t x y * ga q Q y) := by rw [gaB_ap ht, ga_symm t x]; simp [ga]; /-> ⊢ rexp (-(t * ‖x - y‖ ^ 2)) * (rexp (-(p * ‖x - P‖ ^ 2)) * rexp (-(q * ‖y - Q‖ ^ 2))) = rexp (-(p * ‖x - P‖ ^ 2)) * (rexp (-(t * ‖x - y‖ ^ 2)) * rexp (-(q * ‖y - Q‖ ^ 2))) -/ ring
  simp only [this]; simp only [integral_const_mul, ga_int2 (add_pos_of_nonneg_of_pos ht hq), ov, mul_left_comm _ (p32 _)]
  --> ⊢ p32 (π / (t + q)) * ∫ (a : Space), ga p P a * ga (t * q / (t + q)) Q a = …
  rw [ga_int2 (by positivity), ov, ← mul_assoc, p32_mul (by positivity)]; /-> ⊢ p32 (π / (t + q) * (π / (p + t * q / (t + q)))) * ga (p * (t * q / (t + q)) / (p + t * q / (t + q))) Q P = … -/ congr 2 <;> field_simp <;> ring
lemma Q4_ga (F : Facts) {k} (hk : k < 8) {a b c d} (ha : 0 < a) (hb : 0 < b) (hc : 0 < c) (hd : 0 < d) (A B C D) :
    Q4 k (cx (gaS a A)) (cx (gaS b B)) (cx (gaS c C)) (cx (gaS d D)) = ((∑ j ∈ range (kn k), kc k j * p32 (π ^ 2 / ((a + b) * (c + d) + kt k j * ((a + b) + (c + d)))) *
      (ga (a * b / (a + b)) B A * ga (c * d / (c + d)) D C * ga ((a + b) * (c + d) * kt k j / ((a + b) * (c + d) + kt k j * ((a + b) + (c + d)))) (mid c d C D) (mid a b A B)) : ℝ) : ℂ) := by
  have p := add_pos ha hb; have q := add_pos hc hd
  --> p : 0 < a + b;  q : 0 < c + d
  have := HI.sum (range (kn k)) fun j m => HI.mul ⟨E2I (gaB (kt k j) 0) (f := fun x => ga (a + b) (mid a b A B) x) (g := fun x => ga (c + d) (mid c d C D) x) (ga_I p _).ofReal (ga_I q _).ofReal, gg2 p q (F.base0.2.1 k hk j (mem_range.1 m)) _ _⟩
    ((kc k j * ga (a * b / (a + b)) B A * ga (c * d / (c + d)) D C : ℝ) : ℂ)
  refine (this.cg (fun z => ?_) ?_).2
  --> z : Space × Space
  --> ⊢ ∑ i ∈ range (kn k), ↑(kc k i * ga (a * b / (a + b)) B A * ga (c * d / (c + d)) D C) * (↑((gaB (kt k i) 0) (z.1 - z.2)) * (↑(ga (a + b) (mid a b A B) z.1) * ↑(ga (c + d) (mid c d C D) z.2))) = ↑((KB k 0) (z.1 - z.2)) * ((fun x => (cx (gaS a A)) x * (cx (gaS b B)) x) z.1 * (fun x => (cx (gaS c C)) x * (cx (gaS d D)) x) z.2)
  · simp only [cx_ap, gaS_eq, ha, hb, hc, hd, ← Complex.ofReal_mul, ga_mul p, ga_mul q, KB, BoundedContinuousFunction.sum_apply, sum_mul, Complex.ofReal_sum]
    --> ⊢ ∑ x ∈ range (kn k), ↑(kc k x * ga (a * b / (a + b)) B A * ga (c * d / (c + d)) D C * ((gaB (kt k x) 0) (z.1 - z.2) * (ga (a + b) (mid a b A B) z.1 * ga (c + d) (mid c d C D) z.2))) = ∑ x ∈ range (kn k), ↑((kc k x • gaB (kt k x) 0) (z.1 - z.2) * (ga (a * b / (a + b)) B A * ga (a + b) (mid a b A B) z.1 * (ga (c * d / (c + d)) D C * ga (c + d) (mid c d C D) z.2)))
    exact sum_congr rfl fun _ _ => by simp; /-> x✝ : x✝¹ ∈ range (kn k)  ⊢ ↑(kc k x✝¹) * ↑(ga (a * b / (a + b)) B A) * ↑(ga (c * d / (c + d)) D C) * (↑((gaB (kt k x✝¹) 0) (z.1 - z.2)) * (↑(ga (a + b) (mid a b A B) z.1) * ↑(ga (c + d) (mid c d C D) z.2))) = ↑(kc k x✝¹) * ↑((gaB (kt k x✝¹) 0) (z.1 - z.2)) * (↑(ga (a * b / (a + b)) B A) * ↑(ga (a + b) (mid a b A B) z.1) * (↑(ga (c * d / (c + d)) D C) * ↑(ga (c + d) (mid c d C D) z.2))) -/ ring
  --> ⊢ ∑ i ∈ range (kn k), ↑(kc k i * ga (a * b / (a + b)) B A * ga (c * d / (c + d)) D C) * ↑(p32 (π ^ 2 / ((a + b) * (c + d) + kt k i * (a + b + (c + d)))) * ga ((a + b) * (c + d) * kt k i / ((a + b) * (c + d) + kt k i * (a + b + (c + d)))) (mid c d C D) (mid a b A B)) = …
  · push_cast; exact sum_congr rfl fun _ _ => by ring
lemma Q4_red (k) {a r h p o m1 m2 m3 m4 p2 p3 p4} {b c d : SC} (ha : 0 < a) (eb : Eig m2 p2 b) (ec : Eig m3 p3 c) (ed : Eig m4 p4 d) (e : (m1 + m2 + m3 + m4) % 12 = 0) :
    Q4 k (RB a r h p o m1) b c d = 12 * (ei (m1 * th o 0) * Q4 k (RG a r h p (th o 0)) b c d) := by
  rw [RB, Q4_1, sum_congr rfl (g := fun _ => ei (m1 * th o 0) * Q4 k (RG a r h p (th o 0)) b c d)]; /-> ⊢ ∑ x ∈ range 12, ei (↑m1 * th o 0) * Q4 k (RG a r h p (th o 0)) b c d = … -/ simp
  --> ⊢ ∀ x ∈ range 12, ei (↑m1 * th o x) * Q4 k (RG a r h p (th o x)) b c d = ei (↑m1 * th o 0) * Q4 k (RG a r h p (th o 0)) b c d
  intro s _
  --> s : ℕ;  a✝ : s ∈ range 12
  --> ⊢ ei (↑m1 * th o s) * Q4 k (RG a r h p (th o s)) b c d = ei (↑m1 * th o 0) * Q4 k (RG a r h p (th o 0)) b c d
  rw [Q4, ← E2_iso k (s * (π / 6)) (σ := 1) (τ := 1) (by simp) (by simp), show th o s = th o 0 + s * (π / 6) by simp [th]; /-> ⊢ (2 * ↑s + ↑o) * (π / 12) = ↑o * (π / 12) + ↑s * (π / 6) -/ ring]
  --> ⊢ (ei (↑m1 * (th o 0 + ↑s * (π / 6))) * E2 (KB k 0) (fun x => (RG a r h p (th o 0 + ↑s * (π / 6))) (iso 1 1 (↑s * (π / 6)) x) * b (iso 1 1 (↑s * (π / 6)) x)) fun x => c (iso 1 1 (↑s * (π / 6)) x) * d (iso 1 1 (↑s * (π / 6)) x)) = …
  simp only [RG_rot ha, eb.r, (ec.mul ed).r, mul_left_comm (RG _ _ _ _ _ _), E2_mul]
  --> ⊢ ei (↑m1 * (th o 0 + ↑s * (π / 6))) * (ei (↑m2 * (↑s * (π / 6))) * ei (↑(m3 + m4) * (↑s * (π / 6))) * E2 (KB k 0) (fun x => (RG a r h p (th o 0)) x * b x) fun x => c x * d x) = …
  rw [← mul_assoc, ← ei_add, ← ei_add]
  --> ⊢ (ei (↑m1 * (th o 0 + ↑s * (π / 6)) + (↑m2 * (↑s * (π / 6)) + ↑(m3 + m4) * (↑s * (π / 6)))) * …) = …
  obtain ⟨n, e⟩ := Nat.dvd_of_mod_eq_zero e
  --> n : ℕ;  e : m1 + m2 + m3 + m4 = 12 * n
  have : (m1 + m2 + m3 + m4 : ℝ) = 12 * n := mod_cast e
  exact congrArg (· * _) (ei_per (n * s) (by push_cast; /-> ⊢ ↑m1 * (th o 0 + ↑s * (π / 6)) + (↑m2 * (↑s * (π / 6)) + (↑m3 + ↑m4) * (↑s * (π / 6))) = ↑m1 * th o 0 + ↑n * ↑s * (2 * π) -/ linear_combination s * (π / 6) * this))
lemma CA_ng {m} (h : m < 12) (s) : CA (ng m) s = CO (2 * m * s) - SI (2 * m * s) := by
  obtain ⟨k, e⟩ : 12 ∣ m + ng m := by unfold ng; omega
  have : (m + ng m : ℝ) = 12 * k := mod_cast e
  have : ((2 * ng m * s : ℕ) : ℝ) * (π / 12) = (k * s : ℕ) * (2 * π) - (2 * m * s : ℕ) * (π / 12) := by push_cast; /-> ⊢ 2 * ↑(ng m) * ↑s * (π / 12) = ↑k * ↑s * (2 * π) - 2 * ↑m * ↑s * (π / 12) -/ linear_combination s * (π / 6) * this
  simp only [CA, CO, SI, this, cos_nat_mul_two_pi_sub, sin_nat_mul_two_pi_sub]; /-> ⊢ cos (↑(2 * m * s) * (π / 12)) + -sin (↑(2 * m * s) * (π / 12)) = cos (↑(2 * m * s) * (π / 12)) - sin (↑(2 * m * s) * (π / 12)) -/ ring
lemma H1_sum (α v) (s : Finset ℕ) (c : ℕ → ℂ) (g : ℕ → SC) (f) : H1 α v f (∑ i ∈ s, c i • g i) = ∑ i ∈ s, c i * H1 α v f (g i) := by
  have A (v : BB) (f) (g : ℕ → SC) : ∫ x, (v x : ℂ) * (conj ((f : SC) x) * (∑ i ∈ s, c i • g i) x) = ∑ i ∈ s, c i * ∫ x, (v x : ℂ) * (conj (f x) * g i x) :=
    ((HI.sum s fun i _ => HI.mul ⟨bmul (SC.ip f (g i)) v.continuous v.norm_coe_le_norm, rfl⟩ (c i)).cg (fun z => by
      --> z : Space
      --> ⊢ ∑ i ∈ s, c i * (↑(v z) * ((starRingEnd ℂ) (f z) * (g i) z)) = ↑(v z) * ((starRingEnd ℂ) (f z) * (∑ i ∈ s, c i • g i) z)
      simp only [SchwartzMap.sum_apply, SchwartzMap.smul_apply, smul_eq_mul, mul_sum]; exact sum_congr rfl fun _ _ => by ring) rfl).2
  have B := A 1
  --> B : ∀ (f : SC) (g : ℕ → SC), ∫ (x : Space), ↑(1 x) * ((starRingEnd ℂ) (f x) * (∑ i ∈ s, c i • g i) x) = ∑ i ∈ s, c i * ∫ (x : Space), ↑(1 x) * ((starRingEnd ℂ) (f x) * (g i) x)
  simp only [BoundedContinuousFunction.coe_one, Pi.one_apply, Complex.ofReal_one, one_mul] at B
  --> B : ∀ (f : SC) (g : ℕ → SC), ∫ (x : Space), (starRingEnd ℂ) (f x) * (∑ i ∈ s, c i • g i) x = ∑ x ∈ s, c x * ∫ (x_1 : Space), (starRingEnd ℂ) (f x_1) * (g x) x_1
  simp only [H1, IP, map_sum (DC _), map_smul, A, B, Fin.sum_univ_three, mul_sum, ← sum_add_distrib]; exact sum_congr rfl fun _ _ => by ring
lemma H1_conj (α v f g) : conj (H1 α v f g) = H1 α v g f := by simp [H1, IP, ← integral_conj, mul_comm]
lemma H1_sum' (α v) (s : Finset ℕ) (c : ℕ → ℂ) (g : ℕ → SC) (f) : H1 α v (∑ i ∈ s, c i • g i) f = ∑ i ∈ s, conj (c i) * H1 α v (g i) f := by
  rw [← H1_conj, H1_sum]; /-> ⊢ (starRingEnd ℂ) (∑ i ∈ s, c i * H1 α v f (g i)) = ∑ i ∈ s, (starRingEnd ℂ) (c i) * H1 α v (g i) f -/ simp [H1_conj]
lemma H1_cx (α v f g) : H1 α v (cx f) (cx g) = ((α * KI f g + PV v f g : ℝ) : ℂ) := by
  have this (k f x) : DC k (cx f) x = DD k f x := by
    have : HasFDerivAt (cx f) _ x := Complex.ofRealCLM.hasFDerivAt.comp x f.differentiableAt.hasFDerivAt
    --> this : HasFDerivAt (⇑(cx f)) (Complex.ofRealCLM ∘SL fderiv ℝ (⇑f) x) x
    change fderiv ℝ (cx f) x (ee k) = _; rw [this.fderiv]; /-> ⊢ (Complex.ofRealCLM ∘SL fderiv ℝ (⇑f) x) (ee k) = ↑(((DD k) f) x) -/ rfl
  simp [H1, IP, KI_ap, OV_ap, PV_ap, this, cx_ap, ← integral_complex_ofReal]
lemma gram {N} (n : ℕ → ℕ) (P : ℕ → ℕ → Prop) [∀ a b, Decidable (P a b)] (S : ℕ → ℕ → ℝ) (C : ℕ → ℕ → ℝ) (hs : ∀ a b, P a b → S a b = S b a) (sy : ∀ a b, P a b → P b a) (tr : ∀ a b c, P a b → P c b → P a c)
    (hp : ∀ a < N, 0 < S a a) (h : ∀ c a, P c a → S c a = C c a - ∑ b ∈ range a, if P b a then C b a / S b b * S c b else 0) : ∀ a < N, ∀ c < a, P c a → S c a = 0 := by
  intro a; induction a using Nat.strong_induction_on with | _ a ih => ?_
  --> a : ℕ;  ih : ∀ m < a, m < N → ∀ c < m, P c m → S c m = 0  ⊢ a < N → ∀ c < a, P c a → S c a = 0
  intro ha c hc p
  --> ha : a < N;  c : ℕ;  hc : c < a;  p : P c a
  rw [h c a p, sum_eq_single_of_mem c (mem_range.2 hc), if_pos p, div_mul_cancel₀ _ (hp c (by omega)).ne', sub_self]
  --> ⊢ ∀ b ∈ range a, b ≠ c → (if P b a then C b a / S b b * S c b else 0) = 0
  intro b m n; rw [mem_range] at m; split_ifs with q; swap; /-> b : ℕ;  m : b < a;  n : b ≠ c;  q : ¬P b a  ⊢ 0 = 0 -/ rfl
  --> b : ℕ;  m : b < a;  n : b ≠ c;  q : P b a  ⊢ C b a / S b b * S c b = 0
  rcases n.lt_or_gt with l | l
  --> l : b < c
  · rw [hs _ _ (tr _ _ _ p q), ih c hc (by omega) b l (tr _ _ _ q p), mul_zero]
  --> l : c < b
  · rw [ih b m (by omega) c l (tr _ _ _ p q), mul_zero]
end PartEr

section PartEL
open Numerics
def pgL (u s e : ℕ) : SS := gaS (raL u) (P3 (gxL u e) (gyL u s) (gzL u s))
def GsL (u s : ℕ) : SC := ∑ e ∈ range 2, (sn (rpL u * e) : ℂ) • cx (pgL u s e)
def BLL (u m : ℕ) : SC := RB (raL u) (rrL u) (rxL u) (rpL u) (roL u) m
lemma B_eqL (u m) : BLL u m = ∑ s ∈ range 12, ei (m * th (roL u) s) • GsL u s := rfl
def orbL (a : ℕ) : SC := ∑ i ∈ range (nnL a), (ccL a i : ℂ) • BLL (rgL a i) (omL a)
def orbcL (a : ℕ) : SC := ∑ i ∈ range (nnL a), (cbL a i : ℂ) • BLL (rgL a i) (ng (omL a))
lemma mthL (u m s : ℕ) : m * th (roL u) s = (m * anL u s : ℕ) * (π / 12) := by simp [th, Numerics.anL]; /-> ⊢ ↑m * ((2 * ↑s + ↑(roL u)) * (π / 12)) = ↑m * (2 * ↑s + ↑(roL u)) * (π / 12) -/ ring
lemma H1_BL (α w u m v n) : (H1 α w (BLL u m) (BLL v n)).re = ∑ s ∈ range 12, ∑ e ∈ range 2, ∑ t ∈ range 12, ∑ f ∈ range 2,
    phL u m s e v n t f * (α * KI (pgL u s e) (pgL v t f) + PV w (pgL u s e) (pgL v t f)) := by
  simp only [B_eqL, GsL, H1_sum']; simp only [H1_sum, H1_cx, mul_sum, Complex.re_sum]
  --> ⊢ ∑ x ∈ range 12, ∑ x_1 ∈ range 2, ∑ x_2 ∈ range 12, ∑ i ∈ range 2, ((starRingEnd ℂ) (ei (↑m * th (roL u) x)) * ((starRingEnd ℂ) ↑(sn (rpL u * x_1)) * (ei (↑n * th (roL v) x_2) * (↑(sn (rpL v * i)) * ↑(α * (KI (pgL u x x_1)) (pgL v x_2 i) + ((PV w) (pgL u x x_1)) (pgL v x_2 i)))))).re = …
  iterate 4 refine sum_congr rfl fun _ _ => ?_
  --> x✝⁶ : x✝⁷ ∈ range 12;  x✝⁴ : x✝⁵ ∈ range 2;  x✝² : x✝³ ∈ range 12;  x✝ : x✝¹ ∈ range 2
  --> ⊢ ((starRingEnd ℂ) (ei (↑m * th (roL u) x✝⁷)) * ((starRingEnd ℂ) ↑(sn (rpL u * x✝⁵)) * (ei (↑n * th (roL v) x✝³) * (↑(sn (rpL v * x✝¹)) * ↑(α * (KI (pgL u x✝⁷ x✝⁵)) (pgL v x✝³ x✝¹) + ((PV w) (pgL u x✝⁷ x✝⁵)) (pgL v x✝³ x✝¹)))))).re = phL u m x✝⁷ x✝⁵ v n x✝³ x✝¹ * (α * (KI (pgL u x✝⁷ x✝⁵)) (pgL v x✝³ x✝¹) + ((PV w) (pgL u x✝⁷ x✝⁵)) (pgL v x✝³ x✝¹))
  simp only [mthL, phL, CO, SI]; simp; ring
lemma H1_orbL (α w a b) : (H1 α w (orbL a) (orbL b)).re = ∑ i ∈ range (nnL a), ∑ j ∈ range (nnL b), ccL a i * (H1 α w (BLL (rgL a i) (omL a)) (BLL (rgL b j) (omL b))).re * ccL b j := by
  simp only [orbL, H1_sum']; simp only [H1_sum, mul_sum, Complex.re_sum]
  --> ⊢ ∑ x ∈ range (nnL a), ∑ i ∈ range (nnL b), ((starRingEnd ℂ) ↑(ccL a x) * (↑(ccL b i) * H1 α w (BLL (rgL a x) (omL a)) (BLL (rgL b i) (omL b)))).re = …
  iterate 2 refine sum_congr rfl fun _ _ => ?_
  --> x✝² : x✝³ ∈ range (nnL a);  x✝ : x✝¹ ∈ range (nnL b)
  --> ⊢ ((starRingEnd ℂ) ↑(ccL a x✝³) * (↑(ccL b x✝¹) * H1 α w (BLL (rgL a x✝³) (omL a)) (BLL (rgL b x✝¹) (omL b)))).re = ccL a x✝³ * (H1 α w (BLL (rgL a x✝³) (omL a)) (BLL (rgL b x✝¹) (omL b))).re * ccL b x✝¹
  simp; /-> ⊢ ccL a x✝³ * (ccL b x✝¹ * …) = ccL a x✝³ * (H1 α w (BLL (rgL a x✝³) (omL a)) (BLL (rgL b x✝¹) (omL b))).re * ccL b x✝¹ -/ ring
section
variable (F : Facts)
include F
lemma ra_posL {u} (h : u < nrL) : 0 < raL u := (F.eL0.1 u h).1
lemma B_eigL {u} (h : u < nrL) (m) : Eig m (rpL u) (BLL u m) := RB_eig (ra_posL F h) (F.eL0.1 u h).2 m
lemma rg_okL {a i} (h : a < noL) (m : i ∈ range (nnL a)) : rgL a i < nrL ∧ rpL (rgL a i) = opL a := F.eL0.2.1 _ (F.eL0.2.2 a h).2 i (mem_range.1 m)
lemma orb_eigL {a} (h : a < noL) : Eig (omL a) (opL a) (orbL a) := .sum _ _ fun i m => (rg_okL F h m).2 ▸ B_eigL F (rg_okL F h m).1 _
lemma orb_onL {a b} (ha : a < noL) (hb : b < noL) : IP (orbL a) (orbL b) = if a = b then 1 else 0 := by
  have oa := F.eL0.2.2 a ha; have ob := F.eL0.2.2 b hb
  --> oa : omL a < 12 ∧ opL a < 2;  ob : omL b < 12 ∧ opL b < 2
  rw [IP, ((orb_eigL F ha).cj.mul (orb_eigL F hb)).e1]
  --> ⊢ (if (11 * omL a + omL b) % 12 = 0 ∧ (opL a + opL b) % 2 = 0 then ↑(∫ (x : Space), (starRingEnd ℂ) ((orbL a) x) * (orbL b) x).re else 0) = if a = b then 1 else 0
  let P (a b) := omL a = omL b ∧ opL a = opL b
  by_cases p : omL a = omL b ∧ opL a = opL b; swap
  --> p : ¬(omL a = omL b ∧ opL a = opL b)
  · rw [if_neg (by omega), if_neg (by rintro rfl; /-> hb : a < noL;  ob : omL a < 12 ∧ opL a < 2;  p : ¬(omL a = omL a ∧ opL a = opL a)  ⊢ False -/ simp at p)]
  --> p : omL a = omL b ∧ opL a = opL b
  rw [if_pos (by omega)]
  --> ⊢ ↑(∫ (x : Space), (starRingEnd ℂ) ((orbL a) x) * (orbL b) x).re = if a = b then 1 else 0
  let S (c a) := ∑ j ∈ range (nnL c), ∑ l ∈ range (nnL c), GSL c j * SBL (omL c) (rgL c j) (rgL c l) * GSL a l
  have e (a b) (p : P a b) : omL a = omL b ∧ nnL a = nnL b ∧ rgL a = rgL b := ⟨p.1, by simp [nnL, p.2], by ext; /-> ha : a✝ < noL;  hb : b✝ < noL;  oa : omL a✝ < 12 ∧ opL a✝ < 2;  ob : omL b✝ < 12 ∧ opL b✝ < 2;  p✝ : omL a✝ = omL b✝ ∧ opL a✝ = opL b✝;  p : P a b  ⊢ rgL a x✝ = rgL b x✝ -/ simp [rgL, p.2]⟩
  have sy (m u v) : SBL m u v = SBL m v u := by
    simp only [SBL]; rw [← sum_product', ← sum_product' (range 12)]; simp only [← sum_product' (range 12) (range 2)]; rw [sum_comm]
    --> ⊢ ∑ y ∈ range 12 ×ˢ range 2, ∑ x ∈ range 12 ×ˢ range 2, phL u m x.1 x.2 v m y.1 y.2 * ovl (raL u) (raL v) (ddL u x.1 x.2 v y.1 y.2) = ∑ x ∈ range 12 ×ˢ range 2, ∑ x_1 ∈ range 12 ×ˢ range 2, phL v m x.1 x.2 u m x_1.1 x_1.2 * ovl (raL v) (raL u) (ddL v x.1 x.2 u x_1.1 x_1.2)
    iterate 2 refine sum_congr rfl fun _ _ => ?_
    --> x✝³ : ℕ × ℕ;  x✝² : x✝³ ∈ range 12 ×ˢ range 2;  x✝¹ : ℕ × ℕ;  x✝ : x✝¹ ∈ range 12 ×ˢ range 2
    --> ⊢ phL u m x✝¹.1 x✝¹.2 v m x✝³.1 x✝³.2 * ovl (raL u) (raL v) (ddL u x✝¹.1 x✝¹.2 v x✝³.1 x✝³.2) = phL v m x✝³.1 x✝³.2 u m x✝¹.1 x✝¹.2 * ovl (raL v) (raL u) (ddL v x✝³.1 x✝³.2 u x✝¹.1 x✝¹.2)
    simp only [phL, ovl, ddL, d2]; ring_nf
  have hs (a b) (p : P a b) : S a b = S b a := by
    simp only [S, e a b p]; rw [sum_comm]; iterate 2 refine sum_congr rfl fun _ _ => ?_
    --> x✝² : x✝³ ∈ range (nnL b);  x✝ : x✝¹ ∈ range (nnL b)
    --> ⊢ GSL a x✝¹ * SBL (omL b) (rgL b x✝¹) (rgL b x✝³) * GSL b x✝³ = GSL b x✝³ * SBL (omL b) (rgL b x✝³) (rgL b x✝¹) * GSL a x✝¹
    rw [sy]; /-> ⊢ GSL a x✝¹ * SBL (omL b) (rgL b x✝³) (rgL b x✝¹) * GSL b x✝³ = … -/ ring
  have G := gram (N := noL) id P S (fun b a => ∑ j ∈ range (nnL b), GSL b j * SZL a j) hs (by grind) (by grind) F.eL1 fun c a p => by
    --> ha : a✝ < noL;  oa : omL a✝ < 12 ∧ opL a✝ < 2;  p✝ : omL a✝ = omL b ∧ opL a✝ = opL b;  c : ℕ
    --> p : P c a
    --> ⊢ S c a = ∑ j ∈ range (nnL c), GSL c j * SZL a j - ∑ b ∈ range a, if P b a then (∑ j ∈ range (nnL b), GSL b j * SZL a j) / S b b * S c b else 0
    have this (l) : GSL a l = czL a l - ∑ b ∈ range a, if P b a then (∑ j ∈ range (nnL b), GSL b j * SZL a j) / S b b * GSL b l else 0 := by rw [GSL]
    conv_lhs => simp only [S, this, mul_sub, sum_sub_distrib]
    --> ⊢ (∑ x ∈ range (nnL c), ∑ x_1 ∈ range (nnL c), GSL c x * SBL (omL c) (rgL c x) (rgL c x_1) * czL a x_1 - ∑ x ∈ range (nnL c), ∑ x_1 ∈ range (nnL c), GSL c x * SBL (omL c) (rgL c x) (rgL c x_1) * ∑ x ∈ range a, if P x a then ((∑ j ∈ range (nnL x), GSL x j * SZL a j) / ∑ j ∈ range (nnL x), ∑ l ∈ range (nnL x), GSL x j * SBL (omL x) (rgL x j) (rgL x l) * GSL x l) * GSL x x_1 else 0) = …
    congr 1
    --> ⊢ ∑ x ∈ range (nnL c), ∑ x_1 ∈ range (nnL c), GSL c x * SBL (omL c) (rgL c x) (rgL c x_1) * czL a x_1 = ∑ j ∈ range (nnL c), GSL c j * SZL a j
    · refine sum_congr rfl fun j m => ?_
      --> j : ℕ;  m : j ∈ range (nnL c)
      --> ⊢ ∑ x ∈ range (nnL c), GSL c j * SBL (omL c) (rgL c j) (rgL c x) * czL a x = GSL c j * SZL a j
      rw [SZL, if_pos (by simpa [e c a p] using m)]; /-> ⊢ … = GSL c j * ∑ j_1 ∈ range (nnL a), SBL (omL a) (rgL a j) (rgL a j_1) * czL a j_1 -/ simp only [e c a p, mul_sum, mul_assoc]
    --> ⊢ (∑ x ∈ range (nnL c), …) = …
    simp only [mul_sum]; rw [sum_comm_cycle]; refine sum_congr rfl fun b _ => ?_
    --> hb : b✝ < noL;  ob : omL b✝ < 12 ∧ opL b✝ < 2;  p✝ : omL a✝ = omL b✝ ∧ opL a✝ = opL b✝
    --> x✝ : b ∈ range a
    --> ⊢ (∑ x ∈ range (nnL c), ∑ y ∈ range (nnL c), GSL c x * SBL (omL c) (rgL c x) (rgL c y) * if P b a then (… / ∑ j ∈ range (nnL b), ∑ l ∈ range (nnL b), GSL b j * SBL (omL b) (rgL b j) (rgL b l) * GSL b l) * GSL b y else 0) = if P b a then (∑ j ∈ range (nnL b), GSL b j * SZL a j) / S b b * S c b else 0
    split_ifs; swap; /-> h✝ : ¬P b a  ⊢ ∑ x ∈ range (nnL c), ∑ x_1 ∈ range (nnL c), GSL c x * SBL (omL c) (rgL c x) (rgL c x_1) * 0 = 0 -/ simp
    --> h✝ : P b a
    --> ⊢ ∑ x ∈ range (nnL c), ∑ x_1 ∈ range (nnL c), GSL c x * SBL (omL c) (rgL c x) (rgL c x_1) * (… * GSL b x_1) = …
    simp only [mul_left_comm _ (_ / _), ← mul_sum]; /-> ⊢ … * ∑ i ∈ range (nnL c), ∑ i_1 ∈ range (nnL c), GSL c i * SBL (omL c) (rgL c i) (rgL c i_1) * GSL b i_1 = … -/ rfl
  --> G : ∀ a < noL, ∀ c < a, P c a → S c a = 0
  have : (∫ x, conj (orbL a x) * orbL b x).re = S a b / (√(GNL a) * √(GNL b)) := by
    rw [show ∫ x, conj (orbL a x) * orbL b x = H1 0 1 (orbL a) (orbL b) by simp [H1], H1_orbL]
    --> ⊢ ∑ i ∈ range (nnL a), ∑ j ∈ range (nnL b), ccL a i * (H1 0 1 (BLL (rgL a i) (omL a)) (BLL (rgL b j) (omL b))).re * ccL b j = S a b / (√(GNL a) * √(GNL b))
    simp only [S, sum_div, e b a ⟨p.1.symm, p.2.symm⟩]; refine sum_congr rfl fun i mi => sum_congr rfl fun j mj => ?_
    --> i : ℕ;  mi : i ∈ range (nnL a);  j : ℕ;  mj : j ∈ range (nnL a)
    --> ⊢ ccL a i * (H1 0 1 (BLL (rgL a i) (omL a)) (BLL (rgL a j) (omL a))).re * ccL b j = GSL a i * SBL (omL a) (rgL a i) (rgL a j) * GSL b j / (√(GNL a) * √(GNL b))
    rw [H1_BL, show PV 1 = OV from rfl]
    --> ⊢ (ccL a i * ∑ s ∈ range 12, ∑ e ∈ range 2, ∑ t ∈ range 12, ∑ f ∈ range 2, phL (rgL a i) (omL a) s e (rgL a j) (omL a) t f * (0 * (KI (pgL (rgL a i) s e)) (pgL (rgL a j) t f) + (OV (pgL (rgL a i) s e)) (pgL (rgL a j) t f))) * ccL b j = …
    simp only [zero_mul, zero_add, pgL, OV_n (ra_posL F (rg_okL F ha mi).1) (ra_posL F (rg_okL F ha mj).1), dsq, P3_0, P3_1, P3_2, SBL, ddL, ccL]; ring
  rw [this]; rcases lt_trichotomy a b with l | rfl | l
  --> l : a < b  ⊢ ↑(S a b / (√(GNL a) * √(GNL b))) = if a = b then 1 else 0
  · simp [G b hb a l p, l.ne]
  --> hb : a < noL;  ob : omL a < 12 ∧ opL a < 2;  p : omL a = omL a ∧ opL a = opL a
  --> this : (∫ (x : Space), (starRingEnd ℂ) ((orbL a) x) * (orbL a) x).re = S a a / (√(GNL a) * √(GNL a))
  --> ⊢ ↑(S a a / (√(GNL a) * √(GNL a))) = if a = a then 1 else 0
  · rw [mul_self_sqrt (F.eL1 a ha).le, show S a a = GNL a from rfl, div_self (F.eL1 a ha).ne']; /-> ⊢ ↑1 = if a = a then 1 else 0 -/ simp
  --> l : b < a  ⊢ ↑(S a b / (√(GNL a) * √(GNL b))) = if a = b then 1 else 0
  · simp [hs a b p, G a ha b l ⟨p.1.symm, p.2.symm⟩, l.ne']
lemma A3_okL {n j k l m} (h0 : qrL n 0 < nrL) (h1 : qrL n 1 < nrL) (h2 : qrL n 2 < nrL) (h3 : qrL n 3 < nrL) (hm : j < 12 ∧ k < 12 ∧ l < 12 ∧ m < 12 ∧ (j + k + l + m) % 12 = 0) :
    A3L k l m n = (Q4 5 (BLL (qrL n 0) j) (BLL (qrL n 1) k) (BLL (qrL n 2) l) (BLL (qrL n 3) m)).re := by
  have p0 := ra_posL F h0; have p1 := ra_posL F h1; have p2 := ra_posL F h2; have p3 := ra_posL F h3
  --> p0 : 0 < raL (qrL n 0);  p1 : 0 < raL (qrL n 1);  p2 : 0 < raL (qrL n 2);  p3 : 0 < raL (qrL n 3)
  have A (s t u) : Q4 5 (GsL (qrL n 0) 0) (GsL (qrL n 1) s) (GsL (qrL n 2) t) (GsL (qrL n 3) u) = A0L n s t u := by
    simp only [GsL, Q4_1]; simp only [Q4_2]; simp only [Q4_3]; simp only [Q4_4, pgL, Q4_ga F (by omega : 5 < 8) p0 p1 p2 p3]
    simp only [← Complex.ofReal_mul, ← Complex.ofReal_sum]; congr 1
    simp only [A0L, plL, qfL, mul_sum, sum_mul]
    iterate 4 rw [sum_comm (s := range (kn 5))]; refine sum_congr rfl fun _ _ => ?_
    --> x✝⁶ : x✝⁷ ∈ range 2;  x✝⁴ : x✝⁵ ∈ range 2;  x✝² : x✝³ ∈ range 2;  x✝ : x✝¹ ∈ range 2  ⊢ (long)
    refine sum_congr rfl fun i _ => ?_
    --> x✝⁷ : x✝⁸ ∈ range 2;  x✝⁵ : x✝⁶ ∈ range 2;  x✝³ : x✝⁴ ∈ range 2;  x✝¹ : x✝² ∈ range 2;  i : ℕ
    --> x✝ : i ∈ range (kn 5)  ⊢ (long)
    have md {a b : ℝ} (p : 0 < a) (q : 0 < b) (A B i) : mid a b A B i = a / (a + b) * (A i - B i) + B i := by rw [mid_ap]; field_simp; /-> ⊢ a * A.ofLp i + b * B.ofLp i = a * (A.ofLp i - B.ofLp i) + B.ofLp i * (a + b) -/ ring
    have E (a b c d k x y z u v w : ℝ) (h : x + y + z = u + v + w) : a * (b * (c * (d * (k * (exp x * exp y * exp z))))) = exp u * (k * (a * (b * (c * (d * exp v)))) * exp w) := by
      rw [← exp_add, ← exp_add, h, exp_add, exp_add]; /-> ⊢ a * (b * (c * (d * (k * (rexp u * rexp v * rexp w))))) = … -/ ring
    refine E _ _ _ _ _ _ _ _ _ _ _ ?_
    simp only [dsq, md p0 p1, md p2 p3, P3_0, P3_1, P3_2]
    change -qeL n 0 * _ + -qeL n 1 * _ + qbL n i * d2 (qwL n 0 * _ + _ - (qwL n 1 * _ + _)) (qwL n 0 * _ + _ - (qwL n 1 * _ + _)) (qwL n 0 * _ + _ - (qwL n 1 * _ + _)) = _
    simp only [ekL, edL, d2]; ring
  rw [BLL, Q4_red _ p0 (B_eigL F h1 k) (B_eigL F h2 l) (B_eigL F h3 m) hm.2.2.2.2, show RG (raL _) (rrL _) (rxL _) (rpL _) (th (roL _) 0) = GsL (qrL n 0) 0 from rfl]
  --> ⊢ A3L k l m n = (12 * (ei (↑j * th (roL (qrL n 0)) 0) * Q4 5 (GsL (qrL n 0) 0) (BLL (qrL n 1) k) (BLL (qrL n 2) l) (BLL (qrL n 3) m))).re
  simp only [B_eqL, Q4_2]; simp only [Q4_3]; simp only [Q4_4, A, A3L, A2L, A1L, mul_sum, Complex.re_sum, ← sum_add_distrib, ← sum_sub_distrib]
  refine sum_congr rfl fun s _ => sum_congr rfl fun t _ => sum_congr rfl fun u _ => ?_
  --> s : ℕ;  x✝² : s ∈ range 12;  t : ℕ;  x✝¹ : t ∈ range 12;  u : ℕ;  x✝ : u ∈ range 12
  --> ⊢ 6 * (CO (psL n k l m s) * (CA l t * (CA (ng m) u * A0L n s t u) + CA (ng l) t * (CA m u * A0L n s t u)) - SI (psL n k l m s) * (CA l t * (CA m u * A0L n s t u) - CA (ng l) t * (CA (ng m) u * A0L n s t u))) = (12 * (ei (↑j * th (roL (qrL n 0)) 0) * (ei (↑k * th (roL (qrL n 1)) s) * (ei (↑l * th (roL (qrL n 2)) t) * (ei (↑m * th (roL (qrL n 3)) u) * ↑(A0L n s t u)))))).re
  simp only [← mul_assoc (ei _), ← ei_add]
  --> ⊢ … = (12 * (ei (↑j * th (roL (qrL n 0)) 0 + (↑k * th (roL (qrL n 1)) s + (↑l * th (roL (qrL n 2)) t + ↑m * th (roL (qrL n 3)) u))) * ↑(A0L n s t u))).re
  rw [show j * th (roL (qrL n 0)) 0 + (k * th (roL (qrL n 1)) s + (l * th (roL (qrL n 2)) t + m * th (roL (qrL n 3)) u)) = psL n k l m s * (π / 12) + (2 * l * t : ℕ) * (π / 12) + (2 * m * u : ℕ) * (π / 12) by
    rw [psL, show (36 - k - l - m) % 12 = j by omega]; simp [th, Numerics.anL]; ring, CA_ng hm.2.2.1, CA_ng hm.2.2.2.1]
  --> ⊢ 6 * (CO (psL n k l m s) * (CA l t * ((CO (2 * m * u) - SI (2 * m * u)) * A0L n s t u) + (CO (2 * l * t) - SI (2 * l * t)) * (CA m u * A0L n s t u)) - SI (psL n k l m s) * (CA l t * (CA m u * A0L n s t u) - (CO (2 * l * t) - SI (2 * l * t)) * ((CO (2 * m * u) - SI (2 * m * u)) * A0L n s t u))) = (12 * (ei (↑(psL n k l m s) * (π / 12) + ↑(2 * l * t) * (π / 12) + ↑(2 * m * u) * (π / 12)) * ↑(A0L n s t u))).re
  simp [CA, CO, SI, cos_add, sin_add]; ring
lemma J2_okL {u v w z j k l m} (h : u ≤ v ∧ v < nrL ∧ w < nrL ∧ z < nrL) (p : (rpL u + rpL v + rpL w + rpL z) % 2 = 0) (hm : j < 12 ∧ k < 12 ∧ l < 12 ∧ m < 12 ∧ (j + k + l + m) % 12 = 0) :
    J2L u v w z j k l m = (Q4 5 (BLL u j) (BLL v k) (BLL w l) (BLL z m)).re := by
  have A {u v w z j k l m} (h : u ≤ v ∧ v < nrL ∧ w ≤ z ∧ z < nrL ∧ u * nrL + v ≤ w * nrL + z ∧ (rpL u + rpL v + rpL w + rpL z) % 2 = 0) (hm : j < 12 ∧ k < 12 ∧ l < 12 ∧ m < 12 ∧ (j + k + l + m) % 12 = 0) :
      A3L k l m (qiL u v w z) = (Q4 5 (BLL u j) (BLL v k) (BLL w l) (BLL z m)).re := by
    have := F.eL2 u (by omega) v (by omega) w (by omega) z (by omega)
    --> this : v < u ∨ z < w ∨ w * nrL + z < u * nrL + v ∨ (rpL u + rpL v + rpL w + rpL z) % 2 = 1 ∨ qrL (qiL u v w z) 0 = u ∧ qrL (qiL u v w z) 1 = v ∧ qrL (qiL u v w z) 2 = w ∧ qrL (qiL u v w z) 3 = z
    obtain ⟨a, b, c, d⟩ := (((this.resolve_left (by omega)).resolve_left (by omega)).resolve_left (by omega)).resolve_left (by omega)
    --> a : qrL (qiL u v w z) 0 = u;  b : qrL (qiL u v w z) 1 = v;  c : qrL (qiL u v w z) 2 = w
    --> d : qrL (qiL u v w z) 3 = z
    rw [A3_okL F (by omega) (by omega) (by omega) (by omega) hm, a, b, c, d]
  simp only [J2L, J1L]; split_ifs
  --> h✝¹ : z < w;  h✝ : z * nrL + w < u * nrL + v
  --> ⊢ A3L l j k (qiL z w u v) = (Q4 5 (BLL u j) (BLL v k) (BLL w l) (BLL z m)).re
  · rw [Q4_b, Q4_c]; /-> ⊢ A3L l j k (qiL z w u v) = (Q4 5 (BLL z m) (BLL w l) (BLL u j) (BLL v k)).re -/ exact A (by omega) (by omega)
  --> h✝¹ : z < w;  h✝ : ¬z * nrL + w < u * nrL + v
  --> ⊢ A3L k m l (qiL u v z w) = (Q4 5 (BLL u j) (BLL v k) (BLL w l) (BLL z m)).re
  · rw [Q4_b]; /-> ⊢ A3L k m l (qiL u v z w) = (Q4 5 (BLL u j) (BLL v k) (BLL z m) (BLL w l)).re -/ exact A (by omega) (by omega)
  --> h✝¹ : ¬z < w;  h✝ : w * nrL + z < u * nrL + v
  --> ⊢ A3L m j k (qiL w z u v) = (Q4 5 (BLL u j) (BLL v k) (BLL w l) (BLL z m)).re
  · rw [Q4_c]; /-> ⊢ A3L m j k (qiL w z u v) = (Q4 5 (BLL w l) (BLL z m) (BLL u j) (BLL v k)).re -/ exact A (by omega) (by omega)
  --> h✝¹ : ¬z < w;  h✝ : ¬w * nrL + z < u * nrL + v
  --> ⊢ A3L k l m (qiL u v w z) = (Q4 5 (BLL u j) (BLL v k) (BLL w l) (BLL z m)).re
  · exact A (by omega) (by omega)
lemma EE_okL {a b c d} (ha : a < noL) (hb : b < noL) (hc : c < noL) (hd : d < noL) :
    E2 (KB 5 0) (fun x => conj (orbL a x) * orbL c x) (fun x => conj (orbL b x) * orbL d x) = EEL a b c d := by
  have O := F.eL0.2.2
  --> O : ∀ a < noL, omL a < 12 ∧ opL a < 2
  have oa := O a ha; have ob := O b hb; have oc := O c hc; have od := O d hd
  --> oa : omL a < 12 ∧ opL a < 2;  ob : omL b < 12 ∧ opL b < 2;  oc : omL c < 12 ∧ opL c < 2
  --> od : omL d < 12 ∧ opL d < 2
  rw [((orb_eigL F ha).cj.mul (orb_eigL F hc)).e2 ((orb_eigL F hb).cj.mul (orb_eigL F hd)), EEL]
  --> ⊢ (if (11 * omL a + omL c + (11 * omL b + omL d)) % 12 = 0 ∧ (opL a + opL c + (opL b + opL d)) % 2 = 0 then ↑….re else 0) = ↑(if scL a b = scL c d then ∑ i ∈ range (nnL a), cbL a i * ∑ j ∈ range (nnL c), ccL c j * HLL (rgL a i) (rgL c j) (ng (omL a)) (omL c) b d else 0)
  by_cases s : scL a b = scL c d; swap
  --> s : ¬scL a b = scL c d
  · rw [if_neg s, if_neg (by unfold scL at s; omega)]; /-> ⊢ 0 = ↑0 -/ rfl
  --> s : scL a b = scL c d
  rw [if_pos s]; unfold scL at s; rw [if_pos (by omega)]; congr 1
  --> s : (omL a + omL b) % 12 * 2 + (opL a + opL b) % 2 = (omL c + omL d) % 12 * 2 + (opL c + opL d) % 2
  --> ⊢ (E2 (KB 5 0) (fun x => (starRingEnd ℂ) ((orbL a) x) * (orbL c) x) fun x => (starRingEnd ℂ) ((orbL b) x) * (orbL d) x).re = ∑ i ∈ range (nnL a), cbL a i * ∑ j ∈ range (nnL c), ccL c j * HLL (rgL a i) (rgL c j) (ng (omL a)) (omL c) b d
  have C {a} (h : a < noL) (x) : conj (orbL a x) = orbcL a x := by
    simp only [orbL, orbcL, SchwartzMap.sum_apply, map_sum]; refine sum_congr rfl fun i m => ?_
    --> i : ℕ;  m : i ∈ range (nnL a)
    --> ⊢ (starRingEnd ℂ) ((↑(ccL a i) • BLL (rgL a i) (omL a)) x) = (↑(cbL a i) • BLL (rgL a i) (ng (omL a))) x
    simp [BLL, RB_conj (O a h).1, cbL, mem_range.1 m, mul_assoc]
  simp only [C ha, C hb]
  --> ⊢ (E2 (KB 5 0) (fun x => (orbcL a) x * (orbL c) x) fun x => (orbcL b) x * (orbL d) x).re = …
  change (Q4 5 (orbcL a) (orbL c) (orbcL b) (orbL d)).re = _
  --> ⊢ (Q4 5 (orbcL a) (orbL c) (orbcL b) (orbL d)).re = …
  have s1 : (omL a + omL b) % 12 = (omL c + omL d) % 12 := by omega
  have s2 : (opL a + opL b) % 2 = (opL c + opL d) % 2 := by omega
  clear s
  have N (m) (h : m < 12) : ng m < 12 ∧ (ng m + m) % 12 = 0 := by unfold ng; /-> ⊢ (12 - m) % 12 < 12 ∧ ((12 - m) % 12 + m) % 12 = 0 -/ omega
  have nb := N _ ob.1; have na := N _ oa.1
  --> nb : ng (omL b) < 12 ∧ (ng (omL b) + omL b) % 12 = 0
  --> na : ng (omL a) < 12 ∧ (ng (omL a) + omL a) % 12 = 0
  have H {u v m n} (h : u ≤ v ∧ v < nrL) (p : (rpL u + rpL v) % 2 = (opL b + opL d) % 2) (e : m < 12 ∧ n < 12 ∧ (m + n + ng (omL b) + omL d) % 12 = 0) :
      (Q4 5 (BLL u m) (BLL v n) (orbcL b) (orbL d)).re = HFL b d m (pdL u v) := by
    clear s1 s2 na
    obtain ⟨x, y, z⟩ := (F.eL3 u (by omega) v h.2).resolve_left (by omega)
    --> x : pdL u v < pnL ((rpL u + rpL v) % 2);  y : prL ((rpL u + rpL v) % 2) (pdL u v) 0 = u
    --> z : prL ((rpL u + rpL v) % 2) (pdL u v) 1 = v
    rw [HFL, orbcL, Q4_3, orbL]
    --> ⊢ (∑ i ∈ range (nnL b), ↑(cbL b i) * Q4 5 (BLL u m) (BLL v n) (BLL (rgL b i) (ng (omL b))) (∑ i ∈ range (nnL d), ↑(ccL d i) • BLL (rgL d i) (omL d))).re = ∑ i ∈ range (nnL b), cbL b i * QTL (ng (omL b)) m d (pdL u v) (rgL b i)
    simp only [Q4_4, Complex.re_sum, Complex.re_ofReal_mul]
    --> ⊢ ∑ x ∈ range (nnL b), cbL b x * ∑ x_1 ∈ range (nnL d), ccL d x_1 * (Q4 5 (BLL u m) (BLL v n) (BLL (rgL b x) (ng (omL b))) (BLL (rgL d x_1) (omL d))).re = …
    refine sum_congr rfl fun i mi => congrArg _ ?_
    --> i : ℕ;  mi : i ∈ range (nnL b)
    --> ⊢ ∑ x ∈ range (nnL d), ccL d x * (Q4 5 (BLL u m) (BLL v n) (BLL (rgL b i) (ng (omL b))) (BLL (rgL d x) (omL d))).re = …
    rw [QTL, (rg_okL F hb mi).2, ← p, if_pos x, y, z, show (36 - m - ng (omL b) - omL d) % 12 = n by omega, H0L]
    --> ⊢ … = ∑ j ∈ range (nnL d), ccL d j * J2L u v (rgL b i) (rgL d j) m n (ng (omL b)) (omL d)
    refine sum_congr rfl fun j mj => ?_
    --> j : ℕ;  mj : j ∈ range (nnL d)
    --> ⊢ ccL d j * (Q4 5 (BLL u m) (BLL v n) (BLL (rgL b i) (ng (omL b))) (BLL (rgL d j) (omL d))).re = …
    have := rg_okL F hb mi; have := rg_okL F hd mj
    --> this✝ : rgL b i < nrL ∧ rpL (rgL b i) = opL b;  this : rgL d j < nrL ∧ rpL (rgL d j) = opL d
    rw [J2_okL F (by omega) (by omega) (by omega)]
  rw [orbcL.eq_1 a, Q4_1, orbL.eq_1 c]; simp only [Q4_2, Complex.re_sum, Complex.re_ofReal_mul]
  --> ⊢ ∑ x ∈ range (nnL a), cbL a x * ∑ x_1 ∈ range (nnL c), ccL c x_1 * (Q4 5 (BLL (rgL a x) (ng (omL a))) (BLL (rgL c x_1) (omL c)) (orbcL b) (orbL d)).re = …
  refine sum_congr rfl fun i mi => congrArg _ (sum_congr rfl fun j mj => congrArg _ ?_)
  --> i : ℕ;  mi : i ∈ range (nnL a);  j : ℕ;  mj : j ∈ range (nnL c)
  --> ⊢ (Q4 5 (BLL (rgL a i) (ng (omL a))) (BLL (rgL c j) (omL c)) (orbcL b) (orbL d)).re = …
  have := rg_okL F ha mi; have := rg_okL F hc mj
  --> this✝ : rgL a i < nrL ∧ rpL (rgL a i) = opL a;  this : rgL c j < nrL ∧ rpL (rgL c j) = opL c
  rw [HLL]; split_ifs
  --> h✝ : rgL c j < rgL a i  ⊢ … = HFL b d (omL c) (pdL (rgL c j) (rgL a i))
  · rw [Q4_a]; /-> ⊢ (Q4 5 (BLL (rgL c j) (omL c)) (BLL (rgL a i) (ng (omL a))) (orbcL b) (orbL d)).re = … -/ exact H (by omega) (by omega) (by omega)
  --> h✝ : ¬rgL c j < rgL a i  ⊢ … = HFL b d (ng (omL a)) (pdL (rgL a i) (rgL c j))
  · exact H (by omega) (by omega) (by omega)
end
end PartEL

section PartEU
open Numerics
def pgU (u s e : ℕ) : SS := gaS (raU u) (P3 (gxU u e) (gyU u s) (gzU u s))
def GsU (u s : ℕ) : SC := ∑ e ∈ range 2, (sn (rpU u * e) : ℂ) • cx (pgU u s e)
def BUU (u m : ℕ) : SC := RB (raU u) (rrU u) (rxU u) (rpU u) (roU u) m
lemma B_eqU (u m) : BUU u m = ∑ s ∈ range 12, ei (m * th (roU u) s) • GsU u s := rfl
def orbU (a : ℕ) : SC := ∑ i ∈ range (nnU a), (ccU a i : ℂ) • BUU (rgU a i) (omU a)
def orbcU (a : ℕ) : SC := ∑ i ∈ range (nnU a), (cbU a i : ℂ) • BUU (rgU a i) (ng (omU a))
lemma mthU (u m s : ℕ) : m * th (roU u) s = (m * anU u s : ℕ) * (π / 12) := by simp [th, Numerics.anU]; /-> ⊢ ↑m * ((2 * ↑s + ↑(roU u)) * (π / 12)) = ↑m * (2 * ↑s + ↑(roU u)) * (π / 12) -/ ring
lemma H1_BU (α w u m v n) : (H1 α w (BUU u m) (BUU v n)).re = ∑ s ∈ range 12, ∑ e ∈ range 2, ∑ t ∈ range 12, ∑ f ∈ range 2,
    phU u m s e v n t f * (α * KI (pgU u s e) (pgU v t f) + PV w (pgU u s e) (pgU v t f)) := by
  simp only [B_eqU, GsU, H1_sum']; simp only [H1_sum, H1_cx, mul_sum, Complex.re_sum]
  --> ⊢ ∑ x ∈ range 12, ∑ x_1 ∈ range 2, ∑ x_2 ∈ range 12, ∑ i ∈ range 2, ((starRingEnd ℂ) (ei (↑m * th (roU u) x)) * ((starRingEnd ℂ) ↑(sn (rpU u * x_1)) * (ei (↑n * th (roU v) x_2) * (↑(sn (rpU v * i)) * ↑(α * (KI (pgU u x x_1)) (pgU v x_2 i) + ((PV w) (pgU u x x_1)) (pgU v x_2 i)))))).re = …
  iterate 4 refine sum_congr rfl fun _ _ => ?_
  --> x✝⁶ : x✝⁷ ∈ range 12;  x✝⁴ : x✝⁵ ∈ range 2;  x✝² : x✝³ ∈ range 12;  x✝ : x✝¹ ∈ range 2
  --> ⊢ ((starRingEnd ℂ) (ei (↑m * th (roU u) x✝⁷)) * ((starRingEnd ℂ) ↑(sn (rpU u * x✝⁵)) * (ei (↑n * th (roU v) x✝³) * (↑(sn (rpU v * x✝¹)) * ↑(α * (KI (pgU u x✝⁷ x✝⁵)) (pgU v x✝³ x✝¹) + ((PV w) (pgU u x✝⁷ x✝⁵)) (pgU v x✝³ x✝¹)))))).re = phU u m x✝⁷ x✝⁵ v n x✝³ x✝¹ * (α * (KI (pgU u x✝⁷ x✝⁵)) (pgU v x✝³ x✝¹) + ((PV w) (pgU u x✝⁷ x✝⁵)) (pgU v x✝³ x✝¹))
  simp only [mthU, phU, CO, SI]; simp; ring
lemma H1_orbU (α w a b) : (H1 α w (orbU a) (orbU b)).re = ∑ i ∈ range (nnU a), ∑ j ∈ range (nnU b), ccU a i * (H1 α w (BUU (rgU a i) (omU a)) (BUU (rgU b j) (omU b))).re * ccU b j := by
  simp only [orbU, H1_sum']; simp only [H1_sum, mul_sum, Complex.re_sum]
  --> ⊢ ∑ x ∈ range (nnU a), ∑ i ∈ range (nnU b), ((starRingEnd ℂ) ↑(ccU a x) * (↑(ccU b i) * H1 α w (BUU (rgU a x) (omU a)) (BUU (rgU b i) (omU b)))).re = …
  iterate 2 refine sum_congr rfl fun _ _ => ?_
  --> x✝² : x✝³ ∈ range (nnU a);  x✝ : x✝¹ ∈ range (nnU b)
  --> ⊢ ((starRingEnd ℂ) ↑(ccU a x✝³) * (↑(ccU b x✝¹) * H1 α w (BUU (rgU a x✝³) (omU a)) (BUU (rgU b x✝¹) (omU b)))).re = ccU a x✝³ * (H1 α w (BUU (rgU a x✝³) (omU a)) (BUU (rgU b x✝¹) (omU b))).re * ccU b x✝¹
  simp; /-> ⊢ ccU a x✝³ * (ccU b x✝¹ * …) = ccU a x✝³ * (H1 α w (BUU (rgU a x✝³) (omU a)) (BUU (rgU b x✝¹) (omU b))).re * ccU b x✝¹ -/ ring
section
variable (F : Facts)
include F
lemma ra_posU {u} (h : u < nrU) : 0 < raU u := (F.eU0.1 u h).1
lemma B_eigU {u} (h : u < nrU) (m) : Eig m (rpU u) (BUU u m) := RB_eig (ra_posU F h) (F.eU0.1 u h).2 m
lemma rg_okU {a i} (h : a < noU) (m : i ∈ range (nnU a)) : rgU a i < nrU ∧ rpU (rgU a i) = opU a := F.eU0.2.1 _ (F.eU0.2.2 a h).2 i (mem_range.1 m)
lemma orb_eigU {a} (h : a < noU) : Eig (omU a) (opU a) (orbU a) := .sum _ _ fun i m => (rg_okU F h m).2 ▸ B_eigU F (rg_okU F h m).1 _
lemma orb_onU {a b} (ha : a < noU) (hb : b < noU) : IP (orbU a) (orbU b) = if a = b then 1 else 0 := by
  have oa := F.eU0.2.2 a ha; have ob := F.eU0.2.2 b hb
  --> oa : omU a < 12 ∧ opU a < 2;  ob : omU b < 12 ∧ opU b < 2
  rw [IP, ((orb_eigU F ha).cj.mul (orb_eigU F hb)).e1]
  --> ⊢ (if (11 * omU a + omU b) % 12 = 0 ∧ (opU a + opU b) % 2 = 0 then ↑(∫ (x : Space), (starRingEnd ℂ) ((orbU a) x) * (orbU b) x).re else 0) = if a = b then 1 else 0
  let P (a b) := omU a = omU b ∧ opU a = opU b
  by_cases p : omU a = omU b ∧ opU a = opU b; swap
  --> p : ¬(omU a = omU b ∧ opU a = opU b)
  · rw [if_neg (by omega), if_neg (by rintro rfl; /-> hb : a < noU;  ob : omU a < 12 ∧ opU a < 2;  p : ¬(omU a = omU a ∧ opU a = opU a)  ⊢ False -/ simp at p)]
  --> p : omU a = omU b ∧ opU a = opU b
  rw [if_pos (by omega)]
  --> ⊢ ↑(∫ (x : Space), (starRingEnd ℂ) ((orbU a) x) * (orbU b) x).re = if a = b then 1 else 0
  let S (c a) := ∑ j ∈ range (nnU c), ∑ l ∈ range (nnU c), GSU c j * SBU (omU c) (rgU c j) (rgU c l) * GSU a l
  have e (a b) (p : P a b) : omU a = omU b ∧ nnU a = nnU b ∧ rgU a = rgU b := ⟨p.1, by simp [nnU, p.2], by ext; /-> ha : a✝ < noU;  hb : b✝ < noU;  oa : omU a✝ < 12 ∧ opU a✝ < 2;  ob : omU b✝ < 12 ∧ opU b✝ < 2;  p✝ : omU a✝ = omU b✝ ∧ opU a✝ = opU b✝;  p : P a b  ⊢ rgU a x✝ = rgU b x✝ -/ simp [rgU, p.2]⟩
  have sy (m u v) : SBU m u v = SBU m v u := by
    simp only [SBU]; rw [← sum_product', ← sum_product' (range 12)]; simp only [← sum_product' (range 12) (range 2)]; rw [sum_comm]
    --> ⊢ ∑ y ∈ range 12 ×ˢ range 2, ∑ x ∈ range 12 ×ˢ range 2, phU u m x.1 x.2 v m y.1 y.2 * ovl (raU u) (raU v) (ddU u x.1 x.2 v y.1 y.2) = ∑ x ∈ range 12 ×ˢ range 2, ∑ x_1 ∈ range 12 ×ˢ range 2, phU v m x.1 x.2 u m x_1.1 x_1.2 * ovl (raU v) (raU u) (ddU v x.1 x.2 u x_1.1 x_1.2)
    iterate 2 refine sum_congr rfl fun _ _ => ?_
    --> x✝³ : ℕ × ℕ;  x✝² : x✝³ ∈ range 12 ×ˢ range 2;  x✝¹ : ℕ × ℕ;  x✝ : x✝¹ ∈ range 12 ×ˢ range 2
    --> ⊢ phU u m x✝¹.1 x✝¹.2 v m x✝³.1 x✝³.2 * ovl (raU u) (raU v) (ddU u x✝¹.1 x✝¹.2 v x✝³.1 x✝³.2) = phU v m x✝³.1 x✝³.2 u m x✝¹.1 x✝¹.2 * ovl (raU v) (raU u) (ddU v x✝³.1 x✝³.2 u x✝¹.1 x✝¹.2)
    simp only [phU, ovl, ddU, d2]; ring_nf
  have hs (a b) (p : P a b) : S a b = S b a := by
    simp only [S, e a b p]; rw [sum_comm]; iterate 2 refine sum_congr rfl fun _ _ => ?_
    --> x✝² : x✝³ ∈ range (nnU b);  x✝ : x✝¹ ∈ range (nnU b)
    --> ⊢ GSU a x✝¹ * SBU (omU b) (rgU b x✝¹) (rgU b x✝³) * GSU b x✝³ = GSU b x✝³ * SBU (omU b) (rgU b x✝³) (rgU b x✝¹) * GSU a x✝¹
    rw [sy]; /-> ⊢ GSU a x✝¹ * SBU (omU b) (rgU b x✝³) (rgU b x✝¹) * GSU b x✝³ = … -/ ring
  have G := gram (N := noU) id P S (fun b a => ∑ j ∈ range (nnU b), GSU b j * SZU a j) hs (by grind) (by grind) F.eU1 fun c a p => by
    --> ha : a✝ < noU;  oa : omU a✝ < 12 ∧ opU a✝ < 2;  p✝ : omU a✝ = omU b ∧ opU a✝ = opU b;  c : ℕ
    --> p : P c a
    --> ⊢ S c a = ∑ j ∈ range (nnU c), GSU c j * SZU a j - ∑ b ∈ range a, if P b a then (∑ j ∈ range (nnU b), GSU b j * SZU a j) / S b b * S c b else 0
    have this (l) : GSU a l = czU a l - ∑ b ∈ range a, if P b a then (∑ j ∈ range (nnU b), GSU b j * SZU a j) / S b b * GSU b l else 0 := by rw [GSU]
    conv_lhs => simp only [S, this, mul_sub, sum_sub_distrib]
    --> ⊢ (∑ x ∈ range (nnU c), ∑ x_1 ∈ range (nnU c), GSU c x * SBU (omU c) (rgU c x) (rgU c x_1) * czU a x_1 - ∑ x ∈ range (nnU c), ∑ x_1 ∈ range (nnU c), GSU c x * SBU (omU c) (rgU c x) (rgU c x_1) * ∑ x ∈ range a, if P x a then ((∑ j ∈ range (nnU x), GSU x j * SZU a j) / ∑ j ∈ range (nnU x), ∑ l ∈ range (nnU x), GSU x j * SBU (omU x) (rgU x j) (rgU x l) * GSU x l) * GSU x x_1 else 0) = …
    congr 1
    --> ⊢ ∑ x ∈ range (nnU c), ∑ x_1 ∈ range (nnU c), GSU c x * SBU (omU c) (rgU c x) (rgU c x_1) * czU a x_1 = ∑ j ∈ range (nnU c), GSU c j * SZU a j
    · refine sum_congr rfl fun j m => ?_
      --> j : ℕ;  m : j ∈ range (nnU c)
      --> ⊢ ∑ x ∈ range (nnU c), GSU c j * SBU (omU c) (rgU c j) (rgU c x) * czU a x = GSU c j * SZU a j
      rw [SZU, if_pos (by simpa [e c a p] using m)]; /-> ⊢ … = GSU c j * ∑ j_1 ∈ range (nnU a), SBU (omU a) (rgU a j) (rgU a j_1) * czU a j_1 -/ simp only [e c a p, mul_sum, mul_assoc]
    --> ⊢ (∑ x ∈ range (nnU c), …) = …
    simp only [mul_sum]; rw [sum_comm_cycle]; refine sum_congr rfl fun b _ => ?_
    --> hb : b✝ < noU;  ob : omU b✝ < 12 ∧ opU b✝ < 2;  p✝ : omU a✝ = omU b✝ ∧ opU a✝ = opU b✝
    --> x✝ : b ∈ range a
    --> ⊢ (∑ x ∈ range (nnU c), ∑ y ∈ range (nnU c), GSU c x * SBU (omU c) (rgU c x) (rgU c y) * if P b a then (… / ∑ j ∈ range (nnU b), ∑ l ∈ range (nnU b), GSU b j * SBU (omU b) (rgU b j) (rgU b l) * GSU b l) * GSU b y else 0) = if P b a then (∑ j ∈ range (nnU b), GSU b j * SZU a j) / S b b * S c b else 0
    split_ifs; swap; /-> h✝ : ¬P b a  ⊢ ∑ x ∈ range (nnU c), ∑ x_1 ∈ range (nnU c), GSU c x * SBU (omU c) (rgU c x) (rgU c x_1) * 0 = 0 -/ simp
    --> h✝ : P b a
    --> ⊢ ∑ x ∈ range (nnU c), ∑ x_1 ∈ range (nnU c), GSU c x * SBU (omU c) (rgU c x) (rgU c x_1) * (… * GSU b x_1) = …
    simp only [mul_left_comm _ (_ / _), ← mul_sum]; /-> ⊢ … * ∑ i ∈ range (nnU c), ∑ i_1 ∈ range (nnU c), GSU c i * SBU (omU c) (rgU c i) (rgU c i_1) * GSU b i_1 = … -/ rfl
  --> G : ∀ a < noU, ∀ c < a, P c a → S c a = 0
  have : (∫ x, conj (orbU a x) * orbU b x).re = S a b / (√(GNU a) * √(GNU b)) := by
    rw [show ∫ x, conj (orbU a x) * orbU b x = H1 0 1 (orbU a) (orbU b) by simp [H1], H1_orbU]
    --> ⊢ ∑ i ∈ range (nnU a), ∑ j ∈ range (nnU b), ccU a i * (H1 0 1 (BUU (rgU a i) (omU a)) (BUU (rgU b j) (omU b))).re * ccU b j = S a b / (√(GNU a) * √(GNU b))
    simp only [S, sum_div, e b a ⟨p.1.symm, p.2.symm⟩]; refine sum_congr rfl fun i mi => sum_congr rfl fun j mj => ?_
    --> i : ℕ;  mi : i ∈ range (nnU a);  j : ℕ;  mj : j ∈ range (nnU a)
    --> ⊢ ccU a i * (H1 0 1 (BUU (rgU a i) (omU a)) (BUU (rgU a j) (omU a))).re * ccU b j = GSU a i * SBU (omU a) (rgU a i) (rgU a j) * GSU b j / (√(GNU a) * √(GNU b))
    rw [H1_BU, show PV 1 = OV from rfl]
    --> ⊢ (ccU a i * ∑ s ∈ range 12, ∑ e ∈ range 2, ∑ t ∈ range 12, ∑ f ∈ range 2, phU (rgU a i) (omU a) s e (rgU a j) (omU a) t f * (0 * (KI (pgU (rgU a i) s e)) (pgU (rgU a j) t f) + (OV (pgU (rgU a i) s e)) (pgU (rgU a j) t f))) * ccU b j = …
    simp only [zero_mul, zero_add, pgU, OV_n (ra_posU F (rg_okU F ha mi).1) (ra_posU F (rg_okU F ha mj).1), dsq, P3_0, P3_1, P3_2, SBU, ddU, ccU]; ring
  rw [this]; rcases lt_trichotomy a b with l | rfl | l
  --> l : a < b  ⊢ ↑(S a b / (√(GNU a) * √(GNU b))) = if a = b then 1 else 0
  · simp [G b hb a l p, l.ne]
  --> hb : a < noU;  ob : omU a < 12 ∧ opU a < 2;  p : omU a = omU a ∧ opU a = opU a
  --> this : (∫ (x : Space), (starRingEnd ℂ) ((orbU a) x) * (orbU a) x).re = S a a / (√(GNU a) * √(GNU a))
  --> ⊢ ↑(S a a / (√(GNU a) * √(GNU a))) = if a = a then 1 else 0
  · rw [mul_self_sqrt (F.eU1 a ha).le, show S a a = GNU a from rfl, div_self (F.eU1 a ha).ne']; simp
  --> l : b < a  ⊢ ↑(S a b / (√(GNU a) * √(GNU b))) = if a = b then 1 else 0
  · simp [hs a b p, G a ha b l ⟨p.1.symm, p.2.symm⟩, l.ne']
lemma A3_okU {n j k l m} (h0 : qrU n 0 < nrU) (h1 : qrU n 1 < nrU) (h2 : qrU n 2 < nrU) (h3 : qrU n 3 < nrU) (hm : j < 12 ∧ k < 12 ∧ l < 12 ∧ m < 12 ∧ (j + k + l + m) % 12 = 0) :
    A3U k l m n = (Q4 6 (BUU (qrU n 0) j) (BUU (qrU n 1) k) (BUU (qrU n 2) l) (BUU (qrU n 3) m)).re := by
  have p0 := ra_posU F h0; have p1 := ra_posU F h1; have p2 := ra_posU F h2; have p3 := ra_posU F h3
  --> p0 : 0 < raU (qrU n 0);  p1 : 0 < raU (qrU n 1);  p2 : 0 < raU (qrU n 2);  p3 : 0 < raU (qrU n 3)
  have A (s t u) : Q4 6 (GsU (qrU n 0) 0) (GsU (qrU n 1) s) (GsU (qrU n 2) t) (GsU (qrU n 3) u) = A0U n s t u := by
    simp only [GsU, Q4_1]; simp only [Q4_2]; simp only [Q4_3]; simp only [Q4_4, pgU, Q4_ga F (by omega : 6 < 8) p0 p1 p2 p3]
    simp only [← Complex.ofReal_mul, ← Complex.ofReal_sum]; congr 1
    simp only [A0U, plU, qfU, mul_sum, sum_mul]
    iterate 4 rw [sum_comm (s := range (kn 6))]; refine sum_congr rfl fun _ _ => ?_
    --> x✝⁶ : x✝⁷ ∈ range 2;  x✝⁴ : x✝⁵ ∈ range 2;  x✝² : x✝³ ∈ range 2;  x✝ : x✝¹ ∈ range 2  ⊢ (long)
    refine sum_congr rfl fun i _ => ?_
    --> x✝⁷ : x✝⁸ ∈ range 2;  x✝⁵ : x✝⁶ ∈ range 2;  x✝³ : x✝⁴ ∈ range 2;  x✝¹ : x✝² ∈ range 2;  i : ℕ
    --> x✝ : i ∈ range (kn 6)  ⊢ (long)
    have md {a b : ℝ} (p : 0 < a) (q : 0 < b) (A B i) : mid a b A B i = a / (a + b) * (A i - B i) + B i := by rw [mid_ap]; field_simp; ring
    have E (a b c d k x y z u v w : ℝ) (h : x + y + z = u + v + w) : a * (b * (c * (d * (k * (exp x * exp y * exp z))))) = exp u * (k * (a * (b * (c * (d * exp v)))) * exp w) := by
      rw [← exp_add, ← exp_add, h, exp_add, exp_add]; ring
    refine E _ _ _ _ _ _ _ _ _ _ _ ?_
    simp only [dsq, md p0 p1, md p2 p3, P3_0, P3_1, P3_2]
    change -qeU n 0 * _ + -qeU n 1 * _ + qbU n i * d2 (qwU n 0 * _ + _ - (qwU n 1 * _ + _)) (qwU n 0 * _ + _ - (qwU n 1 * _ + _)) (qwU n 0 * _ + _ - (qwU n 1 * _ + _)) = _
    simp only [ekU, edU, d2]; ring
  rw [BUU, Q4_red _ p0 (B_eigU F h1 k) (B_eigU F h2 l) (B_eigU F h3 m) hm.2.2.2.2, show RG (raU _) (rrU _) (rxU _) (rpU _) (th (roU _) 0) = GsU (qrU n 0) 0 from rfl]
  --> ⊢ A3U k l m n = (12 * (ei (↑j * th (roU (qrU n 0)) 0) * Q4 6 (GsU (qrU n 0) 0) (BUU (qrU n 1) k) (BUU (qrU n 2) l) (BUU (qrU n 3) m))).re
  simp only [B_eqU, Q4_2]; simp only [Q4_3]; simp only [Q4_4, A, A3U, A2U, A1U, mul_sum, Complex.re_sum, ← sum_add_distrib, ← sum_sub_distrib]
  refine sum_congr rfl fun s _ => sum_congr rfl fun t _ => sum_congr rfl fun u _ => ?_
  --> s : ℕ;  x✝² : s ∈ range 12;  t : ℕ;  x✝¹ : t ∈ range 12;  u : ℕ;  x✝ : u ∈ range 12
  --> ⊢ 6 * (CO (psU n k l m s) * (CA l t * (CA (ng m) u * A0U n s t u) + CA (ng l) t * (CA m u * A0U n s t u)) - SI (psU n k l m s) * (CA l t * (CA m u * A0U n s t u) - CA (ng l) t * (CA (ng m) u * A0U n s t u))) = (12 * (ei (↑j * th (roU (qrU n 0)) 0) * (ei (↑k * th (roU (qrU n 1)) s) * (ei (↑l * th (roU (qrU n 2)) t) * (ei (↑m * th (roU (qrU n 3)) u) * ↑(A0U n s t u)))))).re
  simp only [← mul_assoc (ei _), ← ei_add]
  --> ⊢ … = (12 * (ei (↑j * th (roU (qrU n 0)) 0 + (↑k * th (roU (qrU n 1)) s + (↑l * th (roU (qrU n 2)) t + ↑m * th (roU (qrU n 3)) u))) * ↑(A0U n s t u))).re
  rw [show j * th (roU (qrU n 0)) 0 + (k * th (roU (qrU n 1)) s + (l * th (roU (qrU n 2)) t + m * th (roU (qrU n 3)) u)) = psU n k l m s * (π / 12) + (2 * l * t : ℕ) * (π / 12) + (2 * m * u : ℕ) * (π / 12) by
    rw [psU, show (36 - k - l - m) % 12 = j by omega]; simp [th, Numerics.anU]; ring, CA_ng hm.2.2.1, CA_ng hm.2.2.2.1]
  --> ⊢ 6 * (CO (psU n k l m s) * (CA l t * ((CO (2 * m * u) - SI (2 * m * u)) * A0U n s t u) + (CO (2 * l * t) - SI (2 * l * t)) * (CA m u * A0U n s t u)) - SI (psU n k l m s) * (CA l t * (CA m u * A0U n s t u) - (CO (2 * l * t) - SI (2 * l * t)) * ((CO (2 * m * u) - SI (2 * m * u)) * A0U n s t u))) = (12 * (ei (↑(psU n k l m s) * (π / 12) + ↑(2 * l * t) * (π / 12) + ↑(2 * m * u) * (π / 12)) * ↑(A0U n s t u))).re
  simp [CA, CO, SI, cos_add, sin_add]; ring
lemma J2_okU {u v w z j k l m} (h : u ≤ v ∧ v < nrU ∧ w < nrU ∧ z < nrU) (p : (rpU u + rpU v + rpU w + rpU z) % 2 = 0) (hm : j < 12 ∧ k < 12 ∧ l < 12 ∧ m < 12 ∧ (j + k + l + m) % 12 = 0) :
    J2U u v w z j k l m = (Q4 6 (BUU u j) (BUU v k) (BUU w l) (BUU z m)).re := by
  have A {u v w z j k l m} (h : u ≤ v ∧ v < nrU ∧ w ≤ z ∧ z < nrU ∧ u * nrU + v ≤ w * nrU + z ∧ (rpU u + rpU v + rpU w + rpU z) % 2 = 0) (hm : j < 12 ∧ k < 12 ∧ l < 12 ∧ m < 12 ∧ (j + k + l + m) % 12 = 0) :
      A3U k l m (qiU u v w z) = (Q4 6 (BUU u j) (BUU v k) (BUU w l) (BUU z m)).re := by
    have := F.eU2 u (by omega) v (by omega) w (by omega) z (by omega)
    --> this : v < u ∨ z < w ∨ w * nrU + z < u * nrU + v ∨ (rpU u + rpU v + rpU w + rpU z) % 2 = 1 ∨ qrU (qiU u v w z) 0 = u ∧ qrU (qiU u v w z) 1 = v ∧ qrU (qiU u v w z) 2 = w ∧ qrU (qiU u v w z) 3 = z
    obtain ⟨a, b, c, d⟩ := (((this.resolve_left (by omega)).resolve_left (by omega)).resolve_left (by omega)).resolve_left (by omega)
    --> a : qrU (qiU u v w z) 0 = u;  b : qrU (qiU u v w z) 1 = v;  c : qrU (qiU u v w z) 2 = w
    --> d : qrU (qiU u v w z) 3 = z
    rw [A3_okU F (by omega) (by omega) (by omega) (by omega) hm, a, b, c, d]
  simp only [J2U, J1U]; split_ifs
  --> h✝¹ : z < w;  h✝ : z * nrU + w < u * nrU + v
  --> ⊢ A3U l j k (qiU z w u v) = (Q4 6 (BUU u j) (BUU v k) (BUU w l) (BUU z m)).re
  · rw [Q4_b, Q4_c]; /-> ⊢ A3U l j k (qiU z w u v) = (Q4 6 (BUU z m) (BUU w l) (BUU u j) (BUU v k)).re -/ exact A (by omega) (by omega)
  --> h✝¹ : z < w;  h✝ : ¬z * nrU + w < u * nrU + v
  --> ⊢ A3U k m l (qiU u v z w) = (Q4 6 (BUU u j) (BUU v k) (BUU w l) (BUU z m)).re
  · rw [Q4_b]; /-> ⊢ A3U k m l (qiU u v z w) = (Q4 6 (BUU u j) (BUU v k) (BUU z m) (BUU w l)).re -/ exact A (by omega) (by omega)
  --> h✝¹ : ¬z < w;  h✝ : w * nrU + z < u * nrU + v
  --> ⊢ A3U m j k (qiU w z u v) = (Q4 6 (BUU u j) (BUU v k) (BUU w l) (BUU z m)).re
  · rw [Q4_c]; /-> ⊢ A3U m j k (qiU w z u v) = (Q4 6 (BUU w l) (BUU z m) (BUU u j) (BUU v k)).re -/ exact A (by omega) (by omega)
  --> h✝¹ : ¬z < w;  h✝ : ¬w * nrU + z < u * nrU + v
  --> ⊢ A3U k l m (qiU u v w z) = (Q4 6 (BUU u j) (BUU v k) (BUU w l) (BUU z m)).re
  · exact A (by omega) (by omega)
lemma EE_okU {a b c d} (ha : a < noU) (hb : b < noU) (hc : c < noU) (hd : d < noU) :
    E2 (KB 6 0) (fun x => conj (orbU a x) * orbU c x) (fun x => conj (orbU b x) * orbU d x) = EEU a b c d := by
  have O := F.eU0.2.2
  --> O : ∀ a < noU, omU a < 12 ∧ opU a < 2
  have oa := O a ha; have ob := O b hb; have oc := O c hc; have od := O d hd
  --> oa : omU a < 12 ∧ opU a < 2;  ob : omU b < 12 ∧ opU b < 2;  oc : omU c < 12 ∧ opU c < 2
  --> od : omU d < 12 ∧ opU d < 2
  rw [((orb_eigU F ha).cj.mul (orb_eigU F hc)).e2 ((orb_eigU F hb).cj.mul (orb_eigU F hd)), EEU]
  --> ⊢ (if (11 * omU a + omU c + (11 * omU b + omU d)) % 12 = 0 ∧ (opU a + opU c + (opU b + opU d)) % 2 = 0 then ↑….re else 0) = ↑(if scU a b = scU c d then ∑ i ∈ range (nnU a), cbU a i * ∑ j ∈ range (nnU c), ccU c j * HLU (rgU a i) (rgU c j) (ng (omU a)) (omU c) b d else 0)
  by_cases s : scU a b = scU c d; swap
  --> s : ¬scU a b = scU c d
  · rw [if_neg s, if_neg (by unfold scU at s; omega)]; rfl
  --> s : scU a b = scU c d
  rw [if_pos s]; unfold scU at s; rw [if_pos (by omega)]; congr 1
  --> s : (omU a + omU b) % 12 * 2 + (opU a + opU b) % 2 = (omU c + omU d) % 12 * 2 + (opU c + opU d) % 2
  --> ⊢ (E2 (KB 6 0) (fun x => (starRingEnd ℂ) ((orbU a) x) * (orbU c) x) fun x => (starRingEnd ℂ) ((orbU b) x) * (orbU d) x).re = ∑ i ∈ range (nnU a), cbU a i * ∑ j ∈ range (nnU c), ccU c j * HLU (rgU a i) (rgU c j) (ng (omU a)) (omU c) b d
  have C {a} (h : a < noU) (x) : conj (orbU a x) = orbcU a x := by
    simp only [orbU, orbcU, SchwartzMap.sum_apply, map_sum]; refine sum_congr rfl fun i m => ?_
    --> i : ℕ;  m : i ∈ range (nnU a)
    --> ⊢ (starRingEnd ℂ) ((↑(ccU a i) • BUU (rgU a i) (omU a)) x) = (↑(cbU a i) • BUU (rgU a i) (ng (omU a))) x
    simp [BUU, RB_conj (O a h).1, cbU, mem_range.1 m, mul_assoc]
  simp only [C ha, C hb]
  --> ⊢ (E2 (KB 6 0) (fun x => (orbcU a) x * (orbU c) x) fun x => (orbcU b) x * (orbU d) x).re = …
  change (Q4 6 (orbcU a) (orbU c) (orbcU b) (orbU d)).re = _
  --> ⊢ (Q4 6 (orbcU a) (orbU c) (orbcU b) (orbU d)).re = …
  have s1 : (omU a + omU b) % 12 = (omU c + omU d) % 12 := by omega
  have s2 : (opU a + opU b) % 2 = (opU c + opU d) % 2 := by omega
  clear s
  have N (m) (h : m < 12) : ng m < 12 ∧ (ng m + m) % 12 = 0 := by unfold ng; omega
  have nb := N _ ob.1; have na := N _ oa.1
  --> nb : ng (omU b) < 12 ∧ (ng (omU b) + omU b) % 12 = 0
  --> na : ng (omU a) < 12 ∧ (ng (omU a) + omU a) % 12 = 0
  have H {u v m n} (h : u ≤ v ∧ v < nrU) (p : (rpU u + rpU v) % 2 = (opU b + opU d) % 2) (e : m < 12 ∧ n < 12 ∧ (m + n + ng (omU b) + omU d) % 12 = 0) :
      (Q4 6 (BUU u m) (BUU v n) (orbcU b) (orbU d)).re = HFU b d m (pdU u v) := by
    clear s1 s2 na
    obtain ⟨x, y, z⟩ := (F.eU3 u (by omega) v h.2).resolve_left (by omega)
    --> x : pdU u v < pnU ((rpU u + rpU v) % 2);  y : prU ((rpU u + rpU v) % 2) (pdU u v) 0 = u
    --> z : prU ((rpU u + rpU v) % 2) (pdU u v) 1 = v
    rw [HFU, orbcU, Q4_3, orbU]
    --> ⊢ (∑ i ∈ range (nnU b), ↑(cbU b i) * Q4 6 (BUU u m) (BUU v n) (BUU (rgU b i) (ng (omU b))) (∑ i ∈ range (nnU d), ↑(ccU d i) • BUU (rgU d i) (omU d))).re = ∑ i ∈ range (nnU b), cbU b i * QTU (ng (omU b)) m d (pdU u v) (rgU b i)
    simp only [Q4_4, Complex.re_sum, Complex.re_ofReal_mul]
    --> ⊢ ∑ x ∈ range (nnU b), cbU b x * ∑ x_1 ∈ range (nnU d), ccU d x_1 * (Q4 6 (BUU u m) (BUU v n) (BUU (rgU b x) (ng (omU b))) (BUU (rgU d x_1) (omU d))).re = …
    refine sum_congr rfl fun i mi => congrArg _ ?_
    --> i : ℕ;  mi : i ∈ range (nnU b)
    --> ⊢ ∑ x ∈ range (nnU d), ccU d x * (Q4 6 (BUU u m) (BUU v n) (BUU (rgU b i) (ng (omU b))) (BUU (rgU d x) (omU d))).re = …
    rw [QTU, (rg_okU F hb mi).2, ← p, if_pos x, y, z, show (36 - m - ng (omU b) - omU d) % 12 = n by omega, H0U]
    --> ⊢ … = ∑ j ∈ range (nnU d), ccU d j * J2U u v (rgU b i) (rgU d j) m n (ng (omU b)) (omU d)
    refine sum_congr rfl fun j mj => ?_
    --> j : ℕ;  mj : j ∈ range (nnU d)
    --> ⊢ ccU d j * (Q4 6 (BUU u m) (BUU v n) (BUU (rgU b i) (ng (omU b))) (BUU (rgU d j) (omU d))).re = …
    have := rg_okU F hb mi; have := rg_okU F hd mj
    --> this✝ : rgU b i < nrU ∧ rpU (rgU b i) = opU b;  this : rgU d j < nrU ∧ rpU (rgU d j) = opU d
    rw [J2_okU F (by omega) (by omega) (by omega)]
  rw [orbcU.eq_1 a, Q4_1, orbU.eq_1 c]; simp only [Q4_2, Complex.re_sum, Complex.re_ofReal_mul]
  --> ⊢ ∑ x ∈ range (nnU a), cbU a x * ∑ x_1 ∈ range (nnU c), ccU c x_1 * (Q4 6 (BUU (rgU a x) (ng (omU a))) (BUU (rgU c x_1) (omU c)) (orbcU b) (orbU d)).re = …
  refine sum_congr rfl fun i mi => congrArg _ (sum_congr rfl fun j mj => congrArg _ ?_)
  --> i : ℕ;  mi : i ∈ range (nnU a);  j : ℕ;  mj : j ∈ range (nnU c)
  --> ⊢ (Q4 6 (BUU (rgU a i) (ng (omU a))) (BUU (rgU c j) (omU c)) (orbcU b) (orbU d)).re = …
  have := rg_okU F ha mi; have := rg_okU F hc mj
  --> this✝ : rgU a i < nrU ∧ rpU (rgU a i) = opU a;  this : rgU c j < nrU ∧ rpU (rgU c j) = opU c
  rw [HLU]; split_ifs
  --> h✝ : rgU c j < rgU a i  ⊢ … = HFU b d (omU c) (pdU (rgU c j) (rgU a i))
  · rw [Q4_a]; /-> ⊢ (Q4 6 (BUU (rgU c j) (omU c)) (BUU (rgU a i) (ng (omU a))) (orbcU b) (orbU d)).re = … -/ exact H (by omega) (by omega) (by omega)
  --> h✝ : ¬rgU c j < rgU a i  ⊢ … = HFU b d (ng (omU a)) (pdU (rgU a i) (rgU c j))
  · exact H (by omega) (by omega) (by omega)
end
end PartEU

section PartBz
open Numerics
def bf (n : ℕ) (m : ℕ → ℕ → ℝ) (x y : ℕ → ℝ) := ∑ i ∈ range n, ∑ j ∈ range n, x i * m i j * y j
lemma psd_surj {n} {m : ℕ → ℕ → ℝ} {ε : ℝ} (e : 0 < ε) (h : psd n fun i j => m i j - if i = j then ε else 0) (c : ℕ → ℝ) : ∃ x : ℕ → ℝ, ∀ j ∈ range n, ∑ i ∈ range n, x i * m i j = c j := by
  let A : Matrix (Fin n) (Fin n) ℝ := fun i j => m i j
  have ex (x : Fin n → ℝ) : ∃ y : ℕ → ℝ, x = fun i => y i.1 := ⟨fun i => if h : i < n then x ⟨i, h⟩ else 0, by simp⟩
  have : Function.Injective A.vecMulLinear := (injective_iff_map_eq_zero _).2 fun x hx => by
    --> x : Fin n → ℝ;  hx : A.vecMulLinear x = 0  ⊢ x = 0
    obtain ⟨y, rfl⟩ := ex x
    --> y : ℕ → ℝ;  hx : (A.vecMulLinear fun i => y ↑i) = 0  ⊢ (fun i => y ↑i) = 0
    have z (j : Fin n) : ∑ i : Fin n, y i * m i j = 0 := congrFun hx j
    have := h y; rw [sum_comm] at this
    --> this : 0 ≤ ∑ y_1 ∈ range n, ∑ x ∈ range n, y x * (fun i j => m i j - if i = j then ε else 0) x y_1 * y y_1
    simp only [sum_range, ← sum_mul, mul_sub, sum_sub_distrib, z, Fin.val_inj] at this; simp at this
    --> this : ∑ x, y ↑x * ε * y ↑x ≤ 0
    by_contra n; obtain ⟨i, hi⟩ := Function.ne_iff.1 n
    --> h : psd n✝ fun i j => m i j - if i = j then ε else 0;  A : Matrix (Fin n✝) (Fin n✝) ℝ
    --> ex : ∀ (x : Fin n✝ → ℝ), ∃ y, x = fun i => y ↑i;  z : ∀ (j : Fin n✝), ∑ i, y ↑i * m ↑i ↑j = 0
    --> n : ¬(fun i => y ↑i) = 0;  i : Fin n✝;  hi : y ↑i ≠ 0 i  ⊢ False
    exact this.not_gt (sum_pos' (fun i _ => by nlinarith [sq_nonneg (y i)]) ⟨i, mem_univ _, by nlinarith [sq_pos_iff.2 (show y i ≠ 0 from hi)]⟩)
  obtain ⟨x, hx⟩ := LinearMap.surjective_of_injective this fun j => c j
  --> x : Fin n → ℝ;  hx : A.vecMulLinear x = fun j => c ↑j
  obtain ⟨y, rfl⟩ := ex x
  --> y : ℕ → ℝ;  hx : (A.vecMulLinear fun i => y ↑i) = fun j => c ↑j
  exact ⟨y, fun j mj => by rw [sum_range]; /-> j : ℕ;  mj : j ∈ range n  ⊢ ∑ i, y ↑i * m (↑i) j = c j -/ exact congrFun hx ⟨j, mem_range.1 mj⟩⟩
lemma bf_cong {n m x y u v} (a : ∀ i ∈ range n, x i = u i) (b : ∀ i ∈ range n, y i = v i) : bf n m x y = bf n m u v :=
  sum_congr rfl fun i mi => sum_congr rfl fun j mj => by rw [a i mi, b j mj]
lemma bf_cm {n m k x y} (a : ∀ i < n, ∀ j < n, m i j = k i j) : bf n m x y = bf n k x y :=
  sum_congr rfl fun i mi => sum_congr rfl fun j mj => by rw [a i (mem_range.1 mi) j (mem_range.1 mj)]
lemma bf_add (n a b x y) : bf n (fun i j => a i j + b i j) x y = bf n a x y + bf n b x y := by simp only [bf, mul_add, add_mul, sum_add_distrib]
lemma bf_sub (n a b x y) : bf n (fun i j => a i j - b i j) x y = bf n a x y - bf n b x y := by simp only [bf, mul_sub, sub_mul, sum_sub_distrib]
lemma bf_mul (n c a x y) : bf n (fun i j => c * a i j) x y = c * bf n a x y := by simp only [bf, mul_sum, mul_assoc, mul_left_comm]
lemma bf_div (n c a x y) : bf n (fun i j => a i j / c) x y = bf n a x y / c := by simp only [div_eq_inv_mul, bf_mul]
lemma bf_sum (n) (s : Finset ℕ) (a : ℕ → ℕ → ℕ → ℝ) (x y) : bf n (fun i j => ∑ k ∈ s, a k i j) x y = ∑ k ∈ s, bf n (a k) x y := by simp only [bf, mul_sum, sum_mul]; rw [sum_comm_cycle]
lemma bf_one (n) (a b : ℕ → ℝ) (x y) : bf n (fun i j => a i * b j) x y = (∑ i ∈ range n, x i * a i) * ∑ i ∈ range n, y i * b i := by
  rw [sum_mul_sum]; exact sum_congr rfl fun _ _ => sum_congr rfl fun _ _ => by ring
lemma bf_diag (n) (a : ℕ → ℝ) (x) : bf n (fun i j => if i = j then a i else 0) x x = ∑ i ∈ range n, a i * x i ^ 2 :=
  sum_congr rfl fun i m => by simp [mem_range.1 m]; ring
lemma bf_T (n a x) : bf n (fun i j => a j i) x x = bf n a x x := by
  rw [bf, sum_comm]; exact sum_congr rfl fun _ _ => sum_congr rfl fun _ _ => by ring
lemma ssw (s t : Finset ℕ) (x h : ℕ → ℝ) (a : ℕ → ℕ → ℝ) : ∑ j ∈ s, x j * ∑ k ∈ t, h k * a k j = ∑ k ∈ t, h k * ∑ j ∈ s, x j * a k j := by
  simp only [mul_sum]; rw [sum_comm]; simp only [mul_left_comm]
lemma bf_comp (n k) (H A : ℕ → ℕ → ℝ) (x) : bf n (fun i j => ∑ l ∈ range k, A l i * ∑ m ∈ range k, H l m * A m j) x x =
    bf k H (fun l => ∑ i ∈ range n, x i * A l i) fun l => ∑ i ∈ range n, x i * A l i := by
  rw [bf_sum]; refine sum_congr rfl fun l _ => ?_
  --> l : ℕ;  x✝ : l ∈ range k
  --> ⊢ bf n (fun i j => …) x x = ∑ j ∈ range k, … l * H l j * (fun l => ∑ i ∈ range n, x i * A l i) j
  rw [bf_one, ssw, mul_sum]; /-> ⊢ ∑ i ∈ range k, (∑ i ∈ range n, x i * A l i) * (H l i * ∑ j ∈ range n, x j * A i j) = … -/ simp only [mul_assoc]
def prj (g : ℕ → ℕ → ℝ) (q e k) := g (ba q k) (bb q k) + sn e * g (bb q k) (ba q k)
def S3 (f : ℕ → ℕ → ℕ → ℝ) := ∑ q ∈ range 24, ∑ e ∈ range 2, ∑ k ∈ range (nb q), f q e k
def dt (f g : ℕ → ℕ → ℝ) := ∑ a ∈ range M, ∑ b ∈ range M, f a b * g a b
def Rpr (z : ℕ → ℕ → ℝ) (ζ : ℕ → ℕ → ℕ → ℝ) := ∀ g, dt z g = S3 fun q e k => ζ q e k * prj g q e k / 2
lemma baz_fin (F : Facts) (c : ℕ → ℕ → ℝ) : ∃ z, dt c (fun a b => dt c (WP a b)) ≤ 2 * dt z c - dt z fun a b => dt z (EEL a b) := by
  have B {q k} (a : q ∈ range 24) (b : k ∈ range (nb q)) := F.baz1.1 q (mem_range.1 a) k (mem_range.1 b)
  --> B : ∀ {q k : ℕ}, q ∈ range 24 → k ∈ range (nb q) → ba q k < M ∧ bb q k < M ∧ scL (ba q k) (bb q k) = q
  have sw (a b) : scL a b = scL b a := by simp only [scL, add_comm]
  have s0 : sn 0 = 1 := rfl
  have s1 : sn 1 = -1 := rfl
  have D (u v : ℕ) (w : ℝ) (g : ℕ → ℕ → ℝ) (hu : u < M) (hv : v < M) : dt (fun a b => if u = a ∧ v = b then w else 0) g = w * g u v := by simp [dt, ite_and, hu, hv]
  have DS (s : Finset ℕ) (f : ℕ → ℕ → ℕ → ℝ) (g) : dt (fun a b => ∑ k ∈ s, f k a b) g = ∑ k ∈ s, dt (f k) g := by simp only [dt, sum_mul]; /-> ⊢ ∑ x ∈ range M, ∑ x_1 ∈ range M, ∑ i ∈ s, f i x x_1 * g x x_1 = ∑ k ∈ s, ∑ a ∈ range M, ∑ b ∈ range M, f k a b * g a b -/ rw [sum_comm_cycle]
  have DA (f h g) : dt (fun a b => f a b + h a b) g = dt f g + dt h g := by simp only [dt, add_mul, sum_add_distrib]
  have rc : Rpr c fun q e k => bw q k / 2 * prj c q e k := fun g => by
    --> g : ℕ → ℕ → ℝ
    --> ⊢ dt c g = S3 fun q e k => (fun q e k => ↑(bw q k) / 2 * prj c q e k) q e k * prj g q e k / 2
    trans dt (fun a b => ∑ q ∈ range 24, ∑ k ∈ range (nb q), ((if ba q k = a ∧ bb q k = b then (bw q k : ℝ) else 0) + if bb q k = a ∧ ba q k = b then (bw q k : ℝ) else 0)) fun a b => c a b * g a b / 2
    --> ⊢ dt c g = dt (fun a b => ∑ q ∈ range 24, ∑ k ∈ range (nb q), ((if ba q k = a ∧ bb q k = b then ↑(bw q k) else 0) + if bb q k = a ∧ ba q k = b then ↑(bw q k) else 0)) fun a b => c a b * g a b / 2
    · refine sum_congr rfl fun a ma => sum_congr rfl fun b mb => ?_
      --> a : ℕ;  ma : a ∈ range M;  b : ℕ;  mb : b ∈ range M
      --> ⊢ c a b * g a b = … a b * (fun a b => c a b * g a b / 2) a b
      have := congrArg (Nat.cast (R := ℝ)) (F.baz1.2 a (mem_range.1 ma) b (mem_range.1 mb)); push_cast at this
      --> this : ∑ x ∈ range 24, ∑ x_1 ∈ range (nb x), ((if ba x x_1 = a ∧ bb x x_1 = b then ↑(bw x x_1) else 0) + if bb x x_1 = a ∧ ba x x_1 = b then ↑(bw x x_1) else 0) = 2
      dsimp only; rw [this]; /-> ⊢ c a b * g a b = 2 * (c a b * g a b / 2) -/ ring
    --> ⊢ (dt (fun a b => ∑ q ∈ range 24, ∑ k ∈ range (nb q), ((if ba q k = a ∧ bb q k = b then ↑(bw q k) else 0) + if bb q k = a ∧ ba q k = b then ↑(bw q k) else 0)) fun a b => c a b * g a b / 2) = …
    simp only [DS, DA]; refine sum_congr rfl fun q mq => ?_
    --> q : ℕ;  mq : q ∈ range 24
    --> ⊢ ∑ x ∈ range (nb q), ((dt (fun a b => if ba q x = a ∧ bb q x = b then ↑(bw q x) else 0) fun a b => c a b * g a b / 2) + dt (fun a b => if bb q x = a ∧ ba q x = b then ↑(bw q x) else 0) fun a b => c a b * g a b / 2) = ∑ e ∈ range 2, ∑ k ∈ range (nb q), (fun q e k => ↑(bw q k) / 2 * prj c q e k * prj g q e k / 2) q e k
    rw [sum_comm]; refine sum_congr rfl fun k mk => ?_
    --> k : ℕ;  mk : k ∈ range (nb q)
    --> ⊢ ((dt (fun a b => if ba q k = a ∧ bb q k = b then ↑(bw q k) else 0) fun a b => c a b * g a b / 2) + dt (fun a b => if bb q k = a ∧ ba q k = b then ↑(bw q k) else 0) fun a b => c a b * g a b / 2) = ∑ x ∈ range 2, … q x k
    obtain ⟨a, b, -⟩ := B mq mk
    --> a : ba q k < M;  b : bb q k < M
    rw [D _ _ _ _ a b, D _ _ _ _ b a]; simp [sum_range_succ, prj, s0, s1]; /-> ⊢ ↑(bw q k) * (c (ba q k) (bb q k) * g (ba q k) (bb q k) / 2) + ↑(bw q k) * (c (bb q k) (ba q k) * g (bb q k) (ba q k) / 2) = ↑(bw q k) / 2 * (c (ba q k) (bb q k) + c (bb q k) (ba q k)) * (g (ba q k) (bb q k) + g (bb q k) (ba q k)) / 2 + ↑(bw q k) / 2 * (c (ba q k) (bb q k) + -c (bb q k) (ba q k)) * (g (ba q k) (bb q k) + -g (bb q k) (ba q k)) / 2 -/ ring
  have Q (W : ℕ → ℕ → ℕ → ℕ → ℝ) (h : ∀ a b c d, a < M → b < M → c < M → d < M → W b a d c = W a b c d ∧ (scL a b ≠ scL c d → W a b c d = 0)) {z ζ} (r : Rpr z ζ) :
      dt z (fun a b => dt z (W a b)) = ∑ q ∈ range 24, ∑ e ∈ range 2, bf (nb q) (fun k l => prj (W (ba q k) (bb q k)) q e l) (ζ q e) (ζ q e) / 2 := by
    rw [r]; refine sum_congr rfl fun q mq => sum_congr rfl fun e me => ?_
    --> q : ℕ;  mq : q ∈ range 24;  e : ℕ;  me : e ∈ range 2
    --> ⊢ ∑ k ∈ range (nb q), (fun q e k => ζ q e k * prj (fun a b => dt z (W a b)) q e k / 2) q e k = …
    rw [bf, sum_div]; refine sum_congr rfl fun k mk => ?_
    --> k : ℕ;  mk : k ∈ range (nb q)
    --> ⊢ … = (∑ j ∈ range (nb q), ζ q e k * prj (W (ba q k) (bb q k)) q e j * ζ q e j) / 2
    obtain ⟨a, b, s⟩ := B mq mk
    --> a : ba q k < M;  b : bb q k < M;  s : scL (ba q k) (bb q k) = q
    have this (u v) (a : u < M) (b : v < M) (s : scL u v = q) : dt z (W u v) = ∑ k ∈ range (nb q), ∑ e ∈ range 2, ζ q e k * prj (W u v) q e k / 2 := by
      rw [r, S3, sum_eq_single_of_mem q mq, sum_comm]
      --> ⊢ ∀ b ∈ range 24, b ≠ q → ∑ e ∈ range 2, ∑ k ∈ range (nb b), ζ b e k * prj (W u v) b e k / 2 = 0
      refine fun p mp n => sum_eq_zero fun _ _ => sum_eq_zero fun l ml => ?_
      --> p : ℕ;  mp : p ∈ range 24;  n : p ≠ q;  x✝ : x✝¹ ∈ range 2;  l : ℕ;  ml : l ∈ range (nb p)
      --> ⊢ ζ p x✝¹ l * prj (W u v) p x✝¹ l / 2 = 0
      obtain ⟨c, d, t⟩ := B mp ml
      --> rc : Rpr c✝ fun q e k => ↑(bw q k) / 2 * prj c✝ q e k;  c : ba p l < M;  d : bb p l < M
      --> t : scL (ba p l) (bb p l) = p
      simp [prj, (h _ _ _ _ a b c d).2 (by omega), (h _ _ _ _ a b d c).2 (by rw [sw (bb p l)]; /-> ⊢ scL u v ≠ scL (ba p l) (bb p l) -/ omega)]
    dsimp only; rw [prj, this _ _ a b s, this _ _ b a (sw _ _ ▸ s), mul_sum, ← sum_add_distrib, mul_sum]; congr 1; refine sum_congr rfl fun l ml => ?_
    --> l : ℕ;  ml : l ∈ range (nb q)
    --> ⊢ ζ q e k * (∑ e ∈ range 2, ζ q e l * prj (W (ba q k) (bb q k)) q e l / 2 + sn e * ∑ e ∈ range 2, ζ q e l * prj (W (bb q k) (ba q k)) q e l / 2) = ζ q e k * prj (W (ba q k) (bb q k)) q e l * ζ q e l
    obtain ⟨c, d, -⟩ := B mq ml
    --> rc : Rpr c✝ fun q e k => ↑(bw q k) / 2 * prj c✝ q e k;  c : ba q l < M;  d : bb q l < M
    obtain rfl | rfl : e = 0 ∨ e = 1 := by simp at me; /-> me : e ≤ 1 -/ omega
    --> ⊢ ζ q 0 k * (… + sn 0 * …) = ζ q 0 k * prj (W (ba q k) (bb q k)) q 0 l * ζ q 0 l
    all_goals simp [sum_range_succ, prj, s0, s1, (h _ _ _ _ a b c d).1, (h _ _ _ _ a b d c).1]; ring
  choose! ζ hζ using fun q (a : q < 24) e (b : e < 2) => psd_surj (by norm_num) (F.baz2 q a e b).1 (prj c q e)
  --> ζ : ℕ → ℕ → ℕ → ℝ
  --> hζ : ∀ q < 24, ∀ e < 2, ∀ j ∈ range (nb q), ∑ i ∈ range (nb q), ζ q e i * FP q e i j = prj c q e j
  obtain ⟨z, rz⟩ : ∃ z, Rpr z ζ := by
    refine ⟨fun a b => S3 fun q e k => (if ba q k = a ∧ bb q k = b then ζ q e k / 2 else 0) + if bb q k = a ∧ ba q k = b then sn e * ζ q e k / 2 else 0, fun g => ?_⟩
    --> g : ℕ → ℕ → ℝ
    --> ⊢ dt (fun a b => S3 fun q e k => (if ba q k = a ∧ bb q k = b then ζ q e k / 2 else 0) + if bb q k = a ∧ ba q k = b then sn e * ζ q e k / 2 else 0) g = S3 fun q e k => ζ q e k * prj g q e k / 2
    simp only [S3, DS, DA]; refine sum_congr rfl fun q mq => sum_congr rfl fun e _ => sum_congr rfl fun k mk => ?_
    --> q : ℕ;  mq : q ∈ range 24;  e : ℕ;  x✝ : e ∈ range 2;  k : ℕ;  mk : k ∈ range (nb q)
    --> ⊢ dt (fun a b => if ba q k = a ∧ bb q k = b then ζ q e k / 2 else 0) g + dt (fun a b => …) g = ζ q e k * prj g q e k / 2
    obtain ⟨a, b, -⟩ := B mq mk
    --> a : ba q k < M;  b : bb q k < M
    rw [D _ _ _ _ a b, D _ _ _ _ b a, prj]; /-> ⊢ ζ q e k / 2 * g (ba q k) (bb q k) + sn e * ζ q e k / 2 * g (bb q k) (ba q k) = ζ q e k * (g (ba q k) (bb q k) + sn e * g (bb q k) (ba q k)) / 2 -/ ring
  use z
  --> ⊢ (dt c fun a b => dt c (WP a b)) ≤ 2 * dt z c - dt z fun a b => dt z (EEL a b)
  rw [Q WP (fun a b c d ha hb hc hd => ⟨add_comm .., fun n => by
      --> rc : Rpr c✝ fun q e k => ↑(bw q k) / 2 * prj c✝ q e k
      --> hζ : ∀ q < 24, ∀ e < 2, ∀ j ∈ range (nb q), ∑ i ∈ range (nb q), ζ q e i * FP q e i j = prj c✝ q e j
      --> a b c d : ℕ;  ha : a < M;  hb : b < M;  hc : c < M;  hd : d < M;  n : scL a b ≠ scL c d
      --> ⊢ WP a b c d = 0
      rw [WP, (F.baz0 a ha b hb c hc d hd).resolve_left n, (F.baz0 b hb a ha d hd c hc).resolve_left (by rwa [sw b, sw d]), add_zero]⟩) rc,
    Q EEL (fun a b c d ha hb hc hd => ⟨Complex.ofReal_injective (by rw [← EE_okL F ha hb hc hd, ← EE_okL F hb ha hd hc, E2_swap]), fun n => if_neg n⟩) rz, rz c, S3, mul_sum, ← sum_sub_distrib]
  --> ⊢ ∑ q ∈ range 24, ∑ e ∈ range 2, (bf (nb q) (fun k l => prj (WP (ba q k) (bb q k)) q e l) (fun k => ↑(bw q k) / 2 * prj c q e k) fun k => ↑(bw q k) / 2 * prj c q e k) / 2 ≤ ∑ x ∈ range 24, (2 * ∑ e ∈ range 2, ∑ k ∈ range (nb x), ζ x e k * prj c x e k / 2 - ∑ e ∈ range 2, bf (nb x) (fun k l => prj (EEL (ba x k) (bb x k)) x e l) (ζ x e) (ζ x e) / 2)
  refine sum_le_sum fun q mq => ?_
  --> q : ℕ;  mq : q ∈ range 24
  --> ⊢ … ≤ 2 * ∑ e ∈ range 2, ∑ k ∈ range (nb q), ζ q e k * prj c q e k / 2 - ∑ e ∈ range 2, bf (nb q) (fun k l => prj (EEL (ba q k) (bb q k)) q e l) (ζ q e) (ζ q e) / 2
  rw [mul_sum, ← sum_sub_distrib]; refine sum_le_sum fun e me => ?_
  --> e : ℕ;  me : e ∈ range 2
  --> ⊢ (bf (nb q) (fun k l => prj (WP (ba q k) (bb q k)) q e l) (fun k => ↑(bw q k) / 2 * prj c q e k) fun k => ↑(bw q k) / 2 * prj c q e k) / 2 ≤ 2 * ∑ k ∈ range (nb q), ζ q e k * prj c q e k / 2 - bf (nb q) (fun k l => prj (EEL (ba q k) (bb q k)) q e l) (ζ q e) (ζ q e) / 2
  rw [mem_range] at mq me
  --> mq : q < 24;  me : e < 2
  have H := hζ q mq e me
  --> H : ∀ j ∈ range (nb q), ∑ i ∈ range (nb q), ζ q e i * FP q e i j = prj c q e j
  have P : 0 ≤ bf _ _ _ _ := (F.baz2 q mq e me).2 (ζ q e)
  --> P : 0 ≤ bf (nb q) (fun k l => FP q e k l - ∑ j ∈ range (nb q), FP q e k j * WF q e l j) (ζ q e) (ζ q e)
  rw [bf_sub, sub_nonneg, bf_cm (k := fun k l => ∑ j ∈ range (nb q), FP q e k j * ∑ i ∈ range (nb q), WS q e j i * FP q e l i) fun i _ j hj => sum_congr rfl fun l m => by rw [WF, if_pos ⟨mem_range.1 m, hj⟩],
    bf_comp _ _ _ fun j k => FP q e k j, bf_cong H H] at P
  --> P : bf (nb q) (WS q e) (prj c q e) (prj c q e) ≤ bf (nb q) (FP q e) (ζ q e) (ζ q e)
  have a : bf (nb q) (FP q e) (ζ q e) (ζ q e) = ∑ k ∈ range (nb q), ζ q e k * prj c q e k := by
    rw [bf, sum_comm]; /-> ⊢ ∑ y ∈ range (nb q), ∑ x ∈ range (nb q), ζ q e x * FP q e x y * ζ q e y = … -/ exact sum_congr rfl fun j m => by rw [← sum_mul, H j m, mul_comm]
  have b : bf (nb q) (fun k l => prj (EEL (ba q k) (bb q k)) q e l) (ζ q e) (ζ q e) ≤ bf (nb q) (FP q e) (ζ q e) (ζ q e) := by
    rw [bf, sum_comm]; refine sum_le_sum fun k mk => sum_le_sum fun l ml => ?_
    --> k : ℕ;  mk : k ∈ range (nb q);  l : ℕ;  ml : l ∈ range (nb q)
    --> ⊢ ζ q e l * prj (EEL (ba q l) (bb q l)) q e k * ζ q e k ≤ ζ q e k * FP q e k l * ζ q e l
    simp only [FP, FE, prj, mem_range.1 mk, mem_range.1 ml, and_true, if_true, one_ne_zero, if_false]
    --> ⊢ ζ q e l * (EEL (ba q l) (bb q l) (ba q k) (bb q k) + sn e * EEL (ba q l) (bb q l) (bb q k) (ba q k)) * ζ q e k ≤ ζ q e k * (EEL (ba q l) (bb q l) (ba q k) (bb q k) + sn e * EEL (ba q l) (bb q l) (bb q k) (ba q k) + ↑(if k = l then if e = 1 ∧ ba q k = bb q k then 1 else 0 else 0)) * ζ q e l
    split_ifs with x <;> push_cast <;> first | linarith | (subst x; linarith [sq_nonneg (ζ q e k)])
  have d : bf (nb q) (fun k l => prj (WP (ba q k) (bb q k)) q e l) (fun k => bw q k / 2 * prj c q e k) (fun k => bw q k / 2 * prj c q e k) = bf (nb q) (WS q e) (prj c q e) (prj c q e) :=
    sum_congr rfl fun k mk => sum_congr rfl fun l ml => by rw [WS, if_pos ⟨mem_range.1 mk, mem_range.1 ml⟩]; simp only [prj]; /-> k : ℕ;  mk : k ∈ range (nb q);  l : ℕ;  ml : l ∈ range (nb q)  ⊢ (long) -/ ring
  rw [d, ← sum_div]; /-> ⊢ bf (nb q) (WS q e) (prj c q e) (prj c q e) / 2 ≤ 2 * ((∑ i ∈ range (nb q), ζ q e i * prj c q e i) / 2) - … -/ linarith
def UU (x y : Space) := (KB 5 0 (x - y))⁻¹
lemma K5_pos (F : Facts) (x) : 0 < KB 5 0 x := by rw [KB_ap F 5]; /-> ⊢ 0 < KS 5 (‖x - 0‖ ^ 2) -/ exact (rad F _).fp
lemma UU_cont (F : Facts) : Continuous ↿UU := Continuous.inv₀ (by fun_prop) fun _ => (K5_pos F _).ne'
theorem two_body (F : Facts) (f : Space × Space → ℝ) (hf : CC f) : ∑ i : Fin M × Fin M, ∑ j : Fin M × Fin M, WP i.1 i.2 j.1 j.2 *
    rd (∫ z, conj (orbL i.1 z.1 * orbL i.2 z.2) * f z) (∫ z, conj (orbL j.1 z.1 * orbL j.2 z.2) * f z) ≤ ∫ z, UU z.1 z.2 * f z ^ 2 := by
  obtain ⟨c, hc⟩ : ∃ c : ℕ → ℕ → ℂ, ∀ a b, ∫ z, conj (orbL a z.1 * orbL b z.2) * f z = c a b := ⟨_, fun _ _ => rfl⟩
  obtain ⟨x, hx⟩ := baz_fin F fun a b => (c a b).re
  --> x : ℕ → ℕ → ℝ
  --> hx : (dt (fun a b => (c a b).re) fun a b => dt (fun a b => (c a b).re) (WP a b)) ≤ (2 * dt x fun a b => (c a b).re) - dt x fun a b => dt x (EEL a b)
  obtain ⟨y, hy⟩ := baz_fin F fun a b => (c a b).im
  --> y : ℕ → ℕ → ℝ
  --> hy : (dt (fun a b => (c a b).im) fun a b => dt (fun a b => (c a b).im) (WP a b)) ≤ (2 * dt y fun a b => (c a b).im) - dt y fun a b => dt y (EEL a b)
  have r (t : ℝ) : rd t t = t ^ 2 := by simp [rd, sq]
  have E (i j : Fin M × Fin M) : HI (fun z : Space × Space => KB 5 0 (z.1 - z.2) * (conj (orbL i.1 z.1 * orbL i.2 z.2) * (orbL j.1 z.1 * orbL j.2 z.2))) (EEL i.1 i.2 j.1 j.2) :=
    HI.cg ⟨E2I (KB 5 0) ((orbL i.1).ip (orbL j.1)) ((orbL i.2).ip (orbL j.2)), EE_okL F i.1.2 i.2.2 j.1.2 j.2.2⟩ (fun z => by simp only [map_mul]; ring) rfl
  have cf := hf.1
  --> cf : Continuous f
  have H := baz (μ := volume) (fun (i : Fin M × Fin M) (z : Space × Space) => orbL i.1 z.1 * orbL i.2 z.2) (fun z => f z) (fun z => UU z.1 z.2) (fun z => KB 5 0 (z.1 - z.2)) (fun i => ⟨x i.1 i.2, y i.1 i.2⟩)
    (fun _ => K5_pos F _) (fun _ => inv_mul_cancel₀ (K5_pos F _).ne') (fun i => Continuous.integrable_of_hasCompactSupport (by fun_prop) (hf.2.comp_left Complex.ofReal_zero).mul_left)
    (fun i j => (E i j).1) (by simp only [r]; /-> ⊢ Integrable (fun y => UU y.1 y.2 * f y ^ 2) volume -/ exact (hf.sq.mul _ (UU_cont F)).I)
  simp only [r, hc, (E _ _).2] at H ⊢
  --> H : 2 * ∑ x_1, rd { re := x ↑x_1.1 ↑x_1.2, im := y ↑x_1.1 ↑x_1.2 } (c ↑x_1.1 ↑x_1.2) - ∑ x_1, ∑ x_2, rd { re := x ↑x_1.1 ↑x_1.2, im := y ↑x_1.1 ↑x_1.2 } ({ re := x ↑x_2.1 ↑x_2.2, im := y ↑x_2.1 ↑x_2.2 } * ↑(EEL ↑x_1.1 ↑x_1.2 ↑x_2.1 ↑x_2.2)) ≤ ∫ (y : Space × Space), UU y.1 y.2 * f y ^ 2
  --> ⊢ ∑ x, ∑ x_1, WP ↑x.1 ↑x.2 ↑x_1.1 ↑x_1.2 * rd (c ↑x.1 ↑x.2) (c ↑x_1.1 ↑x_1.2) ≤ …
  refine le_trans (le_of_eq ?_) ((add_le_add hx hy).trans (le_trans (le_of_eq ?_) H))
  --> ⊢ … = (dt (fun a b => (c a b).re) fun a b => dt (fun a b => (c a b).re) (WP a b)) + dt (fun a b => (c a b).im) fun a b => dt (fun a b => (c a b).im) (WP a b)
  · simp only [dt, sum_range, Fintype.sum_prod_type, mul_sum, ← sum_add_distrib, rd_eq]
    --> ⊢ ∑ x, ∑ x_1, ∑ x_2, ∑ x_3, WP ↑x ↑x_1 ↑x_2 ↑x_3 * ((c ↑x ↑x_1).re * (c ↑x_2 ↑x_3).re + (c ↑x ↑x_1).im * (c ↑x_2 ↑x_3).im) = ∑ x, ∑ x_1, ∑ x_2, ∑ x_3, ((c ↑x ↑x_1).re * ((c ↑x_2 ↑x_3).re * WP ↑x ↑x_1 ↑x_2 ↑x_3) + (c ↑x ↑x_1).im * ((c ↑x_2 ↑x_3).im * WP ↑x ↑x_1 ↑x_2 ↑x_3))
    iterate 4 refine sum_congr rfl fun _ _ => ?_
    --> x✝⁷ : Fin M;  x✝⁶ : x✝⁷ ∈ univ;  x✝⁵ : Fin M;  x✝⁴ : x✝⁵ ∈ univ;  x✝³ : Fin M;  x✝² : x✝³ ∈ univ
    --> x✝¹ : Fin M;  x✝ : x✝¹ ∈ univ
    --> ⊢ WP ↑x✝⁷ ↑x✝⁵ ↑x✝³ ↑x✝¹ * ((c ↑x✝⁷ ↑x✝⁵).re * (c ↑x✝³ ↑x✝¹).re + (c ↑x✝⁷ ↑x✝⁵).im * (c ↑x✝³ ↑x✝¹).im) = (c ↑x✝⁷ ↑x✝⁵).re * ((c ↑x✝³ ↑x✝¹).re * WP ↑x✝⁷ ↑x✝⁵ ↑x✝³ ↑x✝¹) + (c ↑x✝⁷ ↑x✝⁵).im * ((c ↑x✝³ ↑x✝¹).im * WP ↑x✝⁷ ↑x✝⁵ ↑x✝³ ↑x✝¹)
    ring
  --> ⊢ ((2 * dt x fun a b => (c a b).re) - dt x fun a b => dt x (EEL a b)) + ((2 * dt y fun a b => (c a b).im) - dt y fun a b => dt y (EEL a b)) = 2 * ∑ x_1, rd { re := x ↑x_1.1 ↑x_1.2, im := y ↑x_1.1 ↑x_1.2 } (c ↑x_1.1 ↑x_1.2) - ∑ x_1, ∑ x_2, rd { re := x ↑x_1.1 ↑x_1.2, im := y ↑x_1.1 ↑x_1.2 } ({ re := x ↑x_2.1 ↑x_2.2, im := y ↑x_2.1 ↑x_2.2 } * ↑(EEL ↑x_1.1 ↑x_1.2 ↑x_2.1 ↑x_2.2))
  · simp only [dt, sum_range, Fintype.sum_prod_type, mul_sum, rd_eq, Complex.re_mul_ofReal, Complex.im_mul_ofReal, sum_add_distrib, mul_add]; ring
end PartBz

section PartOb
open Numerics
def lc (n : ℕ) (c : ℕ → ℝ) (g : ℕ → SS) : SS := ∑ i ∈ range n, c i • g i
lemma lc_l (B : BF) (n c g f) : B (lc n c g) f = ∑ i ∈ range n, c i * B (g i) f := by simp [lc]
lemma lc_r (B : BF) (n c g f) : B f (lc n c g) = ∑ i ∈ range n, c i * B f (g i) := by simp [lc]
lemma lc_b (B : BF) (n x y f g) : B (lc n x f) (lc n y g) = bf n (fun i j => B (f i) (g j)) x y := by
  rw [lc_l]; simp only [lc_r, mul_sum]; /-> ⊢ ∑ x_1 ∈ range n, ∑ i ∈ range n, x x_1 * (y i * (B (f x_1)) (g i)) = bf n (fun i j => (B (f i)) (g j)) x y -/ exact sum_congr rfl fun _ _ => sum_congr rfl fun _ _ => by ring
lemma sum_lt {E} [AddCommMonoid E] {n m} (h : n ≤ m) (f : ℕ → E) : ∑ i ∈ range m, (if i < n then f i else 0) = ∑ i ∈ range n, f i := by
  rw [← sum_filter]; congr 1; ext; simp; omega
lemma bf_lt {n m} (h : n ≤ m) (a x) : bf m (fun i j => if i < n ∧ j < n then a i j else 0) x x = bf n a x x := by
  simp only [bf, ite_and, mul_ite, ite_mul, mul_zero, zero_mul, sum_ite_irrel, sum_const_zero, sum_lt h]
lemma tri (n) (f : ℕ → ℕ → ℝ) : ∑ i ∈ range n, ∑ j ∈ range n, f i j = ∑ i ∈ range n, (∑ j ∈ range i, (f i j + f j i) + f i i) := by
  induction n with
  | zero => simp
  | succ n ih => simp only [sum_range_succ, sum_add_distrib, ih]; ring
def dg (i : ℕ) : SS := gaS (da i) (P3 (dx i 0) (dx i 1) (dx i 2))
def fL (k a : ℕ) := lc nD (LC k a) dg
def fX (a : ℕ) := lc nD (XC a) dg
def fP (l : ℕ) := lc n0 (PC l) dg
def fF (j : ℕ) := if j < k1 then lc n0 (FC j) dg else pb (j - k1) • dg (n0 + (j - k1))
def FM (k : ℕ) : BF := if k < 3 then PV (KB 1 (NP k)) else if k = 3 then PV VT else AF
lemma dims : n0 = nD + 24 * nrL ∧ NA = n0 + nc ∧ k1 = nX + 2 * M ∧ KA = k1 + nc := ⟨rfl, rfl, rfl, rfl⟩
lemma scr {E} [AddCommMonoid E] {f g : ℕ → E} {n} (h : ∀ i < n, f i = g i) : ∑ i ∈ range n, f i = ∑ i ∈ range n, g i := sum_congr rfl fun i m => h i (mem_range.1 m)
macro "dd" : tactic => `(tactic| (have := dims; omega))
section
variable (F : Facts)
include F
lemma rho_lt {i} (h : i < nD) : rho i < nD := by have := F.ob1.1; unfold rho; /-> this : nD % 12 = 0  ⊢ i / 12 * 12 + (i + 9) % 12 < nD -/ omega
lemma dpot_ok {t i j} (h : t < 8) (a : i < nD) (b : j < nD) (A) : PV (KB t (NP A)) (dg i) (dg j) = dpot t A i j :=
  PV_n (F.ob0 i (by dd)) (F.ob0 j (by dd)) _ _ F t A h
lemma PV_rho {t i j A} (h : t < 8) (a : i < nD) (b : j < nD) (l : A < 9) : PV (KB t (NP (A + 3))) (dg i) (dg j) = PV (KB t (NP A)) (dg (rho i)) (dg (rho j)) := by
  have e : ny (A + 3) = -nz A ∧ nz (A + 3) = ny A := by interval_cases A <;> simp [nz, ny, nh]
  have d (x y z) : d2 x z y = d2 x y z := by unfold d2; /-> ⊢ x * x + z * z + y * y = x * x + y * y + z * z -/ ring
  have n (x y z) : d2 x y (-z) = d2 x z y := by unfold d2; /-> ⊢ x * x + y * y + -z * -z = x * x + z * z + y * y -/ ring
  rw [dpot_ok F h a b, dpot_ok F h (rho_lt F a) (rho_lt F b)]
  --> ⊢ dpot t (A + 3) i j = dpot t A (rho i) (rho j)
  simp only [dpot, pot, F.ob1.2 i a, F.ob1.2 j b, e]
  rw [show -dx i 1 - -dx j 1 = -(dx i 1 - dx j 1) by ring, show (da i * -dx i 1 + da j * -dx j 1) / (da i + da j) - nz A = -((da i * dx i 1 + da j * dx j 1) / (da i + da j) - -nz A) by ring, n, n]
lemma VT_ok {i j} (a : i < nD) (b : j < nD) : V3s i j + V3s (rho i) (rho j) + V3s (rho (rho i)) (rho (rho j)) + V3s (rho (rho (rho i))) (rho (rho (rho j))) = PV VT (dg i) (dg j) := by
  have V {i j} (a : i < nD) (b : j < nD) : V3s i j = ∑ A ∈ range 3, PV (KB 0 (NP A)) (dg i) (dg j) := by
    rw [V3s]; split_ifs <;> rw [V3, if_neg (by omega)] <;> refine scr fun A _ => ?_
    --> h✝ : i < j;  A : ℕ;  x✝ : A < 3  ⊢ dpot 0 A j i = ((PV (KB 0 (NP A))) (dg i)) (dg j)
    · rw [PV_symm, dpot_ok F (by omega) b a]
    --> h✝ : ¬i < j;  A : ℕ;  x✝ : A < 3  ⊢ dpot 0 A i j = ((PV (KB 0 (NP A))) (dg i)) (dg j)
    · rw [dpot_ok F (by omega) a b]
  have a1 := rho_lt F a; have a2 := rho_lt F a1; have b1 := rho_lt F b; have b2 := rho_lt F b1
  --> a1 : rho i < nD;  a2 : rho (rho i) < nD;  b1 : rho j < nD;  b2 : rho (rho j) < nD
  rw [V a b, V a1 b1, V a2 b2, V (rho_lt F a2) (rho_lt F b2)]
  --> ⊢ ∑ A ∈ range 3, ((PV (KB 0 (NP A))) (dg i)) (dg j) + ∑ A ∈ range 3, ((PV (KB 0 (NP A))) (dg (rho i))) (dg (rho j)) + ∑ A ∈ range 3, ((PV (KB 0 (NP A))) (dg (rho (rho i)))) (dg (rho (rho j))) + ∑ A ∈ range 3, ((PV (KB 0 (NP A))) (dg (rho (rho (rho i))))) (dg (rho (rho (rho j)))) = ((PV VT) (dg i)) (dg j)
  have o : 0 < 8 := by omega
  have r0 := fun A h => (PV_rho F (A := A) o a b h).symm
  --> r0 : ∀ A < 9, ((PV (KB 0 (NP A))) (dg (rho i))) (dg (rho j)) = ((PV (KB 0 (NP (A + 3)))) (dg i)) (dg j)
  have r1 := fun A h => (PV_rho F (A := A) o a1 b1 h).symm
  --> r1 : ∀ A < 9, ((PV (KB 0 (NP A))) (dg (rho (rho i)))) (dg (rho (rho j))) = ((PV (KB 0 (NP (A + 3)))) (dg (rho i))) (dg (rho j))
  have r2 := fun A h => (PV_rho F (A := A) o a2 b2 h).symm
  --> r2 : ∀ A < 9, ((PV (KB 0 (NP A))) (dg (rho (rho (rho i))))) (dg (rho (rho (rho j)))) = ((PV (KB 0 (NP (A + 3)))) (dg (rho (rho i)))) (dg (rho (rho j)))
  simp [VT, sum_range_succ, r0, r1, r2]; ring
lemma BH_ok (k a b) : BH k a b + BH k b a = FM k (lc nD (L0 k a) dg) (lc nD (L0 k b) dg) := by
  have sy (f g) : FM k f g = FM k g f := by unfold FM; split_ifs; /-> h✝ : k < 3  ⊢ ((PV (KB 1 (NP k))) f) g = ((PV (KB 1 (NP k))) g) f -/ exacts [PV_symm .., PV_symm .., AF_symm ..]
  have m (i j) (a : i < nD) (b : j ≤ i) : MT k i j = FM k (dg i) (dg j) := by
    have p := F.ob0 i (by dd); have q := F.ob0 j (by dd)
    --> p : 0 < da i;  q : 0 < da j
    rw [MT, if_neg (by omega), FM, VT_ok F a (by omega)]; split_ifs <;>
    simp [dg, VT, AF_ap, PV_n p q _ _ F, KI_n p q, OV_n p q, dpot, ds, dsq]
  rw [lc_b, bf, tri, BH, BH, ← sum_add_distrib]; refine scr fun i hi => ?_
  --> i : ℕ;  hi : i < nD
  --> ⊢ L0 k b i * ML k a i + L0 k a i * ML k b i = ∑ j ∈ range i, (L0 k a i * ((FM k) (dg i)) (dg j) * L0 k b j + L0 k a j * ((FM k) (dg j)) (dg i) * L0 k b i) + L0 k a i * ((FM k) (dg i)) (dg i) * L0 k b i
  simp only [ML, mul_add, mul_sum]; rw [add_add_add_comm, ← sum_add_distrib, m i i hi le_rfl]; congr 1
  --> ⊢ ∑ x ∈ range i, (L0 k b i * (L0 k a x * MT k i x) + L0 k a i * (L0 k b x * MT k i x)) = …
  · exact scr fun j hj => by rw [m i j hi hj.le, sy (dg j)]; /-> j : ℕ;  hj : j < i  ⊢ L0 k b i * (L0 k a j * ((FM k) (dg i)) (dg j)) + L0 k a i * (L0 k b j * ((FM k) (dg i)) (dg j)) = … + L0 k a j * ((FM k) (dg i)) (dg j) * L0 k b i -/ ring
  --> ⊢ L0 k b i * (L0 k a i * ((FM k) (dg i)) (dg i) / 2) + L0 k a i * (L0 k b i * ((FM k) (dg i)) (dg i) / 2) = …
  · ring
lemma BR_ok (k) (h : k < 12) : ∀ a b, BR k a b = PV (KB 1 (NP k)) (fL k a) (fL k b) := by
  induction k using Nat.strong_induction_on with | _ k ih => ?_
  --> ih : ∀ m < k, m < 12 → ∀ (a b : ℕ), BR m a b = ((PV (KB 1 (NP m))) (fL m a)) (fL m b)
  intro a b; rw [BR]; split_ifs with l
  --> a b : ℕ;  l : k < 3  ⊢ BH k a b + BH k b a = ((PV (KB 1 (NP k))) (fL k a)) (fL k b)
  · rw [BH_ok F, FM, if_pos l, fL, fL, show LC k = L0 k from by ext; /-> ⊢ LC k x✝¹ x✝ = L0 k x✝¹ x✝ -/ rw [LC, if_pos l]]
  --> a b : ℕ;  l : ¬k < 3
  --> ⊢ sn (xm a / 2) * sn (xm b / 2) * BR (k - 3) (xq a) (xq b) = ((PV (KB 1 (NP k))) (fL k a)) (fL k b)
  obtain ⟨k, rfl⟩ : ∃ j, k = j + 3 := ⟨k - 3, by omega⟩
  --> ⊢ sn (xm a / 2) * sn (xm b / 2) * BR (k + 3 - 3) (xq a) (xq b) = ((PV (KB 1 (NP (k + 3)))) (fL (k + 3) a)) (fL (k + 3) b)
  have S (f : ℕ → ℝ) : ∑ i ∈ range nD, f (rho i) = ∑ i ∈ range nD, f i := by
    have := F.ob1.1
    --> this : nD % 12 = 0
    refine sum_nbij' rho (fun i => i / 12 * 12 + (i + 3) % 12) ?_ ?_ ?_ ?_ (fun _ _ => rfl) <;> simp only [mem_range, rho] <;> omega
  have L (a i) : LC (k + 3) a i = sn (xm a / 2) * LC k (xq a) (rho i) := by rw [LC, if_neg l]; /-> ⊢ sn (xm a / 2) * LC (k + 3 - 3) (xq a) (rho i) = sn (xm a / 2) * LC k (xq a) (rho i) -/ rfl
  rw [Nat.add_sub_cancel, ih k (by omega) (by omega)]; simp only [fL, lc_b, bf]
  --> ⊢ sn (xm a / 2) * sn (xm b / 2) * ∑ x ∈ range nD, ∑ x_1 ∈ range nD, LC k (xq a) x * ((PV (KB 1 (NP k))) (dg x)) (dg x_1) * LC k (xq b) x_1 = ∑ x ∈ range nD, ∑ x_1 ∈ range nD, LC (k + 3) a x * ((PV (KB 1 (NP (k + 3)))) (dg x)) (dg x_1) * LC (k + 3) b x_1
  rw [← S, mul_sum]; refine scr fun i hi => ?_
  --> i : ℕ;  hi : i < nD
  --> ⊢ sn (xm a / 2) * sn (xm b / 2) * ∑ x ∈ range nD, LC k (xq a) (rho i) * ((PV (KB 1 (NP k))) (dg (rho i))) (dg x) * LC k (xq b) x = ∑ x ∈ range nD, LC (k + 3) a i * ((PV (KB 1 (NP (k + 3)))) (dg i)) (dg x) * LC (k + 3) b x
  rw [← S, mul_sum]; refine scr fun j hj => ?_
  --> j : ℕ;  hj : j < nD
  --> ⊢ sn (xm a / 2) * sn (xm b / 2) * (LC k (xq a) (rho i) * ((PV (KB 1 (NP k))) (dg (rho i))) (dg (rho j)) * LC k (xq b) (rho j)) = LC (k + 3) a i * ((PV (KB 1 (NP (k + 3)))) (dg i)) (dg j) * LC (k + 3) b j
  rw [L, L, PV_rho F (by omega) hi hj (by omega)]; /-> ⊢ … = sn (xm a / 2) * LC k (xq a) (rho i) * ((PV (KB 1 (NP k))) (dg (rho i))) (dg (rho j)) * (sn (xm b / 2) * LC k (xq b) (rho j)) -/ ring
lemma SX_ok {i} (h : i < NA) (a) : SX i a = OV (fX a) (dg i) := by
  rw [fX, lc_l]; /-> ⊢ SX i a = ∑ i_1 ∈ range nD, XC a i_1 * (OV (dg i_1)) (dg i) -/ exact scr fun j hj => by rw [dg, dg, OV_n (F.ob0 j (by dd)) (F.ob0 i h), dsq]; /-> j : ℕ;  hj : j < nD  ⊢ XC a j * SM i j = XC a j * ovl (da j) (da i) (d2 ((P3 (dx j 0) (dx j 1) (dx j 2)).ofLp 0 - (P3 (dx i 0) (dx i 1) (dx i 2)).ofLp 0) ((P3 (dx j 0) (dx j 1) (dx j 2)).ofLp 1 - (P3 (dx i 0) (dx i 1) (dx i 2)).ofLp 1) ((P3 (dx j 0) (dx j 1) (dx j 2)).ofLp 2 - (P3 (dx i 0) (dx i 1) (dx i 2)).ofLp 2)) -/ rfl
lemma SX_lc {n} (h : n ≤ NA) (a) (c : ℕ → ℝ) : ∑ i ∈ range n, c i * SX i a = OV (fX a) (lc n c dg) := by
  rw [lc_r]; /-> ⊢ ∑ i ∈ range n, c i * SX i a = ∑ i ∈ range n, c i * (OV (fX a)) (dg i) -/ exact scr fun i hi => by rw [SX_ok F (by omega)]
lemma B1_ok {j} (h : j < KA) (a) : B1 j a = OV (fX a) (fF j) := by
  unfold B1 fF; split_ifs
  --> h✝ : j < k1  ⊢ ∑ i ∈ range n0, FC j i * SX i a = (OV (fX a)) (lc n0 (FC j) dg)
  · exact SX_lc F (by dd) ..
  --> h✝ : ¬j < k1  ⊢ pb (j - k1) * SX (n0 + (j - k1)) a = (OV (fX a)) (pb (j - k1) • dg (n0 + (j - k1)))
  · rw [SX_ok F (by dd), map_smul]; /-> ⊢ pb (j - k1) * (OV (fX a)) (dg (n0 + (j - k1))) = pb (j - k1) • (OV (fX a)) (dg (n0 + (j - k1))) -/ rfl
lemma GG_ok {i j} (hi : i < KA) (hj : j < KA) : GG (max i j) (min i j) = FV GW (fF i) (fF j) := by
  have T {i j} (a : i < NA) (b : j ≤ i) : Numerics.GT i j = FV GW (dg i) (dg j) := by
    rw [Numerics.GT, if_neg (by omega), dg, dg, FV_n F (F.ob0 i a) (F.ob0 j (by omega)), dsq]; /-> ⊢ grn (da i) (da j) (ds i j) = grn (da i) (da j) (d2 ((P3 (dx i 0) (dx i 1) (dx i 2)).ofLp 0 - (P3 (dx j 0) (dx j 1) (dx j 2)).ofLp 0) ((P3 (dx i 0) (dx i 1) (dx i 2)).ofLp 1 - (P3 (dx j 0) (dx j 1) (dx j 2)).ofLp 1) ((P3 (dx i 0) (dx i 1) (dx i 2)).ofLp 2 - (P3 (dx j 0) (dx j 1) (dx j 2)).ofLp 2)) -/ rfl
  have G {i} (h : i < NA) (a) : GF i a = FV GW (dg i) (lc n0 (FC a) dg) := by
    rw [lc_r]; refine scr fun j hj => ?_
    --> hj✝ : j✝ < KA;  hj : j < n0  ⊢ FC a j * GT (max i j) (min i j) = FC a j * ((FV GW) (dg i)) (dg j)
    rw [T (by dd) (by omega)]; /-> ⊢ FC a j * ((FV GW) (dg (max i j))) (dg (min i j)) = FC a j * ((FV GW) (dg i)) (dg j) -/ rcases le_total i j with l | l <;> simp only [max_eq_left, max_eq_right, min_eq_left, min_eq_right, l, FV_symm]
  wlog l : j ≤ i
  --> this : Facts → ∀ {i j : ℕ}, i < KA → j < KA → (∀ {i j : ℕ}, i < NA → j ≤ i → GT i j = ((FV GW) (dg i)) (dg j)) → (∀ {i : ℕ}, i < NA → ∀ (a : ℕ), GF i a = ((FV GW) (dg i)) (lc n0 (FC a) dg)) → j ≤ i → GG (max i j) (min i j) = ((FV GW) (fF i)) (fF j)
  --> l : ¬j ≤ i
  · rw [max_comm, min_comm, FV_symm]; /-> ⊢ GG (max j i) (min j i) = ((FV GW) (fF j)) (fF i) -/ exact this F hj hi T G (by omega)
  --> l : j ≤ i
  rw [max_eq_left l, min_eq_right l, GG, if_neg (by omega), fF, fF]; split_ifs
  --> h✝¹ : i < k1;  h✝ : j < k1
  --> ⊢ ∑ l ∈ range n0, FC i l * GF l j = ((FV GW) (lc n0 (FC i) dg)) (lc n0 (FC j) dg)
  · rw [lc_l]; /-> ⊢ ∑ l ∈ range n0, FC i l * GF l j = ∑ i_1 ∈ range n0, FC i i_1 * ((FV GW) (dg i_1)) (lc n0 (FC j) dg) -/ exact scr fun k hk => by rw [G (by dd)]
  --> h✝¹ : i < k1;  h✝ : ¬j < k1
  --> ⊢ ∑ l ∈ range n0, FC i l * GF l j = ((FV GW) (lc n0 (FC i) dg)) (pb (j - k1) • dg (n0 + (j - k1)))
  · omega
  --> h✝¹ : ¬i < k1;  h✝ : j < k1
  --> ⊢ pb (i - k1) * GF (n0 + (i - k1)) j = ((FV GW) (pb (i - k1) • dg (n0 + (i - k1)))) (lc n0 (FC j) dg)
  · rw [G (by dd)]; /-> ⊢ pb (i - k1) * ((FV GW) (dg (n0 + (i - k1)))) (lc n0 (FC j) dg) = … -/ simp
  --> h✝¹ : ¬i < k1;  h✝ : ¬j < k1
  --> ⊢ pb (i - k1) * (pb (j - k1) * GT (n0 + (i - k1)) (n0 + (j - k1))) = ((FV GW) (pb (i - k1) • dg (n0 + (i - k1)))) (pb (j - k1) • dg (n0 + (j - k1)))
  · rw [T (by dd) (by omega)]; simp; /-> ⊢ pb (i - k1) * (pb (j - k1) * ((FV GW) (dg (n0 + (i - k1)))) (dg (n0 + (j - k1)))) = pb (j - k1) * (pb (i - k1) * ((FV GW) (dg (n0 + (i - k1)))) (dg (n0 + (j - k1)))) -/ ring
lemma fP_ok {a} (h : a < M) (x) : (orbL a x).re = fP a x ∧ (orbL a x).im = fP (M + a) x := by
  have this (l) (e : l % M = a) : fP l = ∑ j ∈ range (nnL a), ∑ s ∈ range 12, ∑ e ∈ range 2, (ccL a j * ((if l < M then CO (omL a * anL (rgL a j) s) else SI (omL a * anL (rgL a j) s)) * sn (rpL (rgL a j) * e))) • pgL (rgL a j) s e := by
    simp only [fP, lc, PC, e, sum_smul]
    --> ⊢ ∑ x ∈ range n0, ∑ x_1 ∈ range (nnL a), ∑ x_2 ∈ range 12, ∑ i ∈ range 2, (if x = nD + (24 * rgL a x_1 + 2 * x_2 + i) then ccL a x_1 * ((if l < M then CO (omL a * Numerics.anL (rgL a x_1) x_2) else SI (omL a * Numerics.anL (rgL a x_1) x_2)) * sn (rpL (rgL a x_1) * i)) else 0) • dg x = …
    rw [sum_comm]; refine sum_congr rfl fun j m => ?_
    --> j : ℕ;  m : j ∈ range (nnL a)
    --> ⊢ ∑ x ∈ range n0, ∑ x_1 ∈ range 12, ∑ i ∈ range 2, (if x = nD + (24 * rgL a j + 2 * x_1 + i) then ccL a j * ((if l < M then CO (omL a * Numerics.anL (rgL a j) x_1) else SI (omL a * Numerics.anL (rgL a j) x_1)) * sn (rpL (rgL a j) * i)) else 0) • dg x = …
    rw [sum_comm]; refine scr fun s hs => ?_
    --> s : ℕ;  hs : s < 12
    --> ⊢ ∑ x ∈ range n0, ∑ i ∈ range 2, (if x = nD + (24 * rgL a j + 2 * s + i) then ccL a j * (… * sn (rpL (rgL a j) * i)) else 0) • dg x = ∑ e ∈ range 2, (ccL a j * ((if l < M then CO (omL a * Numerics.anL (rgL a j) s) else SI (omL a * Numerics.anL (rgL a j) s)) * sn (rpL (rgL a j) * e))) • pgL (rgL a j) s e
    rw [sum_comm]; refine scr fun e he => ?_
    --> e : ℕ;  he : e < 2
    --> ⊢ ∑ x ∈ range n0, (if x = nD + (24 * rgL a j + 2 * s + e) then ccL a j * … else 0) • dg x = (ccL a j * ((if l < M then CO (omL a * Numerics.anL (rgL a j) s) else SI (omL a * Numerics.anL (rgL a j) s)) * sn (rpL (rgL a j) * e))) • pgL (rgL a j) s e
    have := (rg_okL F h m).1
    --> this : rgL a j < nrL
    generalize rgL a j = u at *
    --> u : ℕ;  this : u < nrL
    --> ⊢ ∑ x ∈ range n0, (if x = nD + (24 * u + 2 * s + e) then ccL a j * ((if l < M then CO (omL a * Numerics.anL u s) else SI (omL a * Numerics.anL u s)) * sn (rpL u * e)) else 0) • dg x = (ccL a j * ((if l < M then CO (omL a * Numerics.anL u s) else SI (omL a * Numerics.anL u s)) * sn (rpL u * e))) • pgL u s e
    have b : nD + (24 * u + 2 * s + e) < n0 := by dd
    have : (24 * u + 2 * s + e) / 24 = u ∧ (24 * u + 2 * s + e) % 2 = e ∧ (24 * u + 2 * s + e) / 2 % 12 = s := by omega
    simp only [ite_smul, zero_smul, sum_ite_eq', mem_range, b, if_true, dg, da, dx, Nat.add_sub_cancel_left, this, (Nat.le_add_right _ _).not_gt, if_false]; /-> ⊢ … • gaS (raL u) (P3 (gxL u e) (if 1 = 0 then gxL u e else gyL u s) (if 2 = 0 then gxL u e else if 2 = 1 then gyL u s else gzL u s)) = (ccL a j * ((if l < M then CO (omL a * Numerics.anL u s) else SI (omL a * Numerics.anL u s)) * sn (rpL u * e))) • pgL u s e -/ rfl
  rw [this a (Nat.mod_eq_of_lt h), this (M + a) (by simp [Nat.mod_eq_of_lt h])]
  simp only [orbL, B_eqL, GsL, mthL, SchwartzMap.sum_apply, SchwartzMap.smul_apply, smul_eq_mul, mul_sum, cx_ap, CO, SI]; simp [h, mul_assoc]
lemma resid (A) (χ f η : SS) : 2 * ft * (PV (KB 0 A) χ η - OV f η) ≤ ft ^ 2 * PV (KB 0 A) η η + PV (KB 0 A) χ χ - 2 * OV χ f + PV (KB 1 A) f f := by
  simp only [PV_ap, OV, ← integral_const_mul, mul_sub]
  --> ⊢ (∫ (a : Space), 2 * ft * ((KB 0 A) a * (χ a * η a))) - ∫ (a : Space), 2 * ft * (1 a * (f a * η a)) ≤ (((∫ (a : Space), ft ^ 2 * ((KB 0 A) a * (η a * η a))) + ∫ (x : Space), (KB 0 A) x * (χ x * χ x)) - ∫ (a : Space), 2 * (1 a * (χ a * f a))) + ∫ (x : Space), (KB 1 A) x * (f x * f x)
  have I (c : ℝ) (w f g) := (Imul w f g).const_mul c
  --> I : ∀ (c : ℝ) (w : BB) (f g : SS), Integrable (fun x => c * (w x * (f x * g x))) volume
  rw [← integral_sub (I ..) (I ..), ← integral_add (I ..) (Imul ..), ← integral_sub ((I ..).fun_add (Imul ..)) (I ..), ← integral_add (((I ..).fun_add (Imul ..)).sub' (I ..)) (Imul ..)]
  --> ⊢ ∫ (a : Space), 2 * ft * ((KB 0 A) a * (χ a * η a)) - 2 * ft * (1 a * (f a * η a)) ≤ ∫ (a : Space), ft ^ 2 * ((KB 0 A) a * (η a * η a)) + (KB 0 A) a * (χ a * χ a) - 2 * (1 a * (χ a * f a)) + (KB 1 A) a * (f a * f a)
  refine integral_mono ((I ..).sub (I ..)) ((((I ..).add (Imul ..)).sub (I ..)).add (Imul ..)) fun x => ?_
  --> x : Space
  --> ⊢ 2 * ft * ((KB 0 A) x * (χ x * η x)) - 2 * ft * (1 x * (f x * η x)) ≤ ft ^ 2 * ((KB 0 A) x * (η x * η x)) + (KB 0 A) x * (χ x * χ x) - 2 * (1 x * (χ x * f x)) + (KB 1 A) x * (f x * f x)
  simp only [KB_ap F 0, KB_ap F 1, BoundedContinuousFunction.coe_one, Pi.one_apply]
  --> ⊢ 2 * ft * (KS 0 (‖x - A‖ ^ 2) * (χ x * η x)) - 2 * ft * (1 * (f x * η x)) ≤ ft ^ 2 * (KS 0 (‖x - A‖ ^ 2) * (η x * η x)) + KS 0 (‖x - A‖ ^ 2) * (χ x * χ x) - 2 * (1 * (χ x * f x)) + KS 1 (‖x - A‖ ^ 2) * (f x * f x)
  have r := rad F ‖x - A‖
  --> r : Rad ‖x - A‖
  apply le_of_mul_le_mul_left _ r.vp
  --> ⊢ KS 0 (‖x - A‖ ^ 2) * (… - 2 * ft * (1 * (f x * η x))) ≤ KS 0 (‖x - A‖ ^ 2) * (… + KS 1 (‖x - A‖ ^ 2) * (f x * f x))
  linear_combination sq_nonneg (KS 0 (‖x - A‖ ^ 2) * (ft * η x - χ x) + f x) + f x ^ 2 * r.vf
lemma one_real (ψ : SS) : bf (2 * M) HH (fun l => OV (fP l) ψ) (fun l => OV (fP l) ψ) ≤ AF ψ ψ - PV VT ψ ψ := by
  have BA (a b) : BL 13 a b = AF (fX a) (fX b) := BH_ok F 4 a b
  have BV (a b) : BL 12 a b = PV VT (fX a) (fX b) := BH_ok F 3 a b
  obtain ⟨c, hc⟩ := psd_surj (by norm_num) F.ob2 fun j => AF ψ (fX j)
  --> c : ℕ → ℝ;  hc : ∀ j ∈ range nX, ∑ i ∈ range nX, c i * BL 13 i j = (AF ψ) (fX j)
  obtain ⟨χ, hχ⟩ : ∃ χ, lc nX c fX = χ := ⟨_, rfl⟩
  obtain ⟨η, rfl⟩ : ∃ η, ψ = χ + η := ⟨ψ - χ, by simp⟩
  --> ⊢ (bf (2 * M) HH (fun l => (OV (fP l)) (χ + η)) fun l => (OV (fP l)) (χ + η)) ≤ (AF (χ + η)) (χ + η) - ((PV VT) (χ + η)) (χ + η)
  have O (d) : AF η (lc nX d fX) = 0 := by
    rw [lc_r]; refine sum_eq_zero fun j m => ?_
    --> j : ℕ;  m : j ∈ range nX  ⊢ d j * (AF η) (fX j) = 0
    have := hc j m; simp only [BA] at this; rw [← lc_l, hχ] at this; simp at this; /-> this : (AF η) (fX j) = 0 -/ simp [this]
  obtain ⟨u, u0, u1, u2⟩ : ∃ u : ℕ → ℝ, (∀ i ∈ range nX, u i = c i) ∧ (∀ l < 2 * M, u (nX + l) = OV (fP l) η) ∧ ∀ t, u (k1 + t) = OV (gaS (pa t) (PP t)) η :=
    ⟨fun i => if i < nX then c i else if i < k1 then OV (fP (i - nX)) η else OV (gaS (pa (i - k1)) (PP (i - k1))) η, fun i m => if_pos (mem_range.1 m),
      fun l h => by simp [k1, h], fun t => by dsimp only; rw [if_neg (by dd)]; /-> t : ℕ  ⊢ (if k1 + t < k1 then (OV (fP (k1 + t - nX))) η else (OV (gaS (pa (k1 + t - k1)) (PP (k1 + t - k1)))) η) = (OV (gaS (pa t) (PP t))) η -/ simp⟩
  have P : 0 ≤ bf _ _ _ _ := F.ob3 u
  --> P : 0 ≤ bf KA (fun i j => (((if i < nX ∧ j < nX then Q0 i j else 0) + if i < k1 ∧ j < k1 then 2 * ∑ l ∈ range (2 * M), ZZ l i * LA l j - ∑ l ∈ range (2 * M), YY l i * HY l j else 0) + if i = j then if i < k1 then 0 else pb (i - k1) else 0) - (GG (max i j) (min i j) - ∑ a ∈ range nX, B1 i a * B2 j a) / fe) u u
  rw [bf_sub, bf_add, bf_add, bf_div, bf_lt (by dd), bf_lt (by dd), bf_sub, bf_sub, bf_mul, bf_diag, bf_cong u0 u0] at P
  --> P : 0 ≤ bf nX Q0 c c + (2 * bf k1 (fun i j => …) u u - bf k1 (fun i j => …) u u) + ∑ i ∈ range KA, (if i < k1 then 0 else pb (i - k1)) * u i ^ 2 - (bf KA (fun i j => GG (max i j) (min i j)) u u - bf KA (fun i j => ∑ a ∈ range nX, B1 i a * B2 j a) u u) / fe
  let f (k) := lc nX c (fL k)
  have ft_ (a) : lc nD (FTOT a) dg = ∑ k ∈ range 12, fL k a := by simp only [fL, lc, FTOT, sum_smul]; /-> ⊢ ∑ i ∈ range nD, ∑ i_1 ∈ range 12, LC i_1 a i • dg i = ∑ k ∈ range 12, ∑ i ∈ range nD, LC k a i • dg i -/ rw [sum_comm]
  have e0 : bf nX Q0 c c = AF χ χ - PV VT χ χ - (PV VT χ χ - 2 * ∑ k ∈ range 12, OV χ (f k) + ∑ k ∈ range 12, PV (KB 1 (NP k)) (f k) (f k)) / ft := by
    have : ∑ k ∈ range 12, bf nX (BL k) c c = ∑ k ∈ range 12, PV (KB 1 (NP k)) (f k) (f k) := scr fun k h => by
      --> k : ℕ;  h : k < 12  ⊢ bf nX (BL k) c c = ((PV (KB 1 (NP k))) (f k)) (f k)
      rw [lc_b]; /-> ⊢ bf nX (BL k) c c = bf nX (fun i j => ((PV (KB 1 (NP k))) (fL k i)) (fL k j)) c c -/ exact bf_cm fun _ _ _ _ => by rw [BL, if_pos h, BR_ok F k h]
    unfold Q0; simp only [SX_lc F (by dd : nD ≤ NA), ft_, map_sum, BA, BV]
    --> ⊢ bf nX (fun a b => (AF (fX a)) (fX b) - ((PV VT) (fX a)) (fX b) - (((PV VT) (fX a)) (fX b) - 2 * ∑ x ∈ range 12, (OV (fX a)) (fL x b) + ∑ k ∈ range 12, BL k a b) / ft) c c = …
    rw [bf_sub, bf_sub, bf_div, bf_add, bf_sub, bf_mul, bf_sum, bf_sum, this]; /-> ⊢ bf nX (fun a b => (AF (fX a)) (fX b)) c c - bf nX (fun a b => ((PV VT) (fX a)) (fX b)) c c - (bf nX (fun a b => ((PV VT) (fX a)) (fX b)) c c - 2 * ∑ k ∈ range 12, bf nX (fun a b => (OV (fX a)) (fL k b)) c c + …) / ft = (AF χ) χ - ((PV VT) χ) χ - (((PV VT) χ) χ - 2 * ∑ k ∈ range 12, (OV χ) (f k) + ∑ k ∈ range 12, ((PV (KB 1 (NP k))) (f k)) (f k)) / ft -/ simp only [← hχ, f, lc_b]
  have Z {l} (h : l < 2 * M) : ∑ j ∈ range k1, u j * ZZ l j = OV (fP l) η := by simp [ZZ, k1, h, u1 l h]
  have Y (l) (m : l ∈ range (2 * M)) : ∑ j ∈ range k1, u j * YY l j = OV (fP l) (χ + η) := by
    simp only [YY, mul_add, sum_add_distrib, Z (mem_range.1 m), mul_ite, mul_zero, sum_lt (by dd : nX ≤ k1), SX_lc F (by dd : n0 ≤ NA), map_add]
    --> ⊢ ∑ i ∈ range nX, u i * (OV (fX i)) (lc n0 (PC l) dg) + (OV (fP l)) η = (OV (fP l)) χ + (OV (fP l)) η
    rw [OV_symm _ χ, ← hχ, lc_l]; congr 1; /-> ⊢ ∑ i ∈ range nX, u i * (OV (fX i)) (lc n0 (PC l) dg) = ∑ i ∈ range nX, c i * (OV (fX i)) (fP l) -/ exact sum_congr rfl fun j m => by rw [u0 j m]; /-> j : ℕ;  m : j ∈ range nX  ⊢ c j * (OV (fX j)) (lc n0 (PC l) dg) = c j * (OV (fX j)) (fP l) -/ rfl
  have e1 := (bf_comp k1 (2 * M) HH YY u).trans (bf_cong Y Y)
  --> e1 : bf k1 (fun i j => ∑ l ∈ range (2 * M), YY l i * ∑ m ∈ range (2 * M), HH l m * YY m j) u u = bf (2 * M) HH (fun i => (OV (fP i)) (χ + η)) fun i => (OV (fP i)) (χ + η)
  have e2 : ∑ i ∈ range KA, (if i < k1 then 0 else pb (i - k1)) * u i ^ 2 = ∑ t ∈ range nc, pb t * OV (gaS (pa t) (PP t)) η ^ 2 := by
    rw [KA, sum_range_add, sum_eq_zero fun i m => by simp [mem_range.1 m]]; /-> ⊢ 0 + ∑ x ∈ range nc, (if k1 + x < k1 then 0 else pb (k1 + x - k1)) * u (k1 + x) ^ 2 = … -/ simp [u2]
  obtain ⟨Φ, hΦ⟩ : ∃ Φ, lc KA u fF = Φ := ⟨_, rfl⟩
  have e3 : bf KA (fun i j => GG (max i j) (min i j)) u u = FV GW Φ Φ := by rw [← hΦ, lc_b]; /-> ⊢ bf KA (fun i j => GG (max i j) (min i j)) u u = bf KA (fun i j => ((FV GW) (fF i)) (fF j)) u u -/ exact bf_cm fun i a j b => GG_ok F a b
  obtain ⟨ξ, hξ⟩ : ∃ ξ, lc nX (fun a => OV (fX a) Φ) fX = ξ := ⟨_, rfl⟩
  have e4 : bf KA (fun i j => ∑ a ∈ range nX, B1 i a * B2 j a) u u = 2 * OV ξ Φ - AF ξ ξ := by
    have b (a) : ∑ i ∈ range KA, u i * B1 i a = OV (fX a) Φ := by rw [← hΦ, lc_r]; /-> ⊢ ∑ i ∈ range KA, u i * B1 i a = ∑ i ∈ range KA, u i * (OV (fX a)) (fF i) -/ exact scr fun i h => by rw [B1_ok F h]
    rw [bf_sum, ← hξ, lc_l, lc_l, mul_sum, ← sum_sub_distrib]; refine scr fun a _ => ?_
    --> a : ℕ;  x✝ : a < nX
    --> ⊢ bf KA (fun i j => B1 i a * B2 j a) u u = 2 * ((OV (fX a)) Φ * (OV (fX a)) Φ) - (OV (fX a)) Φ * (AF (fX a)) (lc nX (fun a => (OV (fX a)) Φ) fX)
    rw [bf_one, lc_r]; simp only [B2, mul_sub, sum_sub_distrib, ssw, mul_left_comm _ (2 : ℝ), ← mul_sum, b]; /-> ⊢ 2 * ((OV (fX a)) Φ * (OV (fX a)) Φ) - (OV (fX a)) Φ * ∑ x ∈ range nX, BL 13 a x * (OV (fX x)) Φ = 2 * ((OV (fX a)) Φ * (OV (fX a)) Φ) - (OV (fX a)) Φ * ∑ i ∈ range nX, (OV (fX i)) Φ * (AF (fX a)) (fX i) -/ simp only [BA, mul_comm (AF _ _)]
  have e5 : OV Φ η = ∑ k ∈ range 12, OV (f k) η + bf k1 (fun i j => ∑ l ∈ range (2 * M), ZZ l i * LA l j) u u + ∑ t ∈ range nc, pb t * OV (gaS (pa t) (PP t)) η ^ 2 := by
    rw [← hΦ, lc_l, KA, sum_range_add]; congr 1; swap
    --> ⊢ ∑ x ∈ range nc, u (k1 + x) * (OV (fF (k1 + x))) η = ∑ t ∈ range nc, pb t * (OV (gaS (pa t) (PP t))) η ^ 2
    · refine scr fun t _ => ?_
      --> t : ℕ;  x✝ : t < nc  ⊢ u (k1 + t) * (OV (fF (k1 + t))) η = pb t * (OV (gaS (pa t) (PP t))) η ^ 2
      have : ¬n0 + t < nD := by dd
      simp [fF, u2, dg, da, dx, this, PP]; /-> ⊢ (OV (gaS (pa t) (P3 (px t 0) (px t 1) (px t 2)))) η * (pb t * (OV (gaS (pa t) (P3 (px t 0) (px t 1) (px t 2)))) η) = pb t * (OV (gaS (pa t) (P3 (px t 0) (px t 1) (px t 2)))) η ^ 2 -/ ring
    --> ⊢ ∑ x ∈ range k1, u x * (OV (fF x)) η = …
    have this (j) (h : j < k1) : fF j = (if j < nX then lc nD (FTOT j) dg else 0) + lc (2 * M) (LA · j) fP := by
      simp only [fF, h, if_true, lc, fP, FC, add_smul, sum_add_distrib, ite_and, ite_smul, zero_smul, sum_ite_irrel, sum_const_zero, sum_lt (by dd : nD ≤ n0), sum_smul, smul_sum, mul_smul]
      --> ⊢ (if j < nX then ∑ i ∈ range nD, FTOT j i • dg i else 0) + ∑ x ∈ range n0, ∑ x_1 ∈ range (2 * M), LA x_1 j • PC x_1 x • dg x = (if j < nX then ∑ i ∈ range nD, FTOT j i • dg i else 0) + ∑ i ∈ range (2 * M), ∑ x ∈ range n0, LA i j • PC i x • dg x
      rw [sum_comm]
    trans ∑ j ∈ range k1, ((if j < nX then u j * OV (lc nD (FTOT j) dg) η else 0) + u j * ∑ l ∈ range (2 * M), OV (fP l) η * LA l j)
    --> ⊢ ∑ x ∈ range k1, u x * (OV (fF x)) η = ∑ j ∈ range k1, ((if j < nX then u j * (OV (lc nD (FTOT j) dg)) η else 0) + u j * ∑ l ∈ range (2 * M), (OV (fP l)) η * LA l j)
    · refine scr fun j h => ?_
      --> j : ℕ;  h : j < k1  ⊢ u j * (OV (fF j)) η = … + …
      rw [this j h, map_add, LinearMap.add_apply, lc_l _ (2 * M)]; /-> ⊢ u j * ((OV (if j < nX then lc nD (FTOT j) dg else 0)) η + ∑ i ∈ range (2 * M), LA i j * (OV (fP i)) η) = … -/ split_ifs <;> simp [mul_add, mul_comm]
    --> ⊢ ∑ j ∈ range k1, ((if j < nX then u j * (OV (lc nD (FTOT j) dg)) η else 0) + u j * ∑ l ∈ range (2 * M), (OV (fP l)) η * LA l j) = …
    rw [sum_add_distrib, sum_lt (by dd), ssw, bf_sum]; congr 1
    --> ⊢ ∑ i ∈ range nX, u i * (OV (lc nD (FTOT i) dg)) η = ∑ k ∈ range 12, (OV (f k)) η
    · simp only [ft_, f, lc_l, LinearMap.map_sum₂, mul_sum]; rw [sum_comm]; /-> ⊢ ∑ y ∈ range 12, ∑ x ∈ range nX, u x * (OV (fL y x)) η = ∑ x ∈ range 12, ∑ i ∈ range nX, c i * (OV (fL x i)) η -/ exact scr fun _ _ => sum_congr rfl fun j m => by rw [u0 j m]
    --> ⊢ ∑ k ∈ range (2 * M), (OV (fP k)) η * ∑ j ∈ range k1, u j * LA k j = ∑ k ∈ range (2 * M), bf k1 (fun i j => ZZ k i * LA k j) u u
    · exact scr fun l h => by rw [bf_one, Z h]
  simp only [HY] at P
  --> P : 0 ≤ bf nX Q0 c c + (… - bf k1 (fun i j => ∑ l ∈ range (2 * M), YY l i * ∑ k ∈ range (2 * M), HH l k * YY k j) u u) + … - …
  rw [e0, e1, e2, e3, e4] at P
  --> P : 0 ≤ (AF χ) χ - ((PV VT) χ) χ - (((PV VT) χ) χ - 2 * ∑ k ∈ range 12, (OV χ) (f k) + ∑ k ∈ range 12, ((PV (KB 1 (NP k))) (f k)) (f k)) / ft + (… - bf (2 * M) HH (fun i => (OV (fP i)) (χ + η)) fun i => (OV (fP i)) (χ + η)) + ∑ t ∈ range nc, pb t * (OV (gaS (pa t) (PP t))) η ^ 2 - (((FV GW) Φ) Φ - (2 * (OV ξ) Φ - (AF ξ) ξ)) / fe
  have R := sum_le_sum (s := range 12) fun k _ => resid F (NP k) χ (f k) η
  --> R : ∑ i ∈ range 12, 2 * ft * (((PV (KB 0 (NP i))) χ) η - (OV (f i)) η) ≤ ∑ i ∈ range 12, (ft ^ 2 * ((PV (KB 0 (NP i))) η) η + ((PV (KB 0 (NP i))) χ) χ - 2 * (OV χ) (f i) + ((PV (KB 1 (NP i))) (f i)) (f i))
  have V (f g) : ∑ k ∈ range 12, PV (KB 0 (NP k)) f g = PV VT f g := by simp [VT]
  simp only [sum_add_distrib, sum_sub_distrib, ← mul_sum, V] at R
  --> R : 2 * ft * (((PV VT) χ) η - ∑ x ∈ range 12, (OV (f x)) η) ≤ ft ^ 2 * ((PV VT) η) η + ((PV VT) χ) χ - 2 * ∑ i ∈ range 12, (OV χ) (f i) + ∑ x ∈ range 12, ((PV (KB 1 (NP x))) (f x)) (f x)
  have G := green_n F Φ (fe • η + ξ)
  --> G : 2 * (OV Φ) (fe • η + ξ) ≤ (AF (fe • η + ξ)) (fe • η + ξ) + ((FV GW) Φ) Φ
  have o1 : AF η ξ = 0 := hξ ▸ O _
  have o2 : AF η χ = 0 := hχ ▸ O _
  obtain ⟨pe, pt, -⟩ := F.oct0
  --> pe : 0 < fe;  pt : 0 < ft
  simp only [map_add, map_smul, LinearMap.add_apply, LinearMap.smul_apply, smul_eq_mul, AF_symm _ η, o1, o2, OV_symm Φ ξ, PV_symm _ η χ] at G P ⊢
  --> G : 2 * (fe * (OV Φ) η + (OV ξ) Φ) ≤ fe * (fe * (AF η) η + 0) + (fe * 0 + (AF ξ) ξ) + ((FV GW) Φ) Φ
  --> P : 0 ≤ … + (… - bf (2 * M) HH (fun i => (OV (fP i)) χ + (OV (fP i)) η) fun i => (OV (fP i)) χ + (OV (fP i)) η) + … - …
  --> ⊢ (bf (2 * M) HH (fun l => (OV (fP l)) χ + (OV (fP l)) η) fun l => (OV (fP l)) χ + (OV (fP l)) η) ≤ (AF χ) χ + 0 + (0 + (AF η) η) - (((PV VT) χ) χ + ((PV VT) χ) η + (((PV VT) χ) η + ((PV VT) η) η))
  linear_combination (norm := skip) P + crude F η + ft⁻¹ * R + fe⁻¹ * G - 2 * e5
  apply le_of_eq; field_simp; ring
theorem one_body (f : SS) : ∑ i : Fin M, ∑ j : Fin M, S1 i j * rd (∫ x, conj (orbL i x) * f x) (∫ x, conj (orbL j x) * f x) ≤ alp * KI f f + PV (kap • 1 - VT) f f := by
  have this (a : Fin M) : ∫ x, conj (orbL a x) * f x = ⟨OV (fP a) f, -OV (fP (M + a)) f⟩ := by
    have I : Integrable fun x => conj (orbL a x) * f x := (orbL a).ip (cx f)
    refine Complex.ext ((integral_re I).symm.trans ?_) ((integral_im I).symm.trans ?_) <;> simp [fP_ok F a.2, OV_ap, integral_neg]
  refine le_trans (le_of_eq ?_) ((one_real F f).trans (le_of_eq (by simp [AF_ap, OV]; /-> ⊢ alp * (KI f) f + kap * ((PV 1) f) f - ((PV VT) f) f = alp * (KI f) f + (kap * ((PV 1) f) f - ((PV VT) f) f) -/ ring)))
  --> ⊢ … = bf (2 * M) HH (fun l => (OV (fP l)) f) fun l => (OV (fP l)) f
  simp only [this, bf, two_mul, sum_range_add]; simp [sum_range, HH, rd_eq, ← sum_add_distrib]
  --> ⊢ ∑ x, ∑ x_1, S1 ↑x ↑x_1 * ((OV (fP ↑x)) f * (OV (fP ↑x_1)) f + (OV (fP (M + ↑x))) f * (OV (fP (M + ↑x_1))) f) = ∑ x, ∑ x_1, ((OV (fP ↑x)) f * S1 ↑x ↑x_1 * (OV (fP ↑x_1)) f + (OV (fP (M + ↑x))) f * S1 ↑x ↑x_1 * (OV (fP (M + ↑x_1))) f)
  exact sum_congr rfl fun _ _ => sum_congr rfl fun _ _ => by ring
end
end PartOb

section PartCi
open Numerics
open Function (update)
abbrev T5 := Fin 5 → ℕ
def ps5 (x : T5) (v : ℕ) := ∑ l, if x l < v then 1 else 0
def ix0 (x : T5) := rkt (∑ k, bino (x k) (ps5 x (x k)))
def ix (x : T5) := if (∀ i j, x i = x j → i = j) ∧ ix0 x < ns ∧ ∀ k, st (ix0 x) (ps5 x (x k)) = x k then ix0 x else ns
def s5 (x : T5) : ℝ := ∏ i, ∏ j ∈ Ioi i, if x i = x j then 0 else if x j < x i then -1 else 1
def LK (x : T5) := lk (x 0) (x 1) (x 2) (x 3) (x 4)
abbrev P5 := Equiv.Perm (Fin 5)
lemma s5_perm (x : T5) (p : P5) : s5 (x ∘ p) = sg p * s5 x :=
  p.prod_Ioi_comp_eq_sign_mul_prod (f := fun i j => if x i = x j then (0 : ℝ) else if x j < x i then -1 else 1) (by grind)
lemma ix_perm (x : T5) (p : P5) : ix (x ∘ p) = ix x := by
  have a (v) : ps5 (x ∘ p) v = ps5 x v := Equiv.sum_comp p fun l => if x l < v then 1 else 0
  have b : ix0 (x ∘ p) = ix0 x := by simp only [ix0, a]; /-> ⊢ rkt (∑ x_1, bino ((x ∘ ⇑p) x_1) (ps5 x ((x ∘ ⇑p) x_1))) = rkt (∑ k, bino (x k) (ps5 x (x k))) -/ exact congrArg _ (Equiv.sum_comp p fun k => bino (x k) (ps5 x (x k)))
  simp only [ix, a, b]
  --> ⊢ (if (∀ (i j : Fin 5), (x ∘ ⇑p) i = (x ∘ ⇑p) j → i = j) ∧ ix0 x < ns ∧ ∀ (k : Fin 5), st (ix0 x) (ps5 x ((x ∘ ⇑p) k)) = (x ∘ ⇑p) k then ix0 x else ns) = if (∀ (i j : Fin 5), x i = x j → i = j) ∧ ix0 x < ns ∧ ∀ (k : Fin 5), st (ix0 x) (ps5 x (x k)) = x k then ix0 x else ns
  exact if_congr (and_congr (p.injective_comp x) (and_congr Iff.rfl (p.forall_congr_right (q := fun k => st (ix0 x) (ps5 x (x k)) = x k)))) rfl rfl
lemma sn_mod {a b} (h : a % 2 = b % 2) : sn a = sn b := by simp [sn, h]
lemma LK_ok (x) : LK x / 2 = ix x ∧ (ix x ≠ ns → sn (LK x) = s5 x) := by
  have A (P : Fin 5 → Prop) : (∀ i, P i) ↔ P 0 ∧ P 1 ∧ P 2 ∧ P 3 ∧ P 4 := by simp [Fin.forall_fin_succ]
  have I : (∀ i j, x i = x j → i = j) ↔ x 0 ≠ x 1 ∧ x 0 ≠ x 2 ∧ x 0 ≠ x 3 ∧ x 0 ≠ x 4 ∧ x 1 ≠ x 2 ∧ x 1 ≠ x 3 ∧ x 1 ≠ x 4 ∧ x 2 ≠ x 3 ∧ x 2 ≠ x 4 ∧ x 3 ≠ x 4 := by
    simp only [A]; grind
  by_cases h : ∀ i j, x i = x j → i = j; swap
  --> h : ¬∀ (i j : Fin 5), x i = x j → i = j
  · rw [LK, lk, if_neg (mt I.2 h), ix, if_neg (by tauto)]; /-> ⊢ 2 * ns / 2 = ns ∧ (ns ≠ ns → sn (2 * ns) = s5 x) -/ simp
  --> h : ∀ (i j : Fin 5), x i = x j → i = j
  rw [LK, lk, if_pos (I.1 h)]; refine ⟨?_, fun _ => ?_⟩
  --> ⊢ (2 * idx (x 0) (x 1) (x 2) (x 3) (x 4) + ((((((((((if x 1 < x 0 then 1 else 0) + if x 2 < x 0 then 1 else 0) + if x 3 < x 0 then 1 else 0) + if x 4 < x 0 then 1 else 0) + if x 2 < x 1 then 1 else 0) + if x 3 < x 1 then 1 else 0) + if x 4 < x 1 then 1 else 0) + if x 3 < x 2 then 1 else 0) + if x 4 < x 2 then 1 else 0) + if x 4 < x 3 then 1 else 0) % 2) / 2 = ix x
  · rw [show ∀ a b, (2 * a + b % 2) / 2 = a by omega, ix]
    --> ⊢ idx (x 0) (x 1) (x 2) (x 3) (x 4) = if (∀ (i j : Fin 5), x i = x j → i = j) ∧ ix0 x < ns ∧ ∀ (k : Fin 5), st (ix0 x) (ps5 x (x k)) = x k then ix0 x else ns
    simp only [and_iff_right h]; simp only [A, ix0, ps5, Fin.sum_univ_five]; rfl
  --> x✝ : ix x ≠ ns
  --> ⊢ sn (2 * idx (x 0) (x 1) (x 2) (x 3) (x 4) + ((((((((((if x 1 < x 0 then 1 else 0) + if x 2 < x 0 then 1 else 0) + if x 3 < x 0 then 1 else 0) + if x 4 < x 0 then 1 else 0) + if x 2 < x 1 then 1 else 0) + if x 3 < x 1 then 1 else 0) + if x 4 < x 1 then 1 else 0) + if x 3 < x 2 then 1 else 0) + if x 4 < x 2 then 1 else 0) + if x 4 < x 3 then 1 else 0) % 2) = s5 x
  have m (a b) : sn (2 * a + b % 2) = sn b := sn_mod (by omega)
  rw [m]; /-> ⊢ sn … = s5 x -/ simp only [sn_add, apply_ite sn, show sn 0 = 1 from rfl, show sn 1 = -1 from rfl, s5, ← filter_lt_eq_Ioi, prod_filter, Fin.prod_univ_five, Fin.reduceLT, if_true, if_false, one_mul, mul_one, I.1 h, mul_assoc]
abbrev X5 := Fin 5 → Fin MU
def vl (x : X5) : T5 := fun k => x k
def AS (f : X5 → ℝ) := ∀ (p : P5) x, f (x ∘ p) = sg p * f x
def ext5 (c : ℕ → ℝ) (x : X5) := s5 (vl x) * c (ix (vl x))
lemma ext5_as (c) : AS (ext5 c) := fun p x => by
  --> ⊢ ext5 c (x ∘ ⇑p) = sg p * ext5 c x
  change s5 (vl x ∘ p) * c (ix (vl x ∘ p)) = _; rw [s5_perm, ix_perm, mul_assoc]; /-> ⊢ sg p * (s5 (vl x) * c (ix (vl x))) = sg p * ext5 c x -/ rfl
lemma ext5_lk {c : ℕ → ℝ} (h : c ns = 0) (x) : ext5 c x = sn (LK (vl x)) * c (LK (vl x) / 2) := by
  rw [ext5, (LK_ok _).1]; by_cases e : ix (vl x) = ns; simp [e, h]; /-> e : ¬ix (vl x) = ns  ⊢ s5 (vl x) * c (ix (vl x)) = sn (LK (vl x)) * c (ix (vl x)) -/ rw [(LK_ok _).2 e]
def STR (F : Facts) (I : ℕ) : X5 := fun k => ⟨st I k % MU, Nat.mod_lt _ F.ci2.1⟩
lemma ST_v (F : Facts) {I} (h : I < ns) (k) : (STR F I k).1 = st I k := Nat.mod_eq_of_lt ((F.ci2.2.2 I h).2.2.1 k k.2)
lemma ST_lk (F : Facts) {I} (h : I < ns) : LK (vl (STR F I)) = 2 * I := by simp only [LK, vl, ST_v F h]; /-> ⊢ lk (st I ↑0) (st I ↑1) (st I ↑2) (st I ↑3) (st I ↑4) = 2 * I -/ exact (F.ci2.2.2 I h).1
lemma red (F : Facts) {c : ℕ → ℝ} (h : c ns = 0) {G} (hG : AS G) : ∑ x, ext5 c x * G x = 120 * ∑ I ∈ range ns, c I * G (STR F I) := by
  have X {I} (h : I < ns) (p : P5) : ix (vl (STR F I ∘ p)) = I := (ix_perm (vl (STR F I)) p).trans (by rw [← (LK_ok _).1, ST_lk F h]; /-> I : ℕ;  h : I < ns;  p : P5  ⊢ 2 * I / 2 = I -/ omega)
  have Y {x} (h : ix x ≠ ns) : ((∀ i j, x i = x j → i = j) ∧ ix0 x < ns ∧ ∀ k, st (ix0 x) (ps5 x (x k)) = x k) := by by_contra n; /-> n : ¬((∀ (i j : Fin 5), x i = x j → i = j) ∧ ix0 x < ns ∧ ∀ (k : Fin 5), st (ix0 x) (ps5 x (x k)) = x k)  ⊢ False -/ exact h (if_neg n)
  trans ∑ z : Fin ns × P5, c z.1 * G (STR F z.1); swap
  --> ⊢ ∑ z, c ↑z.1 * G (STR F ↑z.1) = 120 * ∑ I ∈ range ns, c I * G (STR F I)
  · simp only [Fintype.sum_prod_type, sum_const, card_univ, Fintype.card_perm, sum_range, mul_sum]; /-> ⊢ ∑ x, (Fintype.card (Fin 5)).factorial • (c ↑x * G (STR F ↑x)) = ∑ i, 120 * (c ↑i * G (STR F ↑i)) -/ simp [Nat.factorial]
  --> ⊢ ∑ x, ext5 c x * G x = ∑ z, c ↑z.1 * G (STR F ↑z.1)
  refine (Fintype.sum_of_injective (fun z : Fin ns × P5 => STR F z.1 ∘ z.2) ?_ _ _ (fun x hx => ?_) fun z => ?_).symm
  --> ⊢ Function.Injective fun z => STR F ↑z.1 ∘ ⇑z.2
  · rintro ⟨I, p⟩ ⟨J, q⟩ e; dsimp only at e
    --> I : Fin ns;  p : P5;  J : Fin ns;  q : P5;  e : STR F ↑I ∘ ⇑p = STR F ↑J ∘ ⇑q  ⊢ (I, p) = (J, q)
    obtain rfl : I = J := Fin.ext (by rw [← X I.2 p, e, X J.2])
    --> ⊢ (I, p) = (I, q)
    exact congrArg _ (Equiv.ext fun k => (Y ((X I.2 1).trans_ne I.2.ne)).1 _ _ (congrArg Fin.val (congrFun e k)))
  --> x : Fin 5 → Fin MU;  hx : x ∉ Set.range fun z => STR F ↑z.1 ∘ ⇑z.2  ⊢ ext5 c x * G x = 0
  · by_cases e : ix (vl x) = ns; /-> e : ix (vl x) = ns -/ simp [ext5, e, h]
    --> e : ¬ix (vl x) = ns
    obtain ⟨a, b, d⟩ := Y e
    --> a : ∀ (i j : Fin 5), vl x i = vl x j → i = j;  b : ix0 (vl x) < ns
    --> d : ∀ (k : Fin 5), st (ix0 (vl x)) (ps5 (vl x) (vl x k)) = vl x k
    let p (k : Fin 5) : Fin 5 := ⟨ps5 (vl x) (vl x k), (sum_lt_sum (g := fun _ => 1) (fun _ _ => by split_ifs <;> simp) ⟨k, mem_univ _, by simp⟩).trans_le (by simp)⟩
    have : p.Injective := fun i j e => a _ _ (by rw [← d i, ← d j]; /-> i j : Fin 5;  e : p i = p j  ⊢ st (ix0 (vl x)) (ps5 (vl x) (vl x i)) = st (ix0 (vl x)) (ps5 (vl x) (vl x j)) -/ exact congrArg _ (congrArg Fin.val e))
    exact (hx ⟨(⟨_, b⟩, .ofBijective p this.bijective_of_finite), funext fun k => Fin.ext ((ST_v F b _).trans (d k))⟩).elim
  --> z : Fin ns × P5  ⊢ c ↑z.1 * G (STR F ↑z.1) = ext5 c (STR F ↑z.1 ∘ ⇑z.2) * G (STR F ↑z.1 ∘ ⇑z.2)
  · rw [hG, ext5_as, ext5_lk h, ST_lk F z.1.2, mul_mul_mul_comm, ← sq, sg_sq]; /-> ⊢ c ↑z.1 * G (STR F ↑z.1) = 1 * (sn (2 * ↑z.1) * c (2 * ↑z.1 / 2) * G (STR F ↑z.1)) -/ simp [sn]
def HS {n} (f : (Fin n → Fin MU) → ℝ) (z : Fin n → Fin MU) := ∑ i, ∑ p : Fin MU, hU (z i) p * f (update z i p) + ∑ i, ∑ j ∈ Iio i, ∑ q : Fin MU, ∑ p : Fin MU, EEU (z i) (z j) p q * f (update (update z j q) i p)
def HX (t : X5 → X5 → ℝ) (x y : X5) := ∑ j, ∑ q : Fin MU, ∑ i, ∑ p : Fin MU, EEU (y i) (x j) p q * t (update x j q) (update y i p)
lemma EU_sw (F : Facts) (a b c d : Fin MU) : EEU a b c d = EEU b a d c := Complex.ofReal_injective (by rw [← EE_okU F a.2 b.2 c.2 d.2, ← EE_okU F b.2 a.2 d.2 c.2, E2_swap])
lemma up_perm (x : X5) (p : P5) (i v) : update (x ∘ p) i v = update x (p i) v ∘ p := (Function.update_comp_eq_of_injective _ p.injective ..).symm
lemma HS_as (F : Facts) {f} (h : AS f) : AS (HS f) := fun p x => by
  --> ⊢ HS f (x ∘ ⇑p) = sg p * HS f x
  simp only [HS, up_perm, h p, Function.comp_apply, mul_left_comm _ (sg p), ← mul_sum, ← mul_add]; refine congrArg _ (congrArg₂ _ ?_ ?_)
  --> ⊢ ∑ i, ∑ i_1, hU ↑(x (p i)) ↑i_1 * f (update x (p i) i_1) = ∑ i, ∑ p, hU ↑(x i) ↑p * f (update x i p)
  · exact Equiv.sum_comp p fun i => ∑ p : Fin MU, hU (x i) p * f (update x i p)
  --> ⊢ ∑ i, ∑ i_1 < i, ∑ i_2, ∑ i_3, EEU ↑(x (p i)) ↑(x (p i_1)) ↑i_3 ↑i_2 * f (update (update x (p i_1) i_2) (p i) i_3) = ∑ i, ∑ j < i, ∑ q, ∑ p, EEU ↑(x i) ↑(x j) ↑p ↑q * f (update (update x j q) i p)
  let g (i j) := ∑ q : Fin MU, ∑ p : Fin MU, EEU (x i) (x j) p q * f (update (update x j q) i p)
  have s (i j) : g i j = g j i := by
    by_cases e : j = i; /-> e : j = i -/ rw [e]
    --> e : ¬j = i
    simp only [g]; rw [sum_comm]; /-> ⊢ ∑ y, ∑ x_1, EEU ↑(x i) ↑(x j) ↑y ↑x_1 * f (update (update x j x_1) i y) = ∑ q, ∑ p, EEU ↑(x j) ↑(x i) ↑p ↑q * f (update (update x i q) j p) -/ simp only [EU_sw F (x i) (x j), Function.update_comm e]
  have o (g : Fin 5 → Fin 5 → ℝ) (s : ∀ i j, g i j = g j i) : ∑ i, ∑ j ∈ Iio i, g i j = (∑ i, ∑ j, g i j - ∑ i, g i i) / 2 := by
    simp only [← filter_gt_eq_Iio, sum_filter]; simp [Fin.sum_univ_five, s]; /-> ⊢ g 0 1 + (g 0 2 + g 1 2) + (g 0 3 + g 1 3 + g 2 3) + (g 0 4 + g 1 4 + g 2 4 + g 3 4) = (g 0 0 + g 0 1 + g 0 2 + g 0 3 + g 0 4 + (g 0 1 + g 1 1 + g 1 2 + g 1 3 + g 1 4) + (g 0 2 + g 1 2 + g 2 2 + g 2 3 + g 2 4) + (g 0 3 + g 1 3 + g 2 3 + g 3 3 + g 3 4) + (g 0 4 + g 1 4 + g 2 4 + g 3 4 + g 4 4) - (g 0 0 + g 1 1 + g 2 2 + g 3 3 + g 4 4)) / 2 -/ ring
  change ∑ i, ∑ j ∈ Iio i, g (p i) (p j) = ∑ i, ∑ j ∈ Iio i, g i j
  rw [o g s, o (fun i j => g (p i) (p j)) fun _ _ => s .., Equiv.sum_comp p fun i => g i i, Equiv.sum_comp p fun i => ∑ j, g i (p j), sum_congr rfl fun i _ => Equiv.sum_comp p (g i)]
def cval (n : ℕ) : ℝ := sn n * (n / 2 : ℕ)
def CI (I J : ℕ) := cval (cd I J)
def TC5 (x y : X5) := ext5 (fun I => ext5 (CI I) y) x
lemma cd_ns (F : Facts) (J) : cd ns J = 0 := by rw [cd, F.ci2.2.1, if_neg (by omega)]
lemma cd_ns' (F : Facts) {I} (h : I ≤ ns) : cd I ns = 0 := by
  rcases h.eq_or_lt with rfl | h; /-> h : ns ≤ ns  ⊢ cd ns ns = 0 -/ exact cd_ns F _
  --> h : I < ns
  have := (F.ci2.2.2 I h).2.1; /-> this : jb I + lim I ≤ ns -/ rw [cd, if_neg (by omega)]
lemma cd_symm (F : Facts) {I J} (a : I ≤ ns) (b : J ≤ ns) : cd I J = cd J I := by
  have H {I J} (a : I ≤ ns) (n : cd I J ≠ 0) : cd J I = cd I J := by
    rcases a.eq_or_lt with rfl | a; /-> a : ns ≤ ns;  n : cd ns J ≠ 0  ⊢ cd J ns = cd ns J -/ exact (n (cd_ns F _)).elim
    --> a : I < ns
    have : jb I ≤ J ∧ J < jb I + Numerics.lim I := by by_contra h; /-> h : ¬(jb I ≤ J ∧ J < jb I + lim I)  ⊢ False -/ exact n (if_neg h)
    simpa [this.1] using (F.ci2.2.2 I a).2.2.2 (J - jb I) (by omega)
  have := @H I J a; have := @H J I b; /-> this✝ : cd I J ≠ 0 → cd J I = cd I J;  this : cd J I ≠ 0 → cd I J = cd J I -/ omega
lemma ix_le (x) : ix x ≤ ns := by unfold ix; split_ifs with h; /-> h : (∀ (i j : Fin 5), x i = x j → i = j) ∧ ix0 x < ns ∧ ∀ (k : Fin 5), st (ix0 x) (ps5 x (x k)) = x k  ⊢ ix0 x ≤ ns -/ exacts [h.2.1.le, le_rfl]
lemma TC_symm (F : Facts) (x y) : TC5 x y = TC5 y x := by simp only [TC5, ext5, CI, cd_symm F (ix_le (vl x)) (ix_le (vl y))]; /-> ⊢ s5 (vl x) * (s5 (vl y) * cval (cd (ix (vl y)) (ix (vl x)))) = s5 (vl y) * (s5 (vl x) * cval (cd (ix (vl y)) (ix (vl x)))) -/ ring
lemma TC_lk (F : Facts) (x y) : TC5 x y = sn (LK (vl x)) * (sn (LK (vl y)) * CI (LK (vl x) / 2) (LK (vl y) / 2)) := by
  rw [TC5, ext5_lk (by simp [ext5, CI, cd_ns F, cval]), ext5_lk (by simp [CI, (LK_ok _).1, cd_ns' F (ix_le _), cval])]
lemma TC_as (y) : AS (TC5 · y) := ext5_as _
lemma red2 (F : Facts) (G : X5 → X5 → ℝ) (a : ∀ y, AS (G · y)) (b : ∀ x, AS (G x)) : ∑ x, ∑ y, TC5 x y * G x y = 14400 * ∑ I ∈ range ns, ∑ J ∈ range ns, CI I J * G (STR F I) (STR F J) := by
  have this (y) := red F (c := fun I => ext5 (CI I) y) (by simp [ext5, CI, cd_ns F, cval]) (a y)
  --> this : ∀ (y : X5), ∑ x, ext5 (fun I => ext5 (CI I) y) x * G x y = 120 * ∑ I ∈ range ns, ext5 (CI I) y * G (STR F I) y
  rw [sum_comm]; simp only [TC5, this]; rw [← mul_sum, sum_comm, scr fun I h => red F (by simp [CI, cd_ns' F h.le, cval]) (b _), ← mul_sum]; /-> ⊢ 120 * (120 * ∑ i ∈ range ns, ∑ I ∈ range ns, CI i I * G (STR F i) (STR F I)) = … -/ ring
lemma window {n a l} (f : ℕ → ℝ) (h : a + l ≤ n) (z : ∀ i < n, ¬(a ≤ i ∧ i < a + l) → f i = 0) : ∑ i ∈ range n, f i = ∑ j ∈ range l, f (a + j) := by
  rw [← sum_subset (s₁ := Ico a (a + l)) (fun i => by simp; omega) (by simpa only [mem_range, mem_Ico] using z), sum_Ico_eq_sum_range]; /-> ⊢ ∑ k ∈ range (a + l - a), f (a + k) = ∑ j ∈ range l, f (a + j) -/ simp
lemma CI_win (F : Facts) {I} (h : I < ns) (f : ℕ → ℝ) : ∑ J ∈ range ns, CI I J * f J = ∑ j ∈ range (Numerics.lim I), CI I (jb I + j) * f (jb I + j) :=
  window _ (F.ci2.2.2 I h).2.1 fun J _ n => by simp [CI, cd, n, cval]
lemma V_win (F : Facts) {a b q} (ha : a < MU) (hb : b < MU) (hq : q < MU) (f : ℕ → ℝ) : ∑ p : Fin MU, EEU a b p q * f p = ∑ t ∈ range (Numerics.on b q a), VU b q a t * f (os b q a + t) := by
  obtain ⟨x, y⟩ := F.ci0 b hb q hq a ha
  --> x : os b q a + on b q a ≤ MU
  --> y : ∀ p < MU, scU a b ≠ scU p q ∨ os b q a ≤ p ∧ p < os b q a + on b q a
  rw [← sum_range fun p => EEU a b p q * f p, window _ x fun p h n => by rw [EEU, if_neg ((y p h).resolve_right n), zero_mul]]
  --> ⊢ ∑ j ∈ range (on b q a), EEU a b (os b q a + j) q * f (os b q a + j) = …
  exact scr fun t h => by rw [VU, if_pos h]
lemma up_v (x : X5) (i p k) : (update x i p k).1 = if i.1 = k.1 then p.1 else (x k).1 := by by_cases h : k = i <;> simp [h, Fin.val_inj, Ne.symm]
lemma NB_ok (F : Facts) {I} (h : I < ns) (i p) : LK (vl (update (STR F I) i p)) = NB I i p := by simp only [LK, vl, up_v, ST_v F h]; /-> ⊢ lk (if ↑i = ↑0 then ↑p else st I ↑0) (if ↑i = ↑1 then ↑p else st I ↑1) (if ↑i = ↑2 then ↑p else st I ↑2) (if ↑i = ↑3 then ↑p else st I ↑3) (if ↑i = ↑4 then ↑p else st I ↑4) = NB I ↑i ↑p -/ rfl
lemma N2_ok (F : Facts) {I} (h : I < ns) (j q i p) : LK (vl (update (update (STR F I) j q) i p)) = N2 I j q i p := by simp only [LK, vl, up_v, ST_v F h]; /-> ⊢ lk (if ↑i = ↑0 then ↑p else if ↑j = ↑0 then ↑q else st I ↑0) (if ↑i = ↑1 then ↑p else if ↑j = ↑1 then ↑q else st I ↑1) (if ↑i = ↑2 then ↑p else if ↑j = ↑2 then ↑q else st I ↑2) (if ↑i = ↑3 then ↑p else if ↑j = ↑3 then ↑q else st I ↑3) (if ↑i = ↑4 then ↑p else if ↑j = ↑4 then ↑q else st I ↑4) = N2 I ↑j ↑q ↑i ↑p -/ rfl
lemma EA_ok (F : Facts) {I} (h : I < ns) : ∑ J ∈ range ns, CI I J * HS (TC5 · (STR F J)) (STR F I) = EA I := by
  have D (x) : ∑ J ∈ range ns, CI I J * TC5 x (STR F J) = dot I (LK (vl x)) := by
    rw [scr fun J h => by rw [TC_lk F, ST_lk F h], CI_win F h, dot]; split_ifs with e
    --> e : LK (vl x) / 2 = ns
    --> ⊢ ∑ j ∈ range (lim I), CI I (jb I + j) * (sn (LK (vl x)) * (sn (2 * (jb I + j)) * CI (LK (vl x) / 2) (2 * (jb I + j) / 2))) = 0
    · simp [e, CI, cd_ns F, cval]
    --> e : ¬LK (vl x) / 2 = ns
    --> ⊢ ∑ j ∈ range (lim I), CI I (jb I + j) * (sn (LK (vl x)) * (sn (2 * (jb I + j)) * CI (LK (vl x) / 2) (2 * (jb I + j) / 2))) = ↑(∑ j ∈ range (dlen I (LK (vl x) / 2)), mu (LK (vl x)) (cd I (jb I + j)) (cd (LK (vl x) / 2) (jb I + j))) - ↑(∑ j ∈ range (dlen I (LK (vl x) / 2)), mu (LK (vl x) + 1) (cd I (jb I + j)) (cd (LK (vl x) / 2) (jb I + j)))
    rw [window (a := 0) (l := dlen I (LK (vl x) / 2)) _ (by unfold dlen; split_ifs <;> omega) fun j a b => by
      --> j : ℕ;  a : j < lim I;  b : ¬(0 ≤ j ∧ j < 0 + dlen I (LK (vl x) / 2))
      --> ⊢ CI I (jb I + j) * (sn (LK (vl x)) * (sn (2 * (jb I + j)) * CI (LK (vl x) / 2) (2 * (jb I + j) / 2))) = 0
      have : cd (LK (vl x) / 2) (jb I + j) = 0 := if_neg (by unfold dlen at b; /-> b : ¬(0 ≤ j ∧ j < 0 + if jb I + lim I ≤ jb (LK (vl x) / 2) then 0 else min (lim I) (jb (LK (vl x) / 2) + lim (LK (vl x) / 2) - jb I))  ⊢ ¬(jb (LK (vl x) / 2) ≤ jb I + j ∧ jb I + j < jb (LK (vl x) / 2) + lim (LK (vl x) / 2)) -/ split_ifs at b <;> omega)
      simp [CI, this, cval]]
    --> ⊢ ∑ j ∈ range (dlen I (LK (vl x) / 2)), CI I (jb I + (0 + j)) * (sn (LK (vl x)) * (sn (2 * (jb I + (0 + j))) * CI (LK (vl x) / 2) (2 * (jb I + (0 + j)) / 2))) = …
    simp only [zero_add]
    --> ⊢ ∑ x_1 ∈ range (dlen I (LK (vl x) / 2)), CI I (jb I + x_1) * (sn (LK (vl x)) * (sn (2 * (jb I + x_1)) * CI (LK (vl x) / 2) (2 * (jb I + x_1) / 2))) = …
    push_cast; rw [← sum_sub_distrib]; refine scr fun j _ => ?_
    --> j : ℕ;  x✝ : j < dlen I (LK (vl x) / 2)
    --> ⊢ CI I (jb I + j) * (sn (LK (vl x)) * (sn (2 * (jb I + j)) * CI (LK (vl x) / 2) (2 * (jb I + j) / 2))) = ↑(mu (LK (vl x)) (cd I (jb I + j)) (cd (LK (vl x) / 2) (jb I + j))) - ↑(mu (LK (vl x) + 1) (cd I (jb I + j)) (cd (LK (vl x) / 2) (jb I + j)))
    have m (s a b) : (mu s a b - mu (s + 1) a b : ℝ) = sn (s + a + b) * (a / 2 : ℕ) * (b / 2 : ℕ) := by unfold mu sn; /-> ⊢ ↑(if (s + a + b) % 2 = 0 then a / 2 * (b / 2) else 0) - ↑(if (s + 1 + a + b) % 2 = 0 then a / 2 * (b / 2) else 0) = (if (s + a + b) % 2 = 0 then 1 else -1) * ↑(a / 2) * ↑(b / 2) -/ split_ifs <;> first | omega | simp
    rw [m, sn_mod (a := 2 * _) (b := 0) (by omega)]; simp only [sn_add, CI, cval, show sn 0 = 1 from rfl]; simp; /-> ⊢ sn (cd I (jb I + j)) * ↑(cd I (jb I + j) / 2) * (sn (LK (vl x)) * (sn (cd (LK (vl x) / 2) (jb I + j)) * ↑(cd (LK (vl x) / 2) (jb I + j) / 2))) = sn (LK (vl x)) * sn (cd I (jb I + j)) * sn (cd (LK (vl x) / 2) (jb I + j)) * ↑(cd I (jb I + j) / 2) * ↑(cd (LK (vl x) / 2) (jb I + j) / 2) -/ ring
  have B (k : Fin 5) := (F.ci2.2.2 I h).2.2.1 k k.2
  --> B : ∀ (k : Fin 5), st I ↑k < MU
  simp only [HS, mul_add, sum_add_distrib, EA, Ess, sum_range (n := 5), sum_range (n := MU), mul_sum, mul_left_comm (CI _ _)]
  simp only [sum_comm (s := range ns), ← mul_sum, D, NB_ok F h, N2_ok F h, ST_v F h]
  --> ⊢ ∑ x, ∑ x_1, hU (st I ↑x) ↑x_1 * dot I (NB I ↑x ↑x_1) + ∑ x, ∑ x_1 < x, ∑ x_2, ∑ x_3, EEU (st I ↑x) (st I ↑x_1) ↑x_3 ↑x_2 * dot I (N2 I ↑x_1 ↑x_2 ↑x ↑x_3) = ∑ i, ∑ i_1, hU (st I ↑i) ↑i_1 * dot I (NB I ↑i ↑i_1) + ∑ i, ∑ x ∈ range ↑i, ∑ i_1, ∑ t ∈ range (on (st I x) (↑i_1) (st I ↑i)), VU (st I x) (↑i_1) (st I ↑i) t * dot I (N2 I x (↑i_1) (↑i) (os (st I x) (↑i_1) (st I ↑i) + t))
  congr 1; refine sum_congr rfl fun i _ => ?_
  --> i : Fin 5;  x✝ : i ∈ univ
  --> ⊢ ∑ x < i, ∑ x_1, ∑ x_2, EEU (st I ↑i) (st I ↑x) ↑x_2 ↑x_1 * dot I (N2 I ↑x ↑x_1 ↑i ↑x_2) = …
  rw [← Nat.Iio_eq_range i.1, ← Fin.map_valEmbedding_Iio, sum_map]
  --> ⊢ … = ∑ x < i, ∑ i_1, ∑ t ∈ range (on (st I (Fin.valEmbedding x)) (↑i_1) (st I ↑i)), VU (st I (Fin.valEmbedding x)) (↑i_1) (st I ↑i) t * dot I (N2 I (Fin.valEmbedding x) (↑i_1) (↑i) (os (st I (Fin.valEmbedding x)) (↑i_1) (st I ↑i) + t))
  exact sum_congr rfl fun j _ => sum_congr rfl fun q _ => V_win F (B i) (B j) q.2 fun p => dot I (N2 I j q i p)
lemma csub (a b : ℕ) : (a - b : ℝ) ≤ (a - b : ℕ) := sub_le_iff_le_add.2 (mod_cast le_tsub_add)
def Ub (c x : ℝ) (n : ℕ) := c * x + BIG ≤ n
lemma Ub.sum {n c} {f : ℕ → ℝ} {g : ℕ → ℕ} (h : ∀ i < n, Ub c (f i) (g i)) : Ub c (∑ i ∈ range n, f i) (BIG + ∑ i ∈ range n, g i - n * BIG) := by
  have := sum_le_sum (s := range n) fun i m => show _ ≤ _ from h i (mem_range.1 m)
  --> this : ∑ i ∈ range n, (c * f i + ↑BIG) ≤ ∑ i ∈ range n, ↑(g i)
  refine le_trans ?_ (csub ..); simp [sum_add_distrib, ← mul_sum] at this ⊢; /-> this : c * ∑ i ∈ range n, f i + ↑n * ↑BIG ≤ ∑ i ∈ range n, ↑(g i)  ⊢ c * ∑ i ∈ range n, f i + ↑BIG ≤ ↑BIG + ∑ x ∈ range n, ↑(g x) - ↑n * ↑BIG -/ linarith
lemma Ub.fin {n c} {f : Fin n → ℝ} {g : ℕ → ℕ} (h : ∀ i, Ub c (f i) (g i)) : Ub c (∑ i, f i) (BIG + ∑ i ∈ range n, g i - n * BIG) := by
  rw [sum_fin_eq_sum_range]; /-> ⊢ Ub c (∑ i ∈ range n, if h : i < n then f ⟨i, h⟩ else 0) (BIG + ∑ i ∈ range n, g i - n * BIG) -/ exact Ub.sum fun i hi => by rw [dif_pos hi]; /-> i : ℕ;  hi : i < n  ⊢ Ub c (f ⟨i, hi⟩) (g i) -/ exact h _
lemma t4_ok (F : Facts) {I J} (hI : I < ns) (hJ : J < ns) (c) : SCL * (cval c * HX TC5 (STR F I) (STR F J)) ≤ t4 I J c := by
  rw [t4]; split_ifs with e; /-> e : c = 0  ⊢ ↑SCL * (cval c * HX TC5 (STR F I) (STR F J)) ≤ 0 -/ simp [e, cval]
  --> e : ¬c = 0
  --> ⊢ … ≤ ↑(c / 2) * (↑(BIG + ∑ j ∈ range 5, (BIG + ∑ q ∈ range MU, t3 (st I j) q c (NB I j q) J - MU * BIG) - 5 * BIG) - ↑BIG)
  have H {x n} (h : Ub (SCL * sn c) x n) : SCL * (cval c * x) ≤ (c / 2 : ℕ) * (n - BIG : ℝ) := by unfold Ub at h; unfold cval; /-> h : ↑SCL * sn c * x + ↑BIG ≤ ↑n  ⊢ ↑SCL * (sn c * ↑(c / 2) * x) ≤ ↑(c / 2) * (↑n - ↑BIG) -/ linear_combination ((c / 2 : ℕ) : ℝ) * h
  refine H (Ub.fin fun j => Ub.fin fun q => ?_)
  --> j : Fin 5;  q : Fin MU
  --> ⊢ Ub (↑SCL * sn c) (∑ i, ∑ p, EEU ↑(STR F J i) ↑(STR F I j) ↑p ↑q * TC5 (update (STR F I) j q) (update (STR F J) i p)) (t3 (st I ↑j) (↑q) c (NB I ↑j ↑q) J)
  simp only [TC_lk F, NB_ok F hI, NB_ok F hJ, ST_v F hI, ST_v F hJ]
  --> ⊢ Ub (↑SCL * sn c) (∑ x, ∑ x_1, EEU (st J ↑x) (st I ↑j) ↑x_1 ↑q * (sn (NB I ↑j ↑q) * (sn (NB J ↑x ↑x_1) * CI (NB I ↑j ↑q / 2) (NB J ↑x ↑x_1 / 2)))) …
  generalize NB I j q = n
  --> n : ℕ
  --> ⊢ Ub (↑SCL * sn c) (∑ x, ∑ x_1, EEU (st J ↑x) (st I ↑j) ↑x_1 ↑q * (sn n * (sn (NB J ↑x ↑x_1) * CI (n / 2) (NB J ↑x ↑x_1 / 2)))) (t3 (st I ↑j) (↑q) c n J)
  rw [t3]; split_ifs with e; /-> e : n / 2 = ns  ⊢ Ub (↑SCL * sn c) … BIG -/ simp [Ub, e, CI, cd_ns F, cval]
  --> e : ¬n / 2 = ns
  --> ⊢ Ub (↑SCL * sn c) … (BIG + ∑ i ∈ range 5, t2 (st I ↑j) (↑q) (st J i) (c + n) (n / 2) J i - 5 * BIG)
  refine Ub.fin fun i => ?_
  --> i : Fin 5
  --> ⊢ Ub (↑SCL * sn c) (∑ x, EEU (st J ↑i) (st I ↑j) ↑x ↑q * (sn n * (sn (NB J ↑i ↑x) * CI (n / 2) (NB J ↑i ↑x / 2)))) (t2 (st I ↑j) (↑q) (st J ↑i) (c + n) (n / 2) J ↑i)
  have a := (F.ci2.2.2 J hJ).2.2.1 i i.2; have b := (F.ci2.2.2 I hI).2.2.1 j j.2
  --> a : st J ↑i < MU;  b : st I ↑j < MU
  rw [V_win F a b q.2 fun p => sn n * (sn (NB J i p) * CI (n / 2) (NB J i p / 2))]
  --> ⊢ Ub (↑SCL * sn c) (∑ t ∈ range (on (st I ↑j) (↑q) (st J ↑i)), VU (st I ↑j) (↑q) (st J ↑i) t * (sn n * (sn (NB J (↑i) (os (st I ↑j) (↑q) (st J ↑i) + t)) * CI (n / 2) (NB J (↑i) (os (st I ↑j) (↑q) (st J ↑i) + t) / 2)))) …
  refine Ub.sum fun t ht => ?_
  --> t : ℕ;  ht : t < on (st I ↑j) (↑q) (st J ↑i)
  --> ⊢ Ub (↑SCL * sn c) (VU (st I ↑j) (↑q) (st J ↑i) t * …) (t1 (st I ↑j) (↑q) (st J ↑i) t (c + n) (n / 2) (NB J (↑i) (os (st I ↑j) (↑q) (st J ↑i) + t)))
  generalize NB J i _ = m
  --> m : ℕ
  --> ⊢ Ub (↑SCL * sn c) (VU (st I ↑j) (↑q) (st J ↑i) t * (sn n * (sn m * CI (n / 2) (m / 2)))) (t1 (st I ↑j) (↑q) (st J ↑i) t (c + n) (n / 2) m)
  simp only [t1, CI]; generalize cd _ _ = d
  --> d : ℕ
  --> ⊢ Ub (↑SCL * sn c) (VU (st I ↑j) (↑q) (st J ↑i) t * (sn n * (sn m * cval d))) (if d = 0 then BIG else BIG + VI (st I ↑j) (↑q) (st J ↑i) t ((c + n + m + d) % 2) * (d / 2) - SCL * (d / 2))
  split_ifs with e; /-> e : d = 0  ⊢ Ub (↑SCL * sn c) (VU (st I ↑j) (↑q) (st J ↑i) t * (sn n * (sn m * cval d))) BIG -/ simp [Ub, e, cval]
  --> e : ¬d = 0  ⊢ Ub (↑SCL * sn c) … (… - SCL * (d / 2))
  have := F.ci1 _ b q q.2 _ a t ht ((c + n + m + d) % 2) (by omega)
  --> this : (sn ((c + n + m + d) % 2) * VU (st I ↑j) (↑q) (st J ↑i) t + 1) * ↑SCL ≤ ↑(VI (st I ↑j) (↑q) (st J ↑i) t ((c + n + m + d) % 2))
  rw [sn_mod (Nat.mod_mod ..)] at this; simp only [sn_add] at this
  --> this : (sn c * sn n * sn m * sn d * VU (st I ↑j) (↑q) (st J ↑i) t + 1) * ↑SCL ≤ …
  refine le_trans ?_ (csub ..); push_cast; unfold cval; /-> ⊢ ↑SCL * sn c * (VU (st I ↑j) (↑q) (st J ↑i) t * (sn n * (sn m * (sn d * ↑(d / 2))))) + ↑BIG ≤ ↑BIG + ↑(VI (st I ↑j) (↑q) (st J ↑i) t ((c + n + m + d) % 2)) * ↑(d / 2) - ↑SCL * ↑(d / 2) -/ linear_combination ((d / 2 : ℕ) : ℝ) * this
def xa (z : Fin 10 → Fin MU) : X5 := fun k => z (Fin.castAdd 5 k)
def xb (z : Fin 10 → Fin MU) : X5 := fun k => z (Fin.natAdd 5 k)
def T10 (z) := TC5 (xa z) (xb z)
lemma T10_as (F : Facts) (i j : Fin 10) (n : i ≠ j) (h : i.1 < 5 ↔ j.1 < 5) (z) : T10 (z ∘ Equiv.swap i j) = -T10 z := by
  have : ∀ i j : Fin 10, i ≠ j → (i.1 < 5 ↔ j.1 < 5) → let a := Fin.ofNat 5 i; let b := Fin.ofNat 5 j; a ≠ b ∧
      ((∀ k : Fin 5, Equiv.swap i j (Fin.castAdd 5 k) = Fin.castAdd 5 (Equiv.swap a b k) ∧ Equiv.swap i j (Fin.natAdd 5 k) = Fin.natAdd 5 k) ∨
      ∀ k : Fin 5, Equiv.swap i j (Fin.castAdd 5 k) = Fin.castAdd 5 k ∧ Equiv.swap i j (Fin.natAdd 5 k) = Fin.natAdd 5 (Equiv.swap a b k)) := by decide
  obtain ⟨n, e | e⟩ := this i j n h <;> rw [← neg_one_mul, ← sg_swap n]
  --> n : Fin.ofNat 5 ↑i ≠ Fin.ofNat 5 ↑j
  --> e : ∀ (k : Fin 5), (Equiv.swap i j) (Fin.castAdd 5 k) = Fin.castAdd 5 ((Equiv.swap (Fin.ofNat 5 ↑i) (Fin.ofNat 5 ↑j)) k) ∧ (Equiv.swap i j) (Fin.natAdd 5 k) = Fin.natAdd 5 k
  --> ⊢ T10 (z ∘ ⇑(Equiv.swap i j)) = sg (Equiv.swap (Fin.ofNat 5 ↑i) (Fin.ofNat 5 ↑j)) * T10 z
  · exact (congrArg₂ TC5 (funext fun k => congrArg z (e k).1) (funext fun k => congrArg z (e k).2)).trans (TC_as (xb z) _ (xa z))
  --> n : Fin.ofNat 5 ↑i ≠ Fin.ofNat 5 ↑j
  --> e : ∀ (k : Fin 5), (Equiv.swap i j) (Fin.castAdd 5 k) = Fin.castAdd 5 k ∧ (Equiv.swap i j) (Fin.natAdd 5 k) = Fin.natAdd 5 ((Equiv.swap (Fin.ofNat 5 ↑i) (Fin.ofNat 5 ↑j)) k)
  --> ⊢ T10 (z ∘ ⇑(Equiv.swap i j)) = sg (Equiv.swap (Fin.ofNat 5 ↑i) (Fin.ofNat 5 ↑j)) * T10 z
  · rw [T10, T10, TC_symm F, TC_symm F (xa z)]
    --> ⊢ TC5 (xb (z ∘ ⇑(Equiv.swap i j))) (xa (z ∘ ⇑(Equiv.swap i j))) = … * TC5 (xb z) (xa z)
    exact (congrArg₂ TC5 (funext fun k => congrArg z (e k).2) (funext fun k => congrArg z (e k).1)).trans (TC_as (xa z) _ (xb z))
theorem ci_neg (F : Facts) : ∑ z, T10 z * HS T10 z < 0 := by
  have E (z) : HS T10 z = HS (TC5 · (xb z)) (xa z) + HS (TC5 (xa z)) (xb z) + HX TC5 (xa z) (xb z) := by
    have u (z : Fin 10 → Fin MU) (k : Fin 5) (p) : xa (update z (Fin.castAdd 5 k) p) = update (xa z) k p ∧ xb (update z (Fin.castAdd 5 k) p) = xb z ∧ xa (update z (Fin.natAdd 5 k) p) = xa z ∧ xb (update z (Fin.natAdd 5 k) p) = update (xb z) k p := by
      refine ⟨?_, ?_, ?_, ?_⟩ <;> funext l <;> simp only [xa, xb, Function.update_apply, Fin.ext_iff, Fin.val_castAdd, Fin.val_natAdd] <;> split_ifs <;> first | rfl | omega
    have s1 (f : Fin 10 → ℝ) : ∑ i, f i = ∑ k : Fin 5, f (Fin.castAdd 5 k) + ∑ k : Fin 5, f (Fin.natAdd 5 k) := Fin.sum_univ_add (a := 5) (b := 5) f
    have s2 (f : Fin 10 → Fin 10 → ℝ) : ∑ i, ∑ j ∈ Iio i, f i j = ∑ i : Fin 5, ∑ j ∈ Iio i, f (Fin.castAdd 5 i) (Fin.castAdd 5 j) + ∑ i : Fin 5, ∑ j ∈ Iio i, f (Fin.natAdd 5 i) (Fin.natAdd 5 j) + ∑ j : Fin 5, ∑ i : Fin 5, f (Fin.natAdd 5 i) (Fin.castAdd 5 j) := by
      simp only [← filter_gt_eq_Iio, sum_filter]; simp [Fin.sum_univ_succ]; ring
    rw [HS, s2, s1]; simp only [T10, u, HS, HX, sum_comm (s := (univ : Finset (Fin MU))) (t := (univ : Finset (Fin 5)))]
    simp only [xa, xb]; ring
  have sX (x y) : HX TC5 x y = HX TC5 y x := by
    simp only [HX, ← Fintype.sum_prod_type' (α₁ := Fin 5) (α₂ := Fin MU)]; rw [sum_comm]
    --> ⊢ ∑ y_1, ∑ x_1, EEU ↑(y y_1.1) ↑(x x_1.1) ↑y_1.2 ↑x_1.2 * TC5 (update x x_1.1 x_1.2) (update y y_1.1 y_1.2) = ∑ x_1, ∑ x_2, EEU ↑(x x_2.1) ↑(y x_1.1) ↑x_2.2 ↑x_1.2 * TC5 (update y x_1.1 x_1.2) (update x x_2.1 x_2.2)
    exact sum_congr rfl fun _ _ => sum_congr rfl fun _ _ => by rw [EU_sw F, TC_symm F]
  have as (y p x) : TC5 (x ∘ (p : P5)) y = sg p * TC5 x y := TC_as y p x
  have aX (y) : AS (HX TC5 · y) := fun p x => by
    --> y : X5;  p : P5;  x : Fin 5 → Fin MU
    --> ⊢ (fun x => HX TC5 x y) (x ∘ ⇑p) = sg p * (fun x => HX TC5 x y) x
    simp only [HX, up_perm, as, Function.comp_apply, mul_left_comm _ (sg p), ← mul_sum]; refine congrArg _ ?_
    --> ⊢ ∑ i, ∑ i_1, ∑ i_2, ∑ i_3, EEU ↑(y i_2) ↑(x (p i)) ↑i_3 ↑i_1 * TC5 (update x (p i) i_1) (update y i_2 i_3) = ∑ j, ∑ q, ∑ i, ∑ p, EEU ↑(y i) ↑(x j) ↑p ↑q * TC5 (update x j q) (update y i p)
    exact Fintype.sum_equiv p _ _ fun _ => rfl
  have r1 := red2 F (HX TC5) aX fun x p y => by rw [sX, sX x]; /-> x : X5;  p : P5;  y : Fin 5 → Fin MU  ⊢ HX TC5 (y ∘ ⇑p) x = sg p * HX TC5 y x -/ exact aX x p y
  --> r1 : ∑ x, ∑ y, TC5 x y * HX TC5 x y = 14400 * ∑ I ∈ range ns, ∑ J ∈ range ns, CI I J * HX TC5 (STR F I) (STR F J)
  have r2 := red2 F (fun x y => HS (TC5 · y) x) (fun y => HS_as F (TC_as y)) fun x p y => by
    --> x : X5;  p : P5;  y : Fin 5 → Fin MU
    --> ⊢ (fun y => HS (fun x => TC5 x y) x) (y ∘ ⇑p) = sg p * (fun y => HS (fun x => TC5 x y) x) y
    simp only [HS, TC_symm F _ (y ∘ p), as, TC_symm F y, mul_left_comm _ (sg p), ← mul_sum, ← mul_add]
  --> r2 : ∑ x, ∑ y, TC5 x y * HS (fun x => TC5 x y) x = 14400 * ∑ I ∈ range ns, ∑ J ∈ range ns, CI I J * HS (fun x => TC5 x (STR F J)) (STR F I)
  have r3 : ∑ x, ∑ y, TC5 x y * HS (TC5 x) y = ∑ x, ∑ y, TC5 x y * HS (TC5 · y) x := by
    rw [sum_comm]; /-> ⊢ ∑ y, ∑ x, TC5 x y * HS (TC5 x) y = ∑ x, ∑ y, TC5 x y * HS (fun x => TC5 x y) x -/ exact sum_congr rfl fun x _ => sum_congr rfl fun y _ => by rw [TC_symm F, funext (TC_symm F y)]
  rw [scr fun I h => EA_ok F h] at r2
  --> r2 : ∑ x, ∑ y, TC5 x y * HS (fun x => TC5 x y) x = 14400 * ∑ i ∈ range ns, EA i
  have r4 : SCL * ∑ I ∈ range ns, ∑ J ∈ range ns, CI I J * HX TC5 (STR F I) (STR F J) ≤ ∑ I ∈ range ns, EB I := by
    rw [tri, mul_sum]; refine sum_le_sum fun I m => ?_
    --> I : ℕ;  m : I ∈ range ns
    --> ⊢ ↑SCL * (∑ j ∈ range I, (CI I j * HX TC5 (STR F I) (STR F j) + CI j I * HX TC5 (STR F j) (STR F I)) + CI I I * HX TC5 (STR F I) (STR F I)) ≤ EB I
    rw [mem_range] at m
    --> m : I < ns
    have : ∑ J ∈ range I, (CI I J * HX TC5 (STR F I) (STR F J) + CI J I * HX TC5 (STR F J) (STR F I)) + CI I I * HX TC5 (STR F I) (STR F I) =
        ∑ J ∈ range ns, CI I J * (if I < J then 0 else (if I = J then 1 else 2) * HX TC5 (STR F I) (STR F J)) := by
      rw [window (n := ns) (a := 0) (l := I + 1) _ (by omega) fun J _ n => by rw [if_pos (by omega), mul_zero], sum_range_succ]; congr 1
      --> ⊢ … = ∑ x ∈ range I, CI I (0 + x) * if I < 0 + x then 0 else (if I = 0 + x then 1 else 2) * HX TC5 (STR F I) (STR F (0 + x))
      · exact scr fun J h => by simp [h.not_gt, h.ne', sX (STR F J), CI, cd_symm F m.le (h.trans m).le]; /-> J : ℕ;  h : J < I  ⊢ cval (cd J I) * HX TC5 (STR F I) (STR F J) + cval (cd J I) * HX TC5 (STR F I) (STR F J) = cval (cd J I) * (2 * HX TC5 (STR F I) (STR F J)) -/ ring
      --> ⊢ CI I I * HX TC5 (STR F I) (STR F I) = CI I (0 + I) * if I < 0 + I then 0 else (if I = 0 + I then 1 else 2) * HX TC5 (STR F I) (STR F (0 + I))
      simp
    rw [this, CI_win F m, mul_sum]; refine sum_le_sum fun j mj => ?_
    --> j : ℕ;  mj : j ∈ range (lim I)
    --> ⊢ ↑SCL * (CI I (jb I + j) * if I < jb I + j then 0 else (if I = jb I + j then 1 else 2) * HX TC5 (STR F I) (STR F (jb I + j))) ≤ if I < jb I + j then 0 else (if I = jb I + j then 1 else 2) * t4 I (jb I + j) (cd I (jb I + j))
    have := t4_ok F m (J := jb I + j) (by have := (F.ci2.2.2 I m).2.1; have := mem_range.1 mj; omega) (cd I (jb I + j))
    --> this : ↑SCL * (cval (cd I (jb I + j)) * HX TC5 (STR F I) (STR F (jb I + j))) ≤ t4 I (jb I + j) (cd I (jb I + j))
    unfold CI; /-> ⊢ ↑SCL * (cval (cd I (jb I + j)) * …) ≤ … -/ split_ifs <;> linarith
  rw [← le_div_iff₀' (by norm_num [SCL])] at r4
  --> r4 : ∑ I ∈ range ns, ∑ J ∈ range ns, CI I J * HX TC5 (STR F I) (STR F J) ≤ (∑ I ∈ range ns, EB I) / ↑SCL
  have S (G : X5 → X5 → ℝ) : ∑ z, G (xa z) (xb z) = ∑ x, ∑ y, G x y := by
    rw [← Fintype.sum_prod_type']; /-> ⊢ ∑ z, G (xa z) (xb z) = ∑ x, G x.1 x.2 -/ exact Fintype.sum_equiv (Fin.appendEquiv 5 5).symm _ _ fun _ => rfl
  simp only [E]; simp only [T10]
  --> ⊢ ∑ x, TC5 (xa x) (xb x) * (HS (fun x_1 => TC5 x_1 (xb x)) (xa x) + HS (TC5 (xa x)) (xb x) + HX TC5 (xa x) (xb x)) < 0
  rw [S fun x y => TC5 x y * (HS (TC5 · y) x + HS (TC5 x) y + HX TC5 x y)]
  --> ⊢ ∑ x, ∑ y, TC5 x y * (HS (fun x => TC5 x y) x + HS (TC5 x) y + HX TC5 x y) < 0
  simp only [mul_add, sum_add_distrib]; /-> ⊢ ∑ x, ∑ x_1, TC5 x x_1 * HS (fun x => TC5 x x_1) x + ∑ x, ∑ x_1, TC5 x x_1 * HS (TC5 x) x_1 + ∑ x, ∑ x_1, TC5 x x_1 * HX TC5 x x_1 < 0 -/ linarith [F.ci3]
end PartCi

section PartFi
open Numerics
lemma nuc_eq : nuclei = (List.range 12).map fun k => (1, NP k) := by
  simp [nuclei, List.range_succ, NP, P3, nz, ny, nh]
lemma nd_eq (a b) : nd a b = ‖NP a - NP b‖ ^ 2 := by simp [dsq, nd, NP]
lemma pot_eq : (molecule 10 5 nuclei).potential = PT NP Enn := by
  ext x; simp only [molecule, PT, coulomb, sum_sub_distrib, nuc_eq, one_div, Enn, nd_eq, sqrt_sq (norm_nonneg _)]
  --> x : Fin 10 → Space
  --> ⊢ ∑ x_1, ∑ x_2 < x_1, ‖x x_1 - x x_2‖⁻¹ - ∑ x_1, (List.map (fun n => n.1 / ‖x x_1 - n.2‖) (List.map (fun k => (1, NP k)) (List.range 12))).sum + nuclearRepulsion (List.map (fun k => (1, NP k)) (List.range 12)) = ∑ i, ∑ j < i, ‖x i - x j‖⁻¹ - ∑ i, ∑ A ∈ range 12, ‖x i - NP A‖⁻¹ + ∑ x ∈ range 12, ∑ x_1 ∈ range x, ‖NP x_1 - NP x‖⁻¹
  congr 1
  --> ⊢ ∑ x_1, ∑ x_2 < x_1, ‖x x_1 - x x_2‖⁻¹ - ∑ x_1, (List.map (fun n => n.1 / ‖x x_1 - n.2‖) (List.map (fun k => (1, NP k)) (List.range 12))).sum = ∑ i, ∑ j < i, ‖x i - x j‖⁻¹ - ∑ i, ∑ A ∈ range 12, ‖x i - NP A‖⁻¹
  simp [List.range_succ, sum_range_succ, nuclearRepulsion, add_assoc]
  --> ⊢ nuclearRepulsion (List.map (fun k => (1, NP k)) (List.range 12)) = ∑ x ∈ range 12, ∑ x_1 ∈ range x, ‖NP x_1 - NP x‖⁻¹
  simp [List.range_succ, sum_range_succ, nuclearRepulsion]; ring
lemma ga_psd {ι : Type} [Fintype ι] {t} (h : 0 < t) (c : ι → ℝ) (p : ι → Space) : 0 ≤ ∑ i, ∑ j, c i * c j * ga t (p j) (p i) := by
  have q : 0 < 2 * t := by positivity
  have : 0 ≤ OV (∑ i, c i • gaS (2 * t) (p i)) (∑ i, c i • gaS (2 * t) (p i)) := PV_pos (by simp) _
  simp only [LinearMap.map_sum₂] at this
  --> this : 0 ≤ ∑ i, (OV (c i • gaS (2 * t) (p i))) (∑ i, c i • gaS (2 * t) (p i))
  simp only [map_sum, map_smul, LinearMap.smul_apply, smul_eq_mul, OV_ga q q, ov, show 2 * t * (2 * t) / (2 * t + 2 * t) = t by field_simp; ring] at this
  --> this : 0 ≤ ∑ x, ∑ x_1, c x_1 * (c x * (p32 (π / (2 * t + 2 * t)) * ga t (p x_1) (p x)))
  refine nonneg_of_mul_nonneg_right (this.trans (le_of_eq ?_)) (by unfold p32; positivity : 0 < p32 (π / (2 * t + 2 * t)))
  --> ⊢ ∑ x, ∑ x_1, c x_1 * (c x * (p32 (π / (2 * t + 2 * t)) * ga t (p x_1) (p x))) = p32 (π / (2 * t + 2 * t)) * …
  simp only [mul_sum]; /-> ⊢ … = ∑ x, ∑ i, p32 (π / (2 * t + 2 * t)) * (c x * c i * ga t (p i) (p x)) -/ exact sum_congr rfl fun _ _ => sum_congr rfl fun _ _ => by ring
lemma meanfield (F : Facts) (x : CF) : chg * ∑ i, ∑ A ∈ range 12, KS 4 (‖x i - NP A‖ ^ 2) ≤ ∑ i, ∑ j ∈ Iio i, KS 4 (‖x i - x j‖ ^ 2) + 5 * ∑ j ∈ range (kn 4), kc 4 j + chg ^ 2 / 2 * Wnn := by
  simp only [KS, Wnn, nd_eq, sum_comm (t := range (kn 4))]; simp only [← mul_sum]
  --> ⊢ chg * ∑ x_1 ∈ range (kn 4), kc 4 x_1 * ∑ i, ∑ i_1 ∈ range 12, rexp (-kt 4 x_1 * ‖x i - NP i_1‖ ^ 2) ≤ ∑ x_1 ∈ range (kn 4), kc 4 x_1 * ∑ i, ∑ i_1 < i, rexp (-kt 4 x_1 * ‖x i - x i_1‖ ^ 2) + 5 * ∑ j ∈ range (kn 4), kc 4 j + chg ^ 2 / 2 * ∑ x ∈ range (kn 4), kc 4 x * ∑ i ∈ range 12, ∑ i_1 ∈ range 12, rexp (-kt 4 x * ‖NP i - NP i_1‖ ^ 2)
  simp only [mul_sum (range (kn 4)), ← sum_add_distrib (s := range (kn 4))]; refine sum_le_sum fun k m => ?_
  --> k : ℕ;  m : k ∈ range (kn 4)
  --> ⊢ chg * (kc 4 k * ∑ i, ∑ i_1 ∈ range 12, rexp (-kt 4 k * ‖x i - NP i_1‖ ^ 2)) ≤ kc 4 k * ∑ i, ∑ i_1 < i, rexp (-kt 4 k * ‖x i - x i_1‖ ^ 2) + 5 * kc 4 k + chg ^ 2 / 2 * (kc 4 k * ∑ i ∈ range 12, ∑ i_1 ∈ range 12, rexp (-kt 4 k * ‖NP i - NP i_1‖ ^ 2))
  obtain ⟨t, c⟩ := F.base0.2.2 k (mem_range.1 m)
  --> t : 0 < kt 4 k;  c : 0 ≤ kc 4 k
  have a := ga_psd t (Sum.elim (fun _ : Fin 10 => 1) fun _ : Fin 12 => -chg) (Sum.elim x (NP ·))
  --> a : 0 ≤ ∑ i, ∑ j, Sum.elim (fun x => 1) (fun x => -chg) i * Sum.elim (fun x => 1) (fun x => -chg) j * ga (kt 4 k) (Sum.elim x (fun x => NP ↑x) j) (Sum.elim x (fun x => NP ↑x) i)
  have b := offd fun i j => ga (kt 4 k) (x j) (x i)
  --> b : ∑ i, ∑ j < i, (ga (kt 4 k) (x j) (x i) + ga (kt 4 k) (x i) (x j)) = ∑ i, ∑ j, ga (kt 4 k) (x j) (x i) - ∑ i, ga (kt 4 k) (x i) (x i)
  have e (i j) : ga (kt 4 k) (x j) (x i) + ga (kt 4 k) (x i) (x j) = 2 * ga (kt 4 k) (x j) (x i) := by rw [ga_symm _ (x i)]; /-> ⊢ ga (kt 4 k) (x j) (x i) + ga (kt 4 k) (x j) (x i) = 2 * ga (kt 4 k) (x j) (x i) -/ ring
  have z (y) : ga (kt 4 k) y y = 1 := by simp [ga]
  simp only [e, z, ← mul_sum, sum_const, card_univ, Fintype.card_fin, nsmul_eq_mul] at b
  --> b : 2 * ∑ i, ∑ i_1 < i, ga (kt 4 k) (x i_1) (x i) = ∑ i, ∑ j, ga (kt 4 k) (x j) (x i) - ↑10 * 1
  simp only [Fintype.sum_sum_type, Sum.elim_inl, Sum.elim_inr, sum_add_distrib, ← mul_sum, ga_symm _ (x _) (NP _)] at a
  --> a : 0 ≤ 1 * 1 * ∑ i, ∑ i_1, ga (kt 4 k) (x i_1) (x i) + -chg * 1 * ∑ i, ∑ i_1, ga (kt 4 k) (NP ↑i) (x i_1) + (1 * -chg * ∑ i, ∑ i_1, ga (kt 4 k) (NP ↑i_1) (x i) + -chg * -chg * ∑ i, ∑ i_1, ga (kt 4 k) (NP ↑i_1) (NP ↑i))
  rw [sum_comm (s := (univ : Finset (Fin 12))) (t := (univ : Finset (Fin 10)))] at a
  --> a : 0 ≤ … + -chg * 1 * ∑ y, ∑ x_1, ga (kt 4 k) (NP ↑x_1) (x y) + …
  simp only [ga, sum_range] at a b ⊢; push_cast at b; linear_combination kc 4 k / 2 * (a - b)
lemma KB_sw (k x y) : KB k 0 (x - y) = KB k 0 (y - x) := by simpa using KB_iso k (.neg ℝ) (y - x)
theorem lower (F : Facts) {u} (h : (molecule 10 5 nuclei).IsState u) : Elow ≤ (molecule 10 5 nuclei).energy u := by
  obtain ⟨a, b, p, n⟩ := h
  --> a : ContDiff ℝ (↑⊤) u;  b : HasCompactSupport u;  p : (molecule 10 5 nuclei).Allowed u
  --> n : ∫ (x : Fin 10 → Space), u x ^ 2 = 1
  have cU := UU_cont F
  --> cU : Continuous ↿UU
  have H := many (fun i : Fin M => orbL i) (fun i j => (orb_onL F i.2 j.2).trans (by simp [Fin.val_inj])) (S0 / 10) alp (kap • 1 - VT) UU cU (fun x y => by rw [UU, UU, KB_sw])
    (fun i j => S1 i j) (fun i j => WP i.1 i.2 j.1 j.2) (fun K => by
      --> K : CAR M ↥Fock
      --> ⊢ 0 ≤ 10 * (S0 / 10) * K.g0 + ∑ i, ∑ j, S1 ↑i ↑j * K.g1 i j + (∑ i, ∑ j, WP ↑i.1 ↑i.2 ↑j.1 ↑j.2 * K.g2 i.1 i.2 j.1 j.2) / 2
      have : ∑ p : Fin M, ∑ q : Fin M, ∑ r : Fin M, ∑ s : Fin M, S2 q p s r * K.g2 p q r s = ∑ p : Fin M, ∑ q : Fin M, ∑ r : Fin M, ∑ s : Fin M, S2 p q r s * K.g2 p q r s := by
        rw [sum_comm]; refine sum_congr rfl fun p _ => sum_congr rfl fun q _ => ?_
        --> p : Fin M;  x✝¹ : p ∈ univ;  q : Fin M;  x✝ : q ∈ univ
        --> ⊢ ∑ r, ∑ s, S2 ↑p ↑q ↑s ↑r * K.g2 q p r s = ∑ r, ∑ s, S2 ↑p ↑q ↑r ↑s * K.g2 p q r s
        rw [sum_comm]; /-> ⊢ ∑ y, ∑ x, S2 ↑p ↑q ↑y ↑x * K.g2 q p x y = ∑ r, ∑ s, S2 ↑p ↑q ↑r ↑s * K.g2 p q r s -/ simp only [K.g2s q p]
      simp only [Fintype.sum_prod_type, WP, add_mul, sum_add_distrib]; linarith [sos K F]) (one_body F) (two_body F) ⟨a, b⟩ p
  --> H : 0 ≤ Es alp (VS (fun x => (kap • 1 - VT) x + S0 / 10) UU) u
  rw [en_eq, pot_eq]
  --> ⊢ Elow ≤ Es (1 / 2) (PT NP Enn) u
  refine (le_add_of_nonneg_right H).trans (cmp_lo ⟨a, b⟩ n eps_pos.le (by unfold VS; fun_prop) fun x he hn => ?_)
  --> x : CF;  he : ∀ (i j : Fin 10), j ∈ Iio i → x i ≠ x j;  hn : ∀ (i : Fin 10) (A : ℕ), x i ≠ NP A
  --> ⊢ VS (fun x => (kap • 1 - VT) x + S0 / 10) UU x ≤ PT NP Enn x + eps * HN NP x + -Elow
  have A := sum_le_sum (s := univ) fun i _ => sum_le_sum fun j m => (rad F ‖x i - x j‖).eel (norm_pos_iff.2 (sub_ne_zero.2 (he i j m)))
  --> A : ∑ i, ∑ i_1 < i, ((KS 5 (‖x i - x i_1‖ ^ 2))⁻¹ + KS 4 (‖x i - x i_1‖ ^ 2)) ≤ ∑ i, ∑ i_1 < i, (‖x i - x i_1‖⁻¹ + dlt)
  have B := sum_le_sum (s := univ) fun i _ => sum_le_sum (s := range 12) fun j _ => (rad F ‖x i - NP j‖).nuc (norm_pos_iff.2 (sub_ne_zero.2 (hn i j)))
  --> B : ∑ i, ∑ i_1 ∈ range 12, ‖x i - NP i_1‖⁻¹ ≤ ∑ i, ∑ i_1 ∈ range 12, (KS 0 (‖x i - NP i_1‖ ^ 2) + chg * KS 4 (‖x i - NP i_1‖ ^ 2) + eps * (‖x i - NP i_1‖ ^ 2)⁻¹)
  have c : ∑ i : Fin 10, ∑ j ∈ Iio i, dlt = 45 * dlt := by simp [Fin.sum_univ_succ]; /-> ⊢ dlt + ((1 + 1) * dlt + ((1 + 1 + 1) * dlt + ((1 + 1 + 1 + 1) * dlt + ((1 + 1 + 1 + 1 + 1) * dlt + ((1 + 1 + 1 + 1 + 1 + 1) * dlt + ((1 + 1 + 1 + 1 + 1 + 1 + 1) * dlt + ((1 + 1 + 1 + 1 + 1 + 1 + 1 + 1) * dlt + (1 + 1 + 1 + 1 + 1 + 1 + 1 + 1 + 1) * dlt))))))) = 45 * dlt -/ ring
  simp only [sum_add_distrib, ← mul_sum, c] at A B
  --> A : ∑ x_1, ∑ x_2 < x_1, (KS 5 (‖x x_1 - x x_2‖ ^ 2))⁻¹ + ∑ x_1, ∑ x_2 < x_1, KS 4 (‖x x_1 - x x_2‖ ^ 2) ≤ ∑ x_1, ∑ x_2 < x_1, ‖x x_1 - x x_2‖⁻¹ + 45 * dlt
  --> B : … ≤ ∑ x_1, ∑ x_2 ∈ range 12, KS 0 (‖x x_1 - NP x_2‖ ^ 2) + chg * ∑ i, ∑ i_1 ∈ range 12, KS 4 (‖x i - NP i_1‖ ^ 2) + eps * ∑ i, ∑ i_1 ∈ range 12, (‖x i - NP i_1‖ ^ 2)⁻¹
  simp [VS, UU, VT, KB_ap F 0, KB_ap F 5, PT, HN, Elow, sum_add_distrib]
  --> ⊢ 10 * kap - ∑ x_1, ∑ x_2 ∈ range 12, KS 0 (‖x x_1 - NP x_2‖ ^ 2) + 10 * (S0 / 10) + ∑ x_1, ∑ j < x_1, (KS 5 (‖x x_1 - x j‖ ^ 2))⁻¹ ≤ ∑ i, ∑ j < i, ‖x i - x j‖⁻¹ - ∑ i, ∑ A ∈ range 12, ‖x i - NP A‖⁻¹ + Enn + eps * ∑ i, ∑ A ∈ range 12, (‖x i - NP A‖ ^ 2)⁻¹ + (S0 - (Enn - 5 * ∑ j ∈ range (kn 4), kc 4 j - chg ^ 2 / 2 * Wnn - 45 * dlt - 10 * kap))
  linarith [meanfield F x]
theorem upper (F : Facts) : ∃ u, (molecule 10 5 nuclei).IsState u ∧ (molecule 10 5 nuclei).energy u < Eup := by
  obtain ⟨u, s, p, n, e⟩ := trial (fun i : Fin MU => orbU i) (fun i j => (orb_onU F i.2 j.2).trans (by simp [Fin.val_inj])) (1 / 2 + 36 * eps)
    (((Enn - Eup) / 10) • 1 - ∑ A ∈ range 12, KB 7 (NP A)) (KB 6 0) T10 (T10_as F) (fun a b => hU a b) (fun a b c d => EEU a b c d) (fun a b => by
      --> a b : Fin MU
      --> ⊢ (H1 (1 / 2 + 36 * eps) (((Enn - Eup) / 10) • 1 - ∑ A ∈ range 12, KB 7 (NP A)) (orbU ↑a) (orbU ↑b)).re = hU ↑a ↑b
      rw [H1_orbU]; refine sum_congr rfl fun i mi => sum_congr rfl fun j mj => ?_
      --> i : ℕ;  mi : i ∈ range (nnU ↑a);  j : ℕ;  mj : j ∈ range (nnU ↑b)
      --> ⊢ ccU (↑a) i * (H1 (1 / 2 + 36 * eps) … (BUU (rgU (↑a) i) (omU ↑a)) (BUU (rgU (↑b) j) (omU ↑b))).re * ccU (↑b) j = ccU (↑a) i * HB (rgU (↑a) i) (omU ↑a) (rgU (↑b) j) (omU ↑b) * ccU (↑b) j
      have p := ra_posU F (rg_okU F a.2 mi).1; have q := ra_posU F (rg_okU F b.2 mj).1
      --> p : 0 < raU (rgU (↑a) i);  q : 0 < raU (rgU (↑b) j)
      rw [H1_BU]; /-> ⊢ (ccU (↑a) i * ∑ s ∈ range 12, ∑ e ∈ range 2, ∑ t ∈ range 12, ∑ f ∈ range 2, phU (rgU (↑a) i) (omU ↑a) s e (rgU (↑b) j) (omU ↑b) t f * ((1 / 2 + 36 * eps) * (KI (pgU (rgU (↑a) i) s e)) (pgU (rgU (↑b) j) t f) + ((PV …) (pgU (rgU (↑a) i) s e)) (pgU (rgU (↑b) j) t f))) * ccU (↑b) j = … -/ simp [HB, HP, pgU, PV_n p q _ _ F, KI_n p q, OV_n p q, show PV 1 = OV from rfl, dsq, ddU])
    (fun a b c d => EE_okU F a.2 b.2 c.2 d.2) (ci_neg F)
  --> u : CF → ℝ;  s : Sm u;  p : Pauli 5 u;  n : ∫ (x : CF), u x ^ 2 = 1
  --> e : Es (1 / 2 + 36 * eps) (VS ⇑(((Enn - Eup) / 10) • 1 - ∑ A ∈ range 12, KB 7 (NP A)) fun x y => (KB 6 0) (x - y)) u < 0
  refine ⟨u, ⟨s.1, s.2, p, n⟩, ?_⟩
  --> ⊢ (molecule 10 5 nuclei).energy u < Eup
  rw [en_eq, pot_eq]
  --> ⊢ Es (1 / 2) (PT NP Enn) u < Eup
  refine lt_of_le_of_lt (cmp_up s n eps_pos.le (by unfold VS; fun_prop) fun x he hn => ?_) (add_lt_of_neg_right _ e)
  --> x : CF;  he : ∀ (i j : Fin 10), j ∈ Iio i → x i ≠ x j;  hn : ∀ (i : Fin 10) (A : ℕ), x i ≠ NP A
  --> ⊢ PT NP Enn x ≤ VS (⇑(((Enn - Eup) / 10) • 1 - ∑ A ∈ range 12, KB 7 (NP A))) (fun x y => (KB 6 0) (x - y)) x + eps * HE x + Eup
  have A := sum_le_sum (s := univ) fun i _ => sum_le_sum fun j m => (rad F ‖x i - x j‖).eeu (norm_pos_iff.2 (sub_ne_zero.2 (he i j m)))
  --> A : ∑ i, ∑ i_1 < i, ‖x i - x i_1‖⁻¹ ≤ ∑ i, ∑ i_1 < i, (KS 6 (‖x i - x i_1‖ ^ 2) + eps * (‖x i - x i_1‖ ^ 2)⁻¹)
  have B := sum_le_sum (s := univ) fun i _ => sum_le_sum (s := range 12) fun j _ => (rad F ‖x i - NP j‖).nul (norm_pos_iff.2 (sub_ne_zero.2 (hn i j)))
  --> B : ∑ i, ∑ i_1 ∈ range 12, KS 7 (‖x i - NP i_1‖ ^ 2) ≤ ∑ i, ∑ i_1 ∈ range 12, ‖x i - NP i_1‖⁻¹
  simp only [sum_add_distrib, ← mul_sum] at A
  --> A : ∑ i, ∑ i_1 < i, ‖x i - x i_1‖⁻¹ ≤ ∑ x_1, ∑ x_2 < x_1, KS 6 (‖x x_1 - x x_2‖ ^ 2) + eps * ∑ i, ∑ i_1 < i, (‖x i - x i_1‖ ^ 2)⁻¹
  simp [VS, KB_ap F 7, KB_ap F 6, PT, HE]; /-> ⊢ ∑ i, ∑ j < i, ‖x i - x j‖⁻¹ - ∑ i, ∑ A ∈ range 12, ‖x i - NP A‖⁻¹ + Enn ≤ 10 * ((Enn - Eup) / 10) - ∑ x_1, ∑ x_2 ∈ range 12, KS 7 (‖x x_1 - NP x_2‖ ^ 2) + ∑ x_1, ∑ x_2 < x_1, KS 6 (‖x x_1 - x x_2‖ ^ 2) + eps * ∑ i, ∑ j < i, (‖x i - x j‖ ^ 2)⁻¹ + Eup -/ linarith
theorem both (F : Facts) {a b : ℝ} (ha : a ≤ Elow) (hb : Eup ≤ b) : Claim a ∧ ¬Claim b := by
  obtain ⟨u, s, e⟩ := upper F
  --> u : (Fin 10 → Space) → ℝ;  s : (molecule 10 5 nuclei).IsState u
  --> e : (molecule 10 5 nuclei).energy u < Eup
  have L : Elow ∈ lowerBounds ((molecule 10 5 nuclei).energy '' {ψ | (molecule 10 5 nuclei).IsState ψ}) := by rintro _ ⟨u, h, rfl⟩; /-> s : (molecule 10 5 nuclei).IsState u✝;  e : (molecule 10 5 nuclei).energy u✝ < Eup;  h : u ∈ {ψ | (molecule 10 5 nuclei).IsState ψ}  ⊢ Elow ≤ (molecule 10 5 nuclei).energy u -/ exact lower F h
  exact ⟨ha.trans (le_csInf ⟨_, u, s, rfl⟩ L), (((csInf_le ⟨_, L⟩ ⟨u, s, rfl⟩).trans_lt e).trans_le hb).not_ge⟩
end PartFi

theorem main : Facts → Claim (-5.68299) ∧ ¬Claim (-5.5727) :=
  fun F => both F F.sos1 le_rfl
```
